# A crystal of electrons and holes in two layers: bounds proved in Lean

## Problem

I want rigorous lower and upper bounds on the ground-state energy of electrons in one plane and holes in a parallel one, at a density low enough that they should crystallise, in effective hartree per electron–hole pair. They are nonrelativistic, have spin 1/2 and unit mass, and lengths are in effective bohr. The planes are 40 apart, the force is Coulomb's, and the particles can't tunnel or recombine. Each plane has 2n² particles in a rectangle of 80n by 80√3 n with hard walls, in the limit of large n. The two rectangles face each other, and there is no other charge. You may not assume that the particles form a lattice.

## Result

The exact value is between -0.003810349 and -0.001858303. The bounds differ by 51% of the size of the lower one.

## The claim in Lean 4

```lean
import Mathlib

open MeasureTheory

abbrev Space := EuclideanSpace ℝ (Fin 2)

/-- `ψ` is a normalised state of `N` fermions. Even ones are in the lower layer and odd ones in the upper,
and two have the same layer and spin if their numbers are equal modulo 4. -/
def IsState (N : ℕ) (ψ : (Fin N → Space) → ℝ) : Prop :=
  ContDiff ℝ (⊤ : ℕ∞) ψ ∧ HasCompactSupport ψ ∧
    (∀ i j : Fin N, i ≠ j → i.val % 4 = j.val % 4 → ∀ x, ψ (x ∘ Equiv.swap i j) = -ψ x) ∧
    ∫ x, ψ x ^ 2 = 1

noncomputable def kinetic {N : ℕ} (ψ : (Fin N → Space) → ℝ) : ℝ :=
  1 / 2 * ∫ x, ∑ i, ∑ k, fderiv ℝ ψ x (Pi.single i (EuclideanSpace.single k 1)) ^ 2

/-- The mean energy of `ψ`, if particles at `x` have the potential energy `V x`. -/
noncomputable def energy {N : ℕ} (V ψ : (Fin N → Space) → ℝ) : ℝ :=
  kinetic ψ + ∫ x, V x * ψ x ^ 2

/-- The Coulomb energy of particles at `x`. -/
noncomputable def coulomb {N : ℕ} (x : Fin N → Space) : ℝ :=
  ∑ i : Fin N, ∑ j ∈ Finset.Iio i,
    if i.val % 2 = j.val % 2 then 1 / ‖x i - x j‖ else -1 / √(‖x i - x j‖ ^ 2 + 40 ^ 2)

/-- The arrangements of `N` particles that lie in a box with the given sides. -/
def box (N : ℕ) (side : Space) : Set (Fin N → Space) :=
  {x | ∀ i k, x i k ∈ Set.Icc 0 (side k)}

/-- At every large enough size, every state's energy per pair is at least `bound`. -/
def Claim (bound : ℝ) : Prop :=
  ∀ᶠ n : ℕ in Filter.atTop, ∀ ψ, IsState (4 * n ^ 2) ψ →
    Function.support ψ ⊆ box (4 * n ^ 2) !₂[80 * n, 80 * √3 * n] →
    2 * n ^ 2 * bound ≤ energy coulomb ψ
```

## Numerical facts

These assertions were checked in ball arithmetic. The proof assumes them, as the proposition `Facts` about exact real numbers, with their definitions in the namespace `Numerics`. A body of `...` stands for an array in the certificate.

```python
# ---------- Lower bound. Lengths are in units of 80, and energies in units of 1/6400. ----------
def sz(i: Nat) -> Nat: ...
def alp(t: Nat) -> Real: ...                        # exponents of the Gaussian basis
def grid(k: Nat, i: Nat) -> Real: ...               # k = 0, 2: squared distance. k = 1: squared wave number
def nc(s: Nat, k: Nat) -> Nat: ...                  # the number of cells before the tail
def piv(s: Nat, k: Nat) -> Nat: ...                 # the Gaussian that dominates the tail
def V(s: Nat, d: Nat, t: Nat) -> Real: ...          # the path of pair potentials
def Xd(s: Nat, k: Nat, d: Nat, t: Nat, h: Nat) -> Real: ...
def par(s: Nat, k: Nat) -> Real: ...                # tau, lambda, lambda2, c0, C, Q2, Q1, Q0
def en(s: Nat) -> Real: ...                         # lower bounds along the path
def wit(s: Nat, d: Nat, i: Nat) -> Real: ...
def gl(i: Nat) -> Real: ...
J = sz(0)
S = sz(1)
jg = sz(2)
rho = 4 / (sqrt(3) * 1.000001**2)
assert all(0 < alp(t) for t in range(J))
assert jg < J and alp(jg) <= alp(jg + 1) and all(grid(k, 0) == 0 for k in range(3))

def X(s: Nat, k: Nat, d: Nat, t: Nat) -> Real:
    return Xd(s, k, d, t, 0) + Xd(s, k, d, t, 1)
def cb(s: Nat, k: Nat, d: Nat, t: Nat) -> Real:
    return X(s, k, 0, t) + (-1)**d * X(s, k, 1, t)
def z0(s: Nat, k: Nat) -> Real:
    return sum(cb(s, k, 0, t) for t in range(J))
def z1(s: Nat, k: Nat) -> Real:
    return sum(2 * alp(t) * cb(s, k, 0, t) for t in range(J))
@table(S)
def k0(s: Nat) -> Real:
    return z0(s, 1) + z1(s, 2) + par(s, 1)
def P4(p: Nat, a: Real, b: Real, c: Real, d: Real) -> Real:
    return a if p == 0 else b if p == 1 else c if p == 2 else d
def wg(t: Nat) -> Real:
    return alp(jg) / pi if t == jg else 0
def cor(s: Nat, d: Nat, f: Nat, g: Nat, p: Nat, t: Nat) -> Real:
    a = alp(t)
    v = V(s + 1, d, t)
    m = X(s, 8, d, t)
    n = X(s, 9, d, t)
    h = 2 * X(s, 10, d, t) + 3 * m - n
    K = cb(s, 1, d, t) + 2 * a * cb(s, 2, d, t)
    M = cb(s, 3, d, t) + 2 * a * cb(s, 4, d, t)
    return (P4(p, v / 2 - par(s, 0) / 2 * V(s, d, t) - cb(s, 0, d, t) + 4 * a * v * k0(s) + ((1 - real(g)) * par(s, 4) - par(s, 5)) * wg(t) - g * (X(s, 7, d, t) + X(s, 6, d, t) + 2 * h),
               -4 * a**2 * v * k0(s) - g * (-2 * a * h - 8 * a * m), -4 * g * a**2 * m, 0) if f == 0 else
            P4(p, M, -4 * a**2 * cb(s, 4, d, t) - g * m, 0, 0) if f == 1 else
            P4(p, M, -g * n, 0, 0) if f == 2 else
            P4(p, K, -4 * a**2 * cb(s, 2, d, t), 0, 0) if f == 3 else
            P4(p, K, 0, 0, 0) if f == 4 else
            P4(p, 2 * a * v, -4 * a**2 * v if f == 5 else 0, 0, 0))
def cok(s: Nat, d: Nat, f: Nat, p: Nat, t: Nat) -> Real:
    A = X(s, 1, d, t)
    B = X(s, 2, d, t)
    a = X(s, 3, d, t)
    b = X(s, 4, d, t)
    return pi / alp(t) * (P4(p, X(s, 0, d, t), 0, 0, 0) if f == 0 else P4(p, A, B, 0, 0) if f == 1 else P4(p, A, 0, 0, 0) if f == 2 else
        P4(p, a, b, 0, 0) if f == 3 else P4(p, a, A, 0, 0) if f == 4 else P4(p, X(s, 5, d, t), -a / 2, -b / 2 - A / 4, -B / 4) if f == 5 else P4(p, a, 0, 0, 0) if f == 6 else P4(p, V(s + 1, 1, t), 0, 0, 0))
def cop(s: Nat, d: Nat, f: Nat, p: Nat, t: Nat) -> Real:
    return (P4(p, X(s, f + 6, d, t), -par(s, 3) * (X(s, 8, d, t) + X(s, 9, d, t)) if f == 1 else 0, 0, 0) if f < 4 else P4(p, 2 * X(s, 10, d, t), 0, 0, 0) if f == 4 else
            P4(p, 0, X(s, f + 3, d, t), 0, 0) if f < 7 else P4(p, par(s, 2) * wg(t), 0, 0, 0))
# Function f of family k is the sum of co * x^p * exp(-be * x).
@table(S, 2, 3, 11, 4, J)
def co(s: Nat, d: Nat, k: Nat, f: Nat, p: Nat, t: Nat) -> Real:
    return cok(s, d, f, p, t) if k == 1 else cop(s, d, f, p, t) if k == 2 else P4(p, -V(s + 1, 0, t) - V(s + 1, 1, t), 0, 0, 0) if f == 10 else cor(s, d, f % 7, f // 7, p, t)
def be(k: Nat, t: Nat) -> Real:
    return alp(t) if k == 0 else 1 / (4 * alp(t)) if k == 1 else alp(t) - alp(jg)

# Taylor models on a cell with centre c and half-width h.
def tay(b: Real, c: Real, h: Real, p: Nat, m: Nat) -> Real:
    return exp(-b * c) * (-b * h)**m / factorial(m) if p == 0 else c * tay(b, c, h, p - 1, m) + (0 if m == 0 else h * tay(b, c, h, p - 1, m - 1))
def rem(b: Real, c: Real, h: Real, p: Nat) -> Real:
    return exp(-b * c) * (abs(b * h)**10 * exp(abs(b * h))) if p == 0 else (abs(c) + abs(h)) * rem(b, c, h, p - 1) + abs(h * tay(b, c, h, p - 1, 9))
@table(3, sz(3), 11, 4, J)
def tt(k: Nat, i: Nat, m: Nat, p: Nat, t: Nat) -> Real:
    c = (grid(k, i + 1) + grid(k, i)) / 2
    h = (grid(k, i + 1) - grid(k, i)) / 2
    return rem(be(k, t), c, h, p) if m == 10 else tay(be(k, t), c, h, p, m)
def tc(s: Nat, d: Nat, k: Nat, f: Nat, i: Nat, m: Nat) -> Real:
    return sum(co(s, d, k, f, p, t) * tt(k, i, m, p, t) for p in range(4) for t in range(J))
# The values of an affine model at the cell's two ends, and its error.
def tm(s: Nat, d: Nat, k: Nat, i: Nat, f: Nat, e: Nat) -> Real:
    return (tc(s, d, k, f, i, 0) + (2 * real(e) - 1) * tc(s, d, k, f, i, 1) if e < 2 else
            sum(abs(tc(s, d, k, f, i, m + 2)) for m in range(8)) + sum(abs(co(s, d, k, f, p, t)) * tt(k, i, 10, p, t) for p in range(4) for t in range(J)))
def rs(a: Real, b: Real, c: Real, d: Real) -> Real:
    return min(b, 4 * a * b - c**2 - d**2)
def pe(a: Real, b: Real, c: Real, x: Real, y: Real, z: Real) -> Real:
    return abs((b - a) * (y - x)) / 4 + max(abs(a), abs(b)) * z + c * max(abs(x), abs(y)) + c * z
def cell0(s: Nat, d: Nat, i: Nat) -> Real:
    @table(10, 3)
    def T(f: Nat, e: Nat) -> Real:
        return tm(s, d, 0, i, f, e)
    def pr(f: Nat, g: Nat, e: Nat) -> Real:
        return T(f, e) * T(g, e) + pe(T(f, 0), T(f, 1), T(f, 2), T(g, 0), T(g, 1), T(g, 2))
    def one(f: Nat, e: Nat) -> Real:
        return rs(T(f, e) - T(f, 2) - (pr(3, 5, e) + pr(4, 6, e)), par(s, 1), abs(T(f + 1, e)) + T(f + 1, 2), abs(T(f + 2, e)) + T(f + 2, 2))
    return min(min(one(0, 0), one(0, 1)), min(one(7, 0), one(7, 1)))
def kc(F: Real, cL: Real, cT: Real, mL: Real, mT: Real, e: Real, w: Real) -> Real:
    p = max(mL + 2 * cL * w, 0)
    return min(min(cL, cT), 2 * sqrt(F) * sqrt(p) - min(mL - p, 0)**2 / (4 * cL) - min(mT, 0)**2 / (4 * cT) + e)
def cell1(s: Nat, d: Nat, i: Nat) -> Real:
    @table(6, 3)
    def T(f: Nat, e: Nat) -> Real:
        return tm(s, d, 1, i, f, e)
    def lo(f: Nat, e: Nat) -> Real:
        return T(f, e) - T(f, 2)
    def one(F: Real, e: Nat) -> Real:
        return min(lo(0, e), kc(F / 2, lo(1, e), lo(2, e), lo(3, e), lo(4, e), lo(5, e), wit(s, d, i + e)))
    x = grid(1, i)
    y = grid(1, i + 1)
    return min(one(x * lo(0, 0), 0), one(min(y * lo(0, 1), x * lo(0, 1) + (y - x) * lo(0, 0)), 1))
def cell2(s: Nat, d: Nat, i: Nat) -> Real:
    @table(8, 3)
    def T(f: Nat, e: Nat) -> Real:
        return tm(s, d, 2, i, f, e)
    def one(e: Nat) -> Real:
        return min(min(rs(T(0, e) - T(0, 2), T(2, e) - T(2, 2), abs(T(4, e)) + T(4, 2), 0), T(3, e) - T(3, 2)),
                   rs(T(1, e) - T(1, 2), T(7, e) - T(7, 2), abs(T(5, e)) + T(5, 2), abs(T(6, e)) + T(6, 2)))
    return min(one(0), one(1))

# Beyond x, bounds as multiples of the j-th exponential.
def bad(s: Nat, d: Nat, k: Nat, f: Nat, j: Nat, x: Real) -> Nat:
    return (0 if j < J and 0 < x else 1) + sum(0 if (p == 0 and t == j) or co(s, d, k, f, p, t) == 0 or p <= (be(k, t) - be(k, j)) * x else 1 for p in range(4) for t in range(J))
def tb(s: Nat, d: Nat, k: Nat, f: Nat, j: Nat, x: Real) -> Real:
    return sum(abs(co(s, d, k, f, p, t)) * (x**p * exp(-(be(k, t) - be(k, j)) * x)) for p in range(4) for t in range(J))
def tl(s: Nat, d: Nat, k: Nat, f: Nat, j: Nat, x: Real) -> Real:
    return 2 * co(s, d, k, f, 0, j) - tb(s, d, k, f, j, x)
def xe(s: Nat, k: Nat) -> Real:
    return grid(k, nc(s, k))
def tail0(s: Nat, d: Nat, g: Nat) -> Real:
    def b(f: Nat) -> Real:
        return tb(s, d, 0, f, piv(s, 0), xe(s, 0))
    return 4 * par(s, 1) * tl(s, d, 0, g, piv(s, 0), xe(s, 0)) - exp(-be(0, piv(s, 0)) * xe(s, 0)) * abs(4 * par(s, 1) * (b(3) * b(5) + b(4) * b(6)) + b(g + 1)**2 + b(g + 2)**2)
def tail2(s: Nat, d: Nat, x: Real) -> Real:
    return min(min(tl(s, d, 2, 0, jg, x), tl(s, d, 2, 3, jg + 1, x)), min(rs(tl(s, d, 2, 0, jg, x), tl(s, d, 2, 2, jg + 1, x), tb(s, d, 2, 4, jg + 1, x), 0),
               rs(tl(s, d, 2, 1, jg, x), tl(s, d, 2, 7, jg, x), tb(s, d, 2, 5, jg, x), tb(s, d, 2, 6, jg, x))))

# The last potential lies below Coulomb's.
def target(k: Nat, x: Real) -> Real:
    return 20 / (sqrt(x) * sqrt(x + 1 / 4) * (sqrt(x) + sqrt(x + 1 / 4))) if k == 0 else 160 * pi * (exp(-sqrt(x) / 2) / sqrt(x))
@table(2, sz(3), 2)
def fl(k: Nat, i: Nat, e: Nat) -> Real:
    return tm(S - 1, 0, k, i, 10, e) - tm(S - 1, 0, k, i, 10, 2)
def mix(u: Real, a: Real, b: Real) -> Real:
    return (1 - u) * a + u * b
assert all(bad(S - 1, 0, k, 10, piv(S, k), xe(S, k)) == 0 and 0 < tl(S - 1, 0, k, 10, piv(S, k), xe(S, k)) and
           all(0 < mix((real(m) + e) / 2000, fl(k, i, 0), fl(k, i, 1)) + target(k, mix((real(m) + 1) / 2000, grid(k, i), grid(k, i + 1)))
               for i in range(nc(S, k)) for m in range(2000) for e in range(2)) for k in range(2))
assert 0 < S and en(0) == 0 and all(V(0, d, t) == 0 for d in range(2) for t in range(J)) and 3200 * -0.003810349 < show(en(S) - (160 + sum(V(S, 1, t) for t in range(J))) / 2)
assert all((2 * alp(jg) / pi < gl(0) and 0 < gl(1) and 0 <= par(s, 0) and 0 <= par(s, 2) and gl(1) * par(s, 2) < par(s, 1) and 0 <= par(s, 4)) and
           0 < rs(par(s, 7), par(s, 5), abs(2 * par(s, 6)), 0) and 0 < rs(par(s, 7), par(s, 5) - par(s, 4), abs(2 * par(s, 6) + par(s, 4) * (gl(1) - gl(0))), 0) and
           all((alp(jg) <= alp(t) or X(s, 6, d, t) == 0) and (alp(jg) < alp(t) or X(s, 8, d, t) == 0 and X(s, 9, d, t) == 0 and X(s, 10, d, t) == 0) for d in range(2) for t in range(J)) and
           en(s + 1) < par(s, 0) * en(s) + rho * sum(X(s, 0, 0, t) * (pi / alp(t)) for t in range(J)) - z0(s, 0) - z0(s, 5)
           - (par(s, 5) * (alp(jg) / pi) + 2 * par(s, 6) + par(s, 7) / rho + 2 * gl(1) * par(s, 2) * par(s, 3)**2)
           - (1 - par(s, 0) - 4 * (z0(s, 3) + z1(s, 4)) - 12 * z1(s, 1) + 24 * sum(-4 * alp(t)**2 * cb(s, 2, 0, t) for t in range(J)) + 8 * gl(1) * par(s, 2) * par(s, 3))**2 / (32 * (par(s, 1) - gl(1) * par(s, 2)))
           for s in range(S))
assert all(0 < tail2(s, d, xe(s, 2)) and all(bad(s, d, 2, f, jg + 1 if 1 < f and f < 5 else jg, xe(s, 2)) == 0 for f in range(8)) and all(0 < cell2(s, d, i) for i in range(nc(s, 2))) for s in range(S) for d in range(2))
assert all(all(0 <= grid(1, i) for i in range(nc(s, 1))) and all(bad(s, d, 1, 6 if f == 4 else f, piv(s, 1) + f // 5, xe(s, 1)) == 0 and 0 < tl(s, d, 1, 6 if f == 4 else f, piv(s, 1) + f // 5, xe(s, 1)) for f in range(6)) and all(0 < cell1(s, d, i) for i in range(nc(s, 1))) for s in range(S) for d in range(2))
assert all(0 < par(s, 1) and 0 < be(0, piv(s, 0)) and all(0 < tail0(s, d, 7 * g) for g in range(2)) and all(bad(s, d, 0, f, piv(s, 0), xe(s, 0)) == 0 for f in range(10)) and all(0 < cell0(s, d, i) for i in range(nc(s, 0))) for s in range(S) for d in range(2))

# ---------- Upper bound, in bohr and hartree. Lattice coordinates i, j are offset by 4000, and l is the layer. ----------
def Zd(w: Nat, i: Nat, j: Nat, l: Nat, a: Nat, b: Nat) -> Real: ...   # w = 0: root of the covariance. w = 1: its rough inverse
def dist(i: Nat, j: Nat) -> Nat:
    return max(max(i - 4000, 4000 - i), max(j - 4000, 4000 - j))
def Zn(w: Nat, i: Nat, j: Nat, l: Nat, a: Nat, b: Nat) -> Real:
    return Zd(w, i - 3970, j - 3970, l, a, b) if dist(i, j) <= (3 if w == 0 else 30) else 0
def corr(w: Nat, i: Nat, j: Nat, l: Nat, a: Nat, b: Nat) -> Real:
    return sum(Zn(0, x + 3997, y + 3997, m, a, k) * Zn(w, i + x - 3, j + y - 3, (l + m) % 2, b, k) for x in range(7) for y in range(7) for m in range(2) for k in range(2))
@table(2)
def resid(b: Nat) -> Real:
    return sum(abs((1 if x == 33 and y == 33 and l == 0 and a == b else real(0)) - corr(1, x + 3967, y + 3967, l, a, b)) for x in range(67) for y in range(67) for l in range(2) for a in range(2))
@table(2)
def normB(b: Nat) -> Real:
    return sum(Zn(1, x + 3970, y + 3970, l, b, k)**2 for x in range(61) for y in range(61) for l in range(2) for k in range(2))
KK = max(normB(0), normB(1)) / 0.99999**2
def Sg(i: Nat, j: Nat, l: Nat, a: Nat, b: Nat) -> Real:
    return corr(0, 4000, 4000, 0, a, b) + corr(0, 4000, 4000, 0, b, a) - corr(0, i, j, l, a, b) - corr(0, i, j, l, b, a)
def thr(m: Nat) -> Real:
    return 77.99 if m == 0 else real(77) if m < 3 else 64
def var(m: Nat) -> Real:
    return Sg(3999, 4000, 0, 0, 0) if m == 0 else corr(0, 4000, 4000, 0, m // 3, m // 3)
def prob(m: Nat) -> Real:
    return var(m) / thr(m) * (exp(-thr(m)**2 / (2 * var(m))) / sqrt(2 * pi * var(m)))
Pb = sum(prob(m) for m in range(5))
ims = sum((2 if m == 0 else real(1)) * (pi / 2)**2 * prob(m) for m in range(5))
def eg(a: Real, b: Real, c: Real, x: Real, y: Real, u: Real) -> Real:
    D = (1 + 2 * u * a) * (1 + 2 * u * c) - (2 * u * b)**2
    return exp(-u * ((1 + 2 * u * c) * x**2 - 4 * u * b * x * y + (1 + 2 * u * a) * y**2) / D) / sqrt(D)
def gap(a: Real, b: Real) -> Real:
    return max(max(a, -b), 0)
sp = sqrt(pi)
def B1(g: Real, w: Real, t: Real) -> Real:
    e = exp(-t**2 * g**2)
    return e / max(1, e * t * w * 3 / (2 * sp))
def B2(x: Real, y: Real, t: Real) -> Real:
    return B1(gap(x - 118, x + 118), 26, t) * B1(gap(y - 6.51, y + 138.52), 2.17, t)
def crude(x: Real, y: Real) -> Real:
    return 800 / sqrt(gap(x - 158, x + 158)**2 + gap(y - 138.52, y + 138.52)**2)**3
def Rx(i: Nat, j: Nat) -> Real:
    return 79.9999 * (real(i) - 4000 + (real(j) - 4000) / 2)
def Ry(j: Nat) -> Real:
    return 69.282 * (real(j) - 4000)
def MM(d: Nat) -> Nat:
    return 6000000 // (d + 12)**2 + 250
@table(151, 42000)
def node(d: Nat, k: Nat) -> Real:
    x = min(k, MM(d)) / (MM(d) + 1)
    return x / (1 - x)**4 / (60 * d + 40) + (0 if k < MM(d) else 10**13)
def Hi(i: Nat, j: Nat, far: Real) -> Real:
    d = dist(i, j)
    a = Sg(i, j, 0, 0, 0)
    b = Sg(i, j, 0, 0, 1)
    c = Sg(i, j, 0, 1, 1)
    x = Rx(i, j)
    y = Ry(j)
    @table(MM(d) + 1)
    def F(k: Nat) -> Real:
        return eg(a, b, c, x, y, node(d, k)**2) + B2(x, y, node(d, k)) * Pb + B2(-x, -y, node(d, k)) * Pb
    return 2 / sp * (sum((1 - far * exp(-node(d, k + 1)**2 * 1600)) * ((node(d, k + 1) - node(d, k)) * (((node(d, k) + 2 * node(d, k + 1)) * F(k) + (2 * node(d, k) + node(d, k + 1)) * F(k + 1)) / (3 * (node(d, k) + node(d, k + 1))))) for k in range(MM(d))) + 1 / node(d, MM(d)))
def lowF(e: Real, f: Real) -> Real:
    l = exp(log(f * 16 / Pb) / 32)
    return max(0, e - min(2 * Pb, 2 * Pb * l + f / l**31))
def Lo(i: Nat, j: Nat) -> Real:
    d = dist(i, j)
    a = Sg(i, j, 1, 0, 0)
    b = Sg(i, j, 1, 0, 1)
    c = Sg(i, j, 1, 1, 1)
    def F(u: Real) -> Real:
        return exp(-u * 1600) * lowF(eg(a, b, c, Rx(i, j), Ry(j), u), eg(a, b, c, Rx(i, j), Ry(j), 32 * u))
    return 2 / sp * sum((node(d, k + 1) - node(d, k)) * F((node(d, k)**2 + node(d, k) * node(d, k + 1) + node(d, k + 1)**2) / 3) for k in range(MM(d)))
@table(301, 301)
def near(x: Nat, y: Nat) -> Real:
    i = x + 3850
    j = y + 3850
    return max(0, 0 if dist(i, j) == 0 else Hi(i, j, 0) + -Lo(i, j) if dist(i, j) <= 7 else Hi(i, j, 1))
def Un(i: Nat, j: Nat) -> Real:
    return near(i - 3850, j - 3850) if dist(i, j) <= 150 else crude(Rx(i, j), Ry(j))
Utot = sum(Un(x + 100, y + 100) for x in range(7801) for y in range(7801)) + 0.02 / 3900
def wide(i: Nat, j: Nat, l: Nat) -> Real:
    return min(Sg(i, j, l, 0, 0), Sg(i, j, l, 0, 0) * Sg(i, j, l, 1, 1) - Sg(i, j, l, 0, 1)**2)
assert all(show(resid(b)) <= 0.00001 for b in range(2))
assert show(Pb) <= 1 and all(0 < var(m) for m in range(5))
assert all(node(d, 0) == 0 and 0 < node(d, MM(d)) and all(0 <= node(d, k) and node(d, k) < node(d, k + 1) for k in range(MM(d))) for d in range(151))
assert all(x == 150 and y == 150 and l == 0 or 1 <= wide(x + 3850, y + 3850, l) for x in range(301) for y in range(301) for l in range(2))
assert show(KK / 2 + show(ims) + Pb * (8 / (3 * real(26)**2) + 8 / (3 * 2.17**2)) + Utot - Lo(4000, 4000)) < -0.001858303
```

The certificate's arrays, by value or by size: sz = [47, 331, 26, 1499]; alp: 47; grid: 3 × 1500; nc: 332 × 3; piv: 332 × 2; V: 332 × 2 × 47; Xd: 331 × 11 × 2 × 47 × 2; par: 331 × 8; en: 332; wit: 331 × 2 × 1499; gl = [0.5262620438406074, 3.6439472620910234]; Zd: 2 × 61 × 61 × 2 × 2 × 2.

The calls to `show` printed:

```text
[-12.19311438354118061359143 +/- 3.98e-24]
[7.864419822092759497987253e-11 +/- 4.09e-36]
[8.833107487441566372298029e-11 +/- 1.24e-36]
[1.517613711376204796160022e-6 +/- 5.51e-32]
[5.741148740328629458922615e-6 +/- 4.09e-31]
[-0.001858303882781299484011476 +/- 2.79e-28]
```

## Proof

Comments that start with `-->` or `/->` are Lean's own output: what is new in the first goal and its hypotheses before the next tactic, apart from very long entries. In them, … is a subterm that hasn't changed since that goal or hypothesis was last shown.

```lean
def Facts1 : Prop :=
  (∀ «t» : ℕ, «t» < Numerics.«J» → ((0 : ℝ) < (Numerics.«alp» «t»))) ∧
  ((Numerics.«jg» < Numerics.«J») ∧ (((Numerics.«alp» Numerics.«jg») ≤ (Numerics.«alp» (Numerics.«jg» + (1 : ℕ)))) ∧ (∀ «k» : ℕ, «k» < (3 : ℕ) → ((Numerics.«grid» «k» (0 : ℕ)) = (0 : ℝ))))) ∧
  (∀ «k» : ℕ, … (the rest restates the numerics in Lean)

def Facts2 : Prop :=
  (∀ «b» : ℕ, «b» < (2 : ℕ) → (((Numerics.«resid» «b»)) ≤ (0.00001 : ℝ))) ∧
  (((Numerics.«Pb») ≤ (1 : ℝ)) ∧ (∀ «m» : ℕ, «m» < (5 : ℕ) → ((0 : ℝ) < (Numerics.«var» «m»)))) ∧
  (∀ «d» : ℕ, «d» < (151 : ℕ) → (((Numerics.«node» «d» (0 : ℕ)) = (0 : ℝ)) ∧ (((0 : ℝ) < … (the rest restates the numerics in Lean)


/-! # Calculus on a torus, and existence of a smooth positive ground state -/
noncomputable section
namespace BL
open MeasureTheory Real Filter Topology Finset
scoped instance ucMS : MeasureSpace UnitAddCircle := ⟨AddCircle.haarAddCircle⟩
scoped instance ucH : Measure.IsAddHaarMeasure (volume : Measure UnitAddCircle) :=
  inferInstanceAs (Measure.IsAddHaarMeasure AddCircle.haarAddCircle)
scoped instance ucP : IsProbabilityMeasure (volume : Measure UnitAddCircle) :=
  inferInstanceAs (IsProbabilityMeasure AddCircle.haarAddCircle)
abbrev Tor := UnitAddTorus
abbrev Pos := {x : ℝ // 0 < x}
variable {ι : Type} [Fintype ι] [DecidableEq ι] {L : ι → Pos}

def Φ (L : ι → Pos) : (ι → ℝ) →+ Tor ι where
  toFun x a := ((x a / L a : ℝ) : UnitAddCircle)
  map_zero' := by ext; /-> x✝ : ι  ⊢ ↑(0 x✝ / ↑(L x✝)) = 0 x✝ -/ simp
  map_add' x y := by ext; /-> x✝ : ι  ⊢ ↑((x + y) x✝ / ↑(L x✝)) = ((fun a => ↑(x a / ↑(L a))) + fun a => ↑(y a / ↑(L a))) x✝ -/ simp [add_div]

lemma Φ_oq (L : ι → Pos) : IsOpenQuotientMap (Φ L) :=
  IsOpenQuotientMap.piMap (f := fun a (x:ℝ) => ((x / L a : ℝ) : UnitAddCircle)) fun a =>
    QuotientAddGroup.isOpenQuotientMap_mk.comp (Homeomorph.mulRight₀ _ (inv_ne_zero (L a).2.ne')).isOpenQuotientMap

def SA (L : ι → Pos) : Subalgebra ℝ (Tor ι → ℝ) where
  carrier := {f | ContDiff ℝ (⊤ : ℕ∞) fun x => f (Φ L x)}
  mul_mem' a b := ContDiff.mul (𝕜 := ℝ) a.out b.out
  add_mem' a b := ContDiff.add (𝕜 := ℝ) a.out b.out
  algebraMap_mem' r := (contDiff_const : ContDiff ℝ (⊤:ℕ∞) fun _ : ι → ℝ => r)
/-- Smooth functions on the torus with periods `L`. -/
def Sm (L : ι → Pos) : Type := SA L
instance : CommRing (Sm L) := inferInstanceAs (CommRing (SA L))
instance : Algebra ℝ (Sm L) := inferInstanceAs (Algebra ℝ (SA L))
instance : FunLike (Sm L) (Tor ι) ℝ := ⟨fun f => f.1, Subtype.val_injective⟩
lemma Sm.sm (f : Sm L) : ContDiff ℝ (⊤ : ℕ∞) fun x => f (Φ L x) := f.2
@[ext] lemma Sm.ext {f g : Sm L} (h : ∀ x, f x = g x) : f = g := DFunLike.ext _ _ h
@[fun_prop] lemma Sm.cont (f : Sm L) : Continuous f := (Φ_oq L).continuous_comp_iff.1 f.sm.continuous
@[simp] lemma ap_add (f g : Sm L) (x) : (f+g) x = f x + g x := rfl
@[simp] lemma ap_sub (f g : Sm L) (x) : (f-g) x = f x - g x := rfl
@[simp] lemma ap_mul (f g : Sm L) (x) : (f*g) x = f x * g x := rfl
@[simp] lemma ap_neg (f : Sm L) (x) : (-f) x = -f x := rfl
@[simp] lemma ap_smul (c : ℝ) (f : Sm L) (x) : (c • f) x = c * f x := rfl
@[simp] lemma ap_one (x) : (1 : Sm L) x = 1 := rfl
@[simp] lemma ap_zero (x) : (0 : Sm L) x = 0 := rfl
@[simp] lemma ap_sum {κ} (s : Finset κ) (f : κ → Sm L) (x) : (∑ i ∈ s, f i) x = ∑ i ∈ s, f i x := by
  induction s using Finset.cons_induction <;> simp [*]

def dr (L : ι → Pos) (v : ι → ℝ) (f : Tor ι → ℝ) (x : Tor ι) : ℝ := deriv (fun t : ℝ => f (x + Φ L (t • v))) 0
def HD (L : ι → Pos) (v : ι → ℝ) (f g : Tor ι → ℝ) : Prop := ∀ x, HasDerivAt (fun t : ℝ => f (x + Φ L (t • v))) (g x) 0
lemma hd0 (f : Sm L) (v x) : HasDerivAt (fun t : ℝ => f (Φ L x + Φ L (t • v))) (fderiv ℝ (fun x => f (Φ L x)) x v) 0 := by
  simpa [HasLineDerivAt] using (f.sm.differentiable (by simp) x).hasFDerivAt.hasLineDerivAt v
def D0 (v : ι → ℝ) (f : Sm L) : Sm L := ⟨dr L v f, by
  --> ⊢ dr L v ⇑f ∈ SA L
  show ContDiff ℝ (⊤:ℕ∞) (_ : (ι → ℝ) → ℝ)
  --> ⊢ ContDiff ℝ ↑⊤ fun x => dr L v (⇑f) ((Φ L) x)
  simp only [dr, fun x => (hd0 f v x).deriv]
  --> ⊢ ContDiff ℝ ↑⊤ fun x => (fderiv ℝ (fun x => f ((Φ L) x)) x) v
  exact (f.sm.fderiv_right (by simp)).clm_apply contDiff_const⟩
lemma D0_eq (f : Sm L) (v x) : D0 v f (Φ L x) = fderiv ℝ (fun x => f (Φ L x)) x v := (hd0 f v x).deriv
lemma hd1 (v) (f : Sm L) : HD L v f (D0 v f) := (Φ_oq L).surjective.forall.2 fun x => D0_eq f v x ▸ hd0 f v x
def D (v : ι → ℝ) : Sm L →ₗ[ℝ] Sm L where
  toFun := D0 v
  map_add' f g := Sm.ext fun x => ((hd1 v f x).add (hd1 v g x)).deriv
  map_smul' c f := Sm.ext fun x => ((hd1 v f x).const_mul c).deriv
lemma hd (v) (f : Sm L) : HD L v f (D v f) := hd1 v f
lemma D_eq (f : Sm L) (v x) : D v f (Φ L x) = fderiv ℝ (fun x => f (Φ L x)) x v := D0_eq f v x
lemma HD.eq {v} {f : Sm L} {g} (h : HD L v f g) (x) : D v f x = g x := (h x).deriv
attribute [irreducible] D
lemma Sm.ext' {f g : Sm L} (h : ∀ x, f (Φ L x) = g (Φ L x)) : f = g := Sm.ext ((Φ_oq L).surjective.forall.2 h)
@[simp] lemma D_mul (v) (f g : Sm L) : D v (f*g) = D v f * g + f * D v g :=
  Sm.ext <| HD.eq fun x => by simpa using (hd v f x).fun_mul (hd v g x)
@[simp] lemma D_one (v) : D v (1 : Sm L) = 0 := Sm.ext <| HD.eq fun x => hasDerivAt_const (0:ℝ) (1:ℝ)
lemma D_addv (u v) (f : Sm L) : D (u+v) f = D u f + D v f := Sm.ext' (by simp [D_eq])
lemma D_subv (u v) (f : Sm L) : D (u-v) f = D u f - D v f := Sm.ext' (by simp [D_eq])
lemma D_smulv (c : ℝ) (v : ι → ℝ) (f : Sm L) : D (c • v) f = c • D v f := Sm.ext' (by simp [D_eq])
@[simp] lemma D_zerov (f : Sm L) : D 0 f = 0 := Sm.ext' (by simp [D_eq])
lemma D_negv (v) (f : Sm L) : D (-v) f = -D v f := Sm.ext' (by simp [D_eq])
lemma D_comm (u v) (f : Sm L) : D u (D v f) = D v (D u f) := Sm.ext' fun x => by
  --> ⊢ ((D u) ((D v) f)) ((Φ L) x) = ((D v) ((D u) f)) ((Φ L) x)
  simp only [D_eq]
  --> ⊢ (fderiv ℝ (fun x => (fderiv ℝ (fun x => f ((Φ L) x)) x) v) x) u = (fderiv ℝ (fun x => (fderiv ℝ (fun x => f ((Φ L) x)) x) u) x) v
  have h := (f.sm.fderiv_right (m := (⊤:ℕ∞)) (by simp)).differentiable (by simp) x
  --> h : DifferentiableAt ℝ (fderiv ℝ fun x => f ((Φ L) x)) x
  rw [fderiv_clm_apply h (by fun_prop), fderiv_clm_apply h (by fun_prop)]
  --> ⊢ (fderiv ℝ (fun x => f ((Φ L) x)) x ∘SL fderiv ℝ (fun x => v) x + (fderiv ℝ (fderiv ℝ fun x => f ((Φ L) x)) x).flip v) u = (fderiv ℝ (fun x => f ((Φ L) x)) x ∘SL fderiv ℝ (fun x => u) x + (fderiv ℝ (fderiv ℝ fun x => f ((Φ L) x)) x).flip u) v
  simpa using f.sm.contDiffAt.isSymmSndFDerivAt (x := x) (by simp; exact WithTop.coe_le_coe.2 le_top) u v

lemma ci {E} [NormedAddCommGroup E] {f : Tor ι → E} (h : Continuous f := by fun_prop) : Integrable f :=
  h.integrable_of_hasCompactSupport (.of_compactSpace _)
lemma HD.at {v f g} (h : HD L v f g) (x) (s : ℝ) :
    HasDerivAt (fun t : ℝ => f (x + Φ L (t • v))) (g (x + Φ L (s • v))) s := by
  have := h (x + Φ L (s • v))
  --> this : HasDerivAt (fun t => f (x + (Φ L) (s • v) + (Φ L) (t • v))) (g (x + (Φ L) (s • v))) 0
  rw [← sub_self s] at this
  --> this : HasDerivAt (fun t => f (x + (Φ L) (s • v) + (Φ L) (t • v))) (g (x + (Φ L) (s • v))) (s - s)
  simpa [sub_smul] using this.comp_sub_const s s
lemma HD.int {v f g} (h : HD L v f g) (hf : Continuous f) (hg : Continuous g) : ∫ x, g x = 0 := by
  obtain ⟨C, hC⟩ := hg.bounded_above_of_compact_support (.of_compactSpace _)
  --> C : ℝ;  hC : ∀ (x : Tor ι), ‖g x‖ ≤ C
  have := (hasDerivAt_integral_of_dominated_loc_of_deriv_le (μ := volume) (x₀ := (0:ℝ)) (F := fun t x => f (x + Φ L (t • v)))
    (F' := fun t x => g (x + Φ L (t • v))) (bound := fun _ => C) univ_mem (.of_forall fun t => (ci).1) ci (ci).1
    (.of_forall fun x t _ => hC _) ci (.of_forall fun x t _ => h.at x t)).2
  --> this : HasDerivAt (fun n => ∫ (a : Tor ι), f (a + (Φ L) (n • v))) (∫ (a : Tor ι), g (a + (Φ L) (0 • v))) 0
  simp only [integral_add_right_eq_self] at this
  --> this : HasDerivAt (fun n => ∫ (x : Tor ι), f x) (∫ (x : Tor ι), g x) 0
  exact this.unique (hasDerivAt_const _ _)
def In : Sm L →ₗ[ℝ] ℝ where
  toFun f := ∫ x, f x
  map_add' f g := integral_add (ci f.cont) (ci g.cont)
  map_smul' c f := integral_const_mul c f
lemma In_eq (f : Sm L) : In f = ∫ x, f x := rfl
lemma In_D (v) (f : Sm L) : In (D v f) = 0 := (hd v f).int f.cont (Sm.cont _)
lemma In_mono {f g : Sm L} (h : ∀ x, f x ≤ g x) : In f ≤ In g := integral_mono (ci f.cont) (ci g.cont) h
lemma In_nn {g : Sm L} (h : ∀ x, 0 ≤ g x) : 0 ≤ In g := integral_nonneg h
@[simp] lemma In_one : In (1 : Sm L) = 1 := by simp [In_eq]
def bv (a : ι) : ι → ℝ := Pi.single a 1
def Lap (f : Sm L) : Sm L := ∑ a, D (bv a) (D (bv a) f)
def Gam (f g : Sm L) : Sm L := ∑ a, D (bv a) f * D (bv a) g
lemma Gam_nn (f : Sm L) (x) : 0 ≤ Gam f f x := by
  simpa [Gam] using sum_nonneg fun a _ => mul_self_nonneg _
lemma In_Gam (f g : Sm L) : In (Gam f g) = -In (f * Lap g) := by
  simp only [Gam, Lap, mul_sum, map_sum, ← sum_neg_distrib]
  --> ⊢ ∑ x, In ((D (bv x)) f * (D (bv x)) g) = ∑ x, -In (f * (D (bv x)) ((D (bv x)) g))
  congr! 1 with a
  --> a : ι;  a✝ : a ∈ univ  ⊢ In ((D (bv a)) f * (D (bv a)) g) = -In (f * (D (bv a)) ((D (bv a)) g))
  have := In_D (bv a) (f * D (bv a) g)
  --> this : In ((D (bv a)) (f * (D (bv a)) g)) = 0
  simp at this; /-> this : In ((D (bv a)) f * (D (bv a)) g) + In (f * (D (bv a)) ((D (bv a)) g)) = 0 -/ linarith
lemma In_Lap (f g : Sm L) : In (f * Lap g) = In (g * Lap f) := by
  rw [← neg_inj, ← In_Gam, ← In_Gam]; /-> ⊢ In (Gam f g) = In (Gam g f) -/ simp [Gam, mul_comm]
lemma Sm.comp (f : Sm L) (φ φ' : ℝ → ℝ) (h : ∀ x, ContDiffAt ℝ (⊤:ℕ∞) φ (f x)) (h' : ∀ x, HasDerivAt φ (φ' (f x)) (f x)) :
    ∃ g : Sm L, (∀ x, g x = φ (f x)) ∧ ∀ v x, D v g x = φ' (f x) * D v f x :=
  ⟨⟨fun x => φ (f x), contDiff_iff_contDiffAt.2 fun x => (h (Φ L x)).comp x f.sm.contDiffAt⟩, fun _ => rfl,
    fun v => HD.eq fun x => (h' x).comp_of_eq 0 (hd v f x) (by simp)⟩

open UnitAddTorus
def kv (L : ι → Pos) (m : ι → ℤ) (a : ι) : ℝ := 2*π*m a / L a
def dotL (k : ι → ℝ) : (ι → ℝ) →L[ℝ] ℝ := ∑ a, k a • ContinuousLinearMap.proj a
@[simp] lemma dotL_ap (k x : ι → ℝ) : dotL k x = k ⬝ᵥ x := by simp [dotL, dotProduct]
lemma mF_Φ (m x) : mFourier m (Φ L x) = Complex.exp ((kv L m ⬝ᵥ x : ℝ) * Complex.I) := by
  simp only [mFourier, ContinuousMap.coe_mk, Φ, AddMonoidHom.coe_mk, ZeroHom.coe_mk, fourier_coe_apply, dotProduct, kv]
  --> ⊢ ∏ x_1, Complex.exp (2 * ↑π * Complex.I * ↑(m x_1) * ↑(x x_1 / ↑(L x_1)) / ↑1) = Complex.exp (↑(∑ i, 2 * π * ↑(m i) / ↑(L i) * x i) * Complex.I)
  push_cast
  --> ⊢ ∏ x_1, Complex.exp (2 * ↑π * Complex.I * ↑(m x_1) * (↑(x x_1) / ↑↑(L x_1)) / 1) = Complex.exp ((∑ x_1, 2 * ↑π * ↑(m x_1) / ↑↑(L x_1) * ↑(x x_1)) * Complex.I)
  rw [sum_mul, Complex.exp_sum]; congr! 2; /-> x✝ : ι;  a✝ : x✝ ∈ univ  ⊢ 2 * ↑π * Complex.I * ↑(m x✝) * (↑(x x✝) / ↑↑(L x✝)) / 1 = 2 * ↑π * ↑(m x✝) / ↑↑(L x✝) * ↑(x x✝) * Complex.I -/ ring
lemma mF_add (m) (x y : Tor ι) : mFourier m (x+y) = mFourier m x * mFourier m y := by
  simp [mFourier, AddCircle.toCircle_add, prod_mul_distrib]
lemma mF_norm (m) (x : Tor ι) : ‖mFourier m x‖ = 1 := by simp [mFourier, Circle.norm_coe]
lemma mF_re (c : ℂ) (m x) : (c * mFourier m (Φ L x)).re = c.re * cos (dotL (kv L m) x) - c.im * sin (dotL (kv L m) x) := by
  simp [mF_Φ]
def wave (L : ι → Pos) (m : ι → ℤ) (c : ℂ) : Sm L := ⟨fun x => (c * mFourier m x).re, by
  --> ⊢ (fun x => (c * (mFourier m) x).re) ∈ SA L
  show ContDiff ℝ (⊤:ℕ∞) (_ : (ι → ℝ) → ℝ)
  --> ⊢ ContDiff ℝ ↑⊤ fun x => (fun x => (c * (mFourier m) x).re) ((Φ L) x)
  simp only [mF_re]; /-> ⊢ ContDiff ℝ ↑⊤ fun x => c.re * cos ((dotL (kv L m)) x) - c.im * sin ((dotL (kv L m)) x) -/ fun_prop⟩
lemma wave_ap (m c x) : wave L m c x = (c * mFourier m x).re := rfl
lemma D_wave (v m c) : D v (wave L m c) = (kv L m ⬝ᵥ v) • wave L m (c * Complex.I) := Sm.ext <| HD.eq fun x => by
  --> ⊢ HasDerivAt (fun t => (wave L m c) (x + (Φ L) (t • v))) (((kv L m ⬝ᵥ v) • wave L m (c * Complex.I)) x) 0
  simp only [wave_ap, mF_add, ← mul_assoc, mF_re, map_smul, smul_eq_mul, ap_smul]
  --> ⊢ HasDerivAt (fun t => (c * (mFourier m) x).re * cos (t * (dotL (kv L m)) v) - (c * (mFourier m) x).im * sin (t * (dotL (kv L m)) v)) (kv L m ⬝ᵥ v * (c * Complex.I * (mFourier m) x).re) 0
  have h := hasDerivAt_mul_const (x := (0:ℝ)) (dotL (kv L m) v)
  --> h : HasDerivAt (fun x => x * (dotL (kv L m)) v) ((dotL (kv L m)) v) 0
  refine ((h.cos.const_mul _).fun_sub (h.sin.const_mul _)).congr_deriv ?_
  --> ⊢ (c * (mFourier m) x).re * (-sin (0 * (dotL (kv L m)) v) * (dotL (kv L m)) v) - (c * (mFourier m) x).im * (cos (0 * (dotL (kv L m)) v) * (dotL (kv L m)) v) = kv L m ⬝ᵥ v * (c * Complex.I * (mFourier m) x).re
  simp; /-> ⊢ -((c.re * ((mFourier m) x).im + c.im * ((mFourier m) x).re) * kv L m ⬝ᵥ v) = kv L m ⬝ᵥ v * (-(c.im * ((mFourier m) x).re) - c.re * ((mFourier m) x).im) -/ ring
def Co (L : ι → Pos) (m : ι → ℤ) := wave L m 1
def Si (L : ι → Pos) (m : ι → ℤ) := wave L m (-Complex.I)
lemma Co_ap (m x) : Co L m x = (mFourier m x).re := by simp [Co, wave_ap]
lemma Si_ap (m x) : Si L m x = (mFourier m x).im := by simp [Si, wave_ap]
@[simp] lemma D_Co (v m) : D v (Co L m) = -(kv L m ⬝ᵥ v) • Si L m := by
  ext; /-> x✝ : Tor ι  ⊢ ((D v) (Co L m)) x✝ = (-(kv L m ⬝ᵥ v) • Si L m) x✝ -/ simp [Co, Si, D_wave, wave_ap]
@[simp] lemma D_Si (v m) : D v (Si L m) = (kv L m ⬝ᵥ v) • Co L m := by
  ext; /-> x✝ : Tor ι  ⊢ ((D v) (Si L m)) x✝ = ((kv L m ⬝ᵥ v) • Co L m) x✝ -/ simp [Co, Si, D_wave, wave_ap]
def qq (L : ι → Pos) (m : ι → ℤ) := kv L m ⬝ᵥ kv L m
lemma qq_nn (m) : 0 ≤ qq L m := sum_nonneg fun _ _ => mul_self_nonneg _
lemma Lap_wave (m c) : Lap (wave L m c) = -qq L m • wave L m c := by
  ext; simp [Lap, D_wave, bv, wave_ap]
  --> x✝ : Tor ι
  --> ⊢ ∑ i, kv L m i * (kv L m i * (-(c.re * ((mFourier m) x✝).re) + c.im * ((mFourier m) x✝).im)) = -(qq L m * (c.re * ((mFourier m) x✝).re - c.im * ((mFourier m) x✝).im))
  simp only [qq, dotProduct, sum_mul, ← sum_neg_distrib]; congr! 1; /-> x✝ : ι;  a✝ : x✝ ∈ univ  ⊢ kv L m x✝ * (kv L m x✝ * (-(c.re * ((mFourier m) x✝¹).re) + c.im * ((mFourier m) x✝¹).im)) = -(kv L m x✝ * kv L m x✝ * (c.re * ((mFourier m) x✝¹).re - c.im * ((mFourier m) x✝¹).im)) -/ ring

lemma second_min {f g : ℝ → ℝ} {c} (hf : ∀ t, HasDerivAt f (g t) t) (hg : HasDerivAt g c 0) (h : ∀ t, f 0 ≤ f t) : 0 ≤ c := by
  by_contra! hc
  --> hc : c < 0  ⊢ False
  obtain rfl : deriv f = g := funext fun t => (hf t).deriv
  have h1 := isLocalMax_of_deriv_deriv_neg (hg.deriv ▸ hc) (IsLocalMin.deriv_eq_zero (.of_forall h)) (hf 0).continuousAt
  --> h1 : IsLocalMax f 0
  have h2 : f =ᶠ[𝓝 0] fun _ => f 0 := h1.mono fun t ht => le_antisymm ht (h t)
  --> h2 : f =ᶠ[𝓝 0] fun x => f 0
  have := h2.deriv.deriv_eq
  --> this : deriv (deriv f) 0 = deriv (deriv fun x => f 0) 0
  simp [hg.deriv] at this; /-> this : c = 0 -/ linarith

lemma hopf (f : Sm L) (C : ℝ) (hC : 0 < C) (h0 : ∀ x, 0 ≤ f x) (h : ∀ x, Lap f x ≤ C * f x) (p) (hp : 0 < f p) (z) : 0 < f z := by
  have hc : Continuous fun x => f (p + Φ L x) := by have := (Φ_oq L).continuous; /-> this : Continuous ⇑(Φ L) -/ fun_prop
  obtain ⟨r, hr, h1⟩ := Metric.eventually_nhds_iff.1 ((hc.tendsto 0).eventually (lt_mem_nhds (a := f p / 2) (by simpa)))
  --> r : ℝ;  hr : r > 0;  h1 : ∀ ⦃y : ι → ℝ⦄, dist y 0 < r → f p / 2 < f (p + (Φ L) y)
  have hn (x : ι → ℝ) : ‖x‖^2 ≤ x ⬝ᵥ x := by
    refine (le_sqrt (norm_nonneg _) (sum_nonneg fun _ _ => mul_self_nonneg _)).1 ((pi_norm_le_iff_of_nonneg (sqrt_nonneg _)).2 fun a => abs_le_sqrt ?_)
    --> a : ι  ⊢ x a ^ 2 ≤ ∑ i, x i * x i
    rw [sq]; /-> ⊢ x a * x a ≤ ∑ i, x i * x i -/ exact single_le_sum (fun a _ => mul_self_nonneg (x a)) (mem_univ a)
  obtain ⟨l, hl, hl2⟩ := ((eventually_ge_atTop (1:ℝ)).and ((tendsto_id.atTop_mul_const (pow_pos hr 2)).eventually_ge_atTop (C + Fintype.card ι))).exists
  --> l : ℝ;  hl : 1 ≤ l;  hl2 : C + ↑(Fintype.card ι) ≤ id l * r ^ 2
  obtain ⟨y, hy⟩ := (Φ_oq L).surjective (z - p)
  --> y : ι → ℝ;  hy : (Φ L) y = z - p
  by_contra! hz
  --> hz : f z ≤ 0  ⊢ False
  let b (x : ι → ℝ) := f p / 2 * exp (-l * (x ⬝ᵥ x))
  have hb x : 0 < b x := by positivity
  have hb0 : Tendsto b (cocompact _) (𝓝 (f p / 2 * 0)) :=
    (tendsto_exp_atBot.comp ((tendsto_atTop_mono hn ((tendsto_pow_atTop two_ne_zero).comp tendsto_norm_cocompact_atTop)).const_mul_atTop_of_neg (by linarith))).const_mul _
  --> hb0 : Tendsto b (cocompact (ι → ℝ)) (𝓝 (f p / 2 * 0))
  have hy' : p + Φ L y = z := by simp [hy]
  obtain ⟨x, hx⟩ := Continuous.exists_forall_le' (f := fun x => f (p + Φ L x) - b x) (hc.sub (by fun_prop)) y
    ((hb0.eventually (gt_mem_nhds (by simpa using hb y))).mono fun x hx => by simp only [hy']; /-> x : ι → ℝ;  hx : b x < b y  ⊢ f z - b y ≤ f (p + (Φ L) x) - b x -/ linarith [h0 (p + Φ L x)])
  --> x : ι → ℝ;  hx : ∀ (y : ι → ℝ), f (p + (Φ L) x) - b x ≤ f (p + (Φ L) y) - b y
  have h2 : f (p + Φ L x) < b x := by have := hx y; simp only [hy'] at this; /-> this : f (p + (Φ L) x) - b x ≤ f z - b y -/ linarith [hb y]
  have h3 : r ≤ ‖x‖ := by
    by_contra! h3
    --> h3 : ‖x‖ < r  ⊢ False
    have := h1 (y := x) (by simpa)
    --> this : f p / 2 < f (p + (Φ L) x)
    have : b x ≤ f p / 2 := mul_le_of_le_one_right (by positivity) (exp_le_one_iff.2 (by nlinarith [hn x, sq_nonneg ‖x‖]))
    linarith
  have h4 a : (4*l^2*(x a * x a) - 2*l) * b x ≤ D (bv a) (D (bv a) f) (p + Φ L x) := by
    have e (t : ℝ) : (x + t • bv a) ⬝ᵥ (x + t • bv a) = x ⬝ᵥ x + t * (2 * x a + t) := by simp [bv]; /-> ⊢ x ⬝ᵥ x + t * x a + t * (x a + t) = x ⬝ᵥ x + t * (2 * x a + t) -/ ring
    have d t : HasDerivAt (fun t : ℝ => b (x + t • bv a)) (-2*l*(x a + t) * b (x + t • bv a)) t := by
      simp only [b, e]
      --> ⊢ HasDerivAt (fun t => f p / 2 * rexp (-l * (x ⬝ᵥ x + t * (2 * x a + t)))) (-2 * l * (x a + t) * (f p / 2 * rexp (-l * (x ⬝ᵥ x + t * (2 * x a + t))))) t
      exact (((((hasDerivAt_id' t).fun_mul ((hasDerivAt_id' t).const_add _)).const_add _).const_mul _).exp.const_mul _).congr_deriv (by ring)
    have := second_min (fun t => ((hd (bv a) f).at (p + Φ L x) t).fun_sub (d t))
      ((hd _ _ _).fun_sub ((((hasDerivAt_id' 0).const_add _).const_mul _).fun_mul (d 0))) fun t => by simpa [add_assoc] using hx (x + t • bv a)
    --> this : 0 ≤ ((D (bv a)) ((D (bv a)) f)) (p + (Φ L) x) - (-2 * l * 1 * b (x + 0 • bv a) + -2 * l * (x a + 0) * (-2 * l * (x a + 0) * b (x + 0 • bv a)))
    simp only [zero_smul, add_zero] at this; /-> this : 0 ≤ ((D (bv a)) ((D (bv a)) f)) (p + (Φ L) x) - (-2 * l * 1 * b x + -2 * l * x a * (-2 * l * x a * b x)) -/ linarith
  have h5 := sum_le_sum fun a (_ : a ∈ univ) => h4 a
  --> h5 : ∑ i, (4 * l ^ 2 * (x i * x i) - 2 * l) * b x ≤ ∑ i, ((D (bv i)) ((D (bv i)) f)) (p + (Φ L) x)
  have h6 := h (p + Φ L x)
  --> h6 : (Lap f) (p + (Φ L) x) ≤ C * f (p + (Φ L) x)
  simp only [Lap, ap_sum, ← sum_mul, sum_sub_distrib, ← mul_sum, sum_const, card_univ, nsmul_eq_mul] at h5 h6
  --> h5 : (4 * l ^ 2 * ∑ i, x i * x i - ↑(Fintype.card ι) * 2 * l) * b x ≤ …
  --> h6 : ∑ i, ((D (bv i)) ((D (bv i)) f)) (p + (Φ L) x) ≤ C * f (p + (Φ L) x)
  have h7 : r^2 ≤ ∑ a, x a * x a := (pow_le_pow_left₀ hr.le h3 2).trans (hn x)
  have h8 : C ≤ 4*l*(∑ a, x a * x a) - 2 * Fintype.card ι := by
    simp only [id] at hl2; /-> hl2 : C + ↑(Fintype.card ι) ≤ l * r ^ 2 -/ nlinarith [(Fintype.card ι).cast_nonneg (α := ℝ)]
  have h9 := mul_le_mul_of_nonneg_right (mul_le_mul hl h8 hC.le (by linarith)) (hb x).le
  --> h9 : 1 * C * b x ≤ l * (4 * l * ∑ a, x a * x a - 2 * ↑(Fintype.card ι)) * b x
  linarith [mul_lt_mul_of_pos_left h2 hC]

def Qf (Q f g : Sm L) := In (Gam f g + Q * f * g)
lemma Qf_lin (Q f g : Sm L) (s t : ℝ) : Qf Q (s • f + t • g) (s • f + t • g) = s^2 * Qf Q f f + 2*s*t * Qf Q f g + t^2 * Qf Q g g := by
  simp only [Qf, ← smul_eq_mul _ (In _), ← map_smul, ← map_add]
  --> ⊢ In (Gam (s • f + t • g) (s • f + t • g) + Q * (s • f + t • g) * (s • f + t • g)) = In (s ^ 2 • (Gam f f + Q * f * f) + (2 * s * t) • (Gam f g + Q * f * g) + t ^ 2 • (Gam g g + Q * g * g))
  congr 1; ext x
  --> x : Tor ι
  --> ⊢ (Gam (s • f + t • g) (s • f + t • g) + Q * (s • f + t • g) * (s • f + t • g)) x = (s ^ 2 • (Gam f f + Q * f * f) + (2 * s * t) • (Gam f g + Q * f * g) + t ^ 2 • (Gam g g + Q * g * g)) x
  have : Gam (s • f + t • g) (s • f + t • g) x = s^2 * Gam f f x + 2*s*t * Gam f g x + t^2 * Gam g g x := by
    simp [Gam, mul_sum, ← sum_add_distrib]; congr! 1; /-> x✝ : ι;  a✝ : x✝ ∈ univ  ⊢ (s * ((D (bv x✝)) f) x + t * ((D (bv x✝)) g) x) * (s * ((D (bv x✝)) f) x + t * ((D (bv x✝)) g) x) = s ^ 2 * (((D (bv x✝)) f) x * ((D (bv x✝)) f) x) + 2 * s * t * (((D (bv x✝)) f) x * ((D (bv x✝)) g) x) + t ^ 2 * (((D (bv x✝)) g) x * ((D (bv x✝)) g) x) -/ ring
  simp [this]; /-> ⊢ s ^ 2 * (Gam f f) x + 2 * s * t * (Gam f g) x + t ^ 2 * (Gam g g) x + Q x * (s * f x + t * g x) * (s * f x + t * g x) = s ^ 2 * (Gam f f) x + s ^ 2 * (Q x * f x * f x) + (2 * s * t * (Gam f g) x + 2 * s * t * (Q x * f x * g x)) + (t ^ 2 * (Gam g g) x + t ^ 2 * (Q x * g x * g x)) -/ ring
lemma Qf_eq (Q f g : Sm L) : Qf Q f g = In (f * (Q * g - Lap g)) := by
  simp [Qf, In_Gam, mul_sub, mul_assoc, mul_left_comm]; /-> ⊢ -In (f * Lap g) + In (Q * (f * g)) = In (Q * (f * g)) - In (f * Lap g) -/ ring
lemma Sm.bd (Q : Sm L) : ∃ C > 0, ∀ x, |Q x| ≤ C := by
  obtain ⟨C, hC⟩ := Q.cont.bounded_above_of_compact_support (.of_compactSpace _)
  --> C : ℝ;  hC : ∀ (x : Tor ι), ‖Q x‖ ≤ C
  exact ⟨max C 1, by simp, fun x => le_max_of_le_left (hC x)⟩

lemma minseq (Q : Sm L) : ∃ (E : ℝ) (f : ℕ → Sm L), (∀ g, 0 ≤ Qf (Q - E • 1) g g) ∧ (∀ n x, 0 ≤ f n x) ∧ (∀ n, In (f n * f n) = 1) ∧
    Tendsto (fun n => Qf (Q - E • 1) (f n) (f n)) atTop (𝓝 0) := by
  let S := {e | ∃ f : Sm L, (∀ x, 0 ≤ f x) ∧ In (f*f) = 1 ∧ Qf Q f f = e}
  obtain ⟨C, -, hC⟩ := Q.bd
  --> C : ℝ;  hC : ∀ (x : Tor ι), |Q x| ≤ C
  have hb : BddBelow S := ⟨-C, by
    --> ⊢ -C ∈ lowerBounds S
    rintro _ ⟨f, -, h, rfl⟩
    --> f : Sm L;  h : In (f * f) = 1  ⊢ -C ≤ Qf Q f f
    refine le_trans (by simp [h]) (In_mono (f := -C • (f*f)) fun x => ?_)
    --> x : Tor ι  ⊢ (-C • (f * f)) x ≤ (Gam f f + Q * f * f) x
    simp; /-> ⊢ -(C * (f x * f x)) ≤ (Gam f f) x + Q x * f x * f x -/ nlinarith [Gam_nn f x, (abs_le.1 (hC x)).1, mul_self_nonneg (f x)]⟩
  obtain ⟨u, -, hu, h⟩ := exists_seq_tendsto_sInf (S := S) ⟨_, 1, by simp, by simp, rfl⟩ hb
  --> u : ℕ → ℝ;  hu : Tendsto u atTop (𝓝 (sInf S));  h : ∀ (n : ℕ), u n ∈ S
  choose f h1 h2 h3 using h
  --> f : ℕ → Sm L;  h1 : ∀ (n : ℕ) (x : Tor ι), 0 ≤ (f n) x;  h2 : ∀ (n : ℕ), In (f n * f n) = 1
  --> h3 : ∀ (n : ℕ), Qf Q (f n) (f n) = u n
  have e (E : ℝ) (g) : Qf (Q - E • 1) g g = Qf Q g g - E * In (g*g) := by simp [Qf, sub_mul]; /-> ⊢ In (Gam g g) + (In (Q * g * g) - E * In (g * g)) = In (Gam g g) + In (Q * g * g) - E * In (g * g) -/ ring
  refine ⟨sInf S, f, fun g => ?_, h1, h2, by simpa [e, h2, h3] using hu.sub_const (sInf S)⟩
  --> g : Sm L  ⊢ 0 ≤ Qf (Q - sInf S • 1) g g
  set R := Q - sInf S • 1
  --> ⊢ 0 ≤ Qf R g g
  suffices ∀ d > (0:ℝ), 0 ≤ Qf R g g + d * In R from
    ge_of_tendsto (x := 𝓝[>] (0:ℝ)) (tendsto_nhdsWithin_of_tendsto_nhds (Continuous.tendsto' (by fun_prop) _ _ (by simp))) (eventually_nhdsWithin_of_forall this)
  --> ⊢ ∀ d > 0, 0 ≤ Qf R g g + d * In R
  intro d hd
  --> d : ℝ;  hd : d > 0
  have p x : 0 < (g*g + d • 1 : Sm L) x := by simp; /-> ⊢ 0 < g x * g x + d -/ nlinarith
  obtain ⟨k, k1, -⟩ := (g*g + d • 1 : Sm L).comp sqrt (fun x => 1/(2*√x)) (fun x => contDiffAt_sqrt (p x).ne') (fun x => hasDerivAt_sqrt (p x).ne')
  --> k : Sm L;  k1 : ∀ (x : Tor ι), k x = √((g * g + d • 1) x)
  have k2 : k*k = g*g + d • 1 := by ext x; /-> x : Tor ι  ⊢ (k * k) x = (g * g + d • 1) x -/ rw [ap_mul, k1, mul_self_sqrt (p x).le]
  have k3 : 0 < In (k*k) := by simp [k2]; /-> ⊢ 0 < In (g * g) + d -/ linarith [In_nn (g := g*g) fun x => mul_self_nonneg (g x)]
  have k4 : sInf S ≤ Qf Q k k / In (k*k) := csInf_le hb ⟨(√(In (k*k)))⁻¹ • k + (0:ℝ) • k, fun x => by simp [k1]; /-> x : Tor ι  ⊢ 0 ≤ (√(In (k * k)))⁻¹ * √(g x * g x + d) -/ positivity,
    by simp [← mul_assoc, ← mul_inv, k3.le, k3.ne', -mul_inv_rev], by rw [Qf_lin]; simp [k3.le]; /-> ⊢ (In (k * k))⁻¹ * Qf Q k k = Qf Q k k / In (k * k) -/ ring⟩
  have k5 : 0 ≤ Qf R k k := by rw [e]; /-> ⊢ 0 ≤ Qf Q k k - sInf S * In (k * k) -/ linarith [(le_div_iff₀ k3).1 k4]
  refine k5.trans ((In_mono (g := Gam g g + R*g*g + d • R) fun x => ?_).trans (by simp [Qf]))
  --> x : Tor ι  ⊢ (Gam k k + R * k * k) x ≤ (Gam g g + R * g * g + d • R) x
  have k6 : k x * k x = g x * g x + d := by simpa using congr($k2 x)
  have : Gam k k x ≤ Gam g g x := by
    simp only [Gam, ap_sum]
    --> ⊢ ∑ i, ((D (bv i)) k * (D (bv i)) k) x ≤ ∑ i, ((D (bv i)) g * (D (bv i)) g) x
    refine sum_le_sum fun a _ => le_of_mul_le_mul_left (a := k x * k x) ?_ (by nlinarith)
    --> a : ι;  x✝ : a ∈ univ
    --> ⊢ k x * k x * ((D (bv a)) k * (D (bv a)) k) x ≤ k x * k x * ((D (bv a)) g * (D (bv a)) g) x
    have := congr((D (bv a) $k2 x)^2)
    --> this : ((D (bv a)) (k * k)) x ^ 2 = ((D (bv a)) (g * g + d • 1)) x ^ 2
    simp at this ⊢
    --> this : (((D (bv a)) k) x * k x + k x * ((D (bv a)) k) x) ^ 2 = (((D (bv a)) g) x * g x + g x * ((D (bv a)) g) x) ^ 2
    --> ⊢ k x * k x * (((D (bv a)) k) x * ((D (bv a)) k) x) ≤ k x * k x * (((D (bv a)) g) x * ((D (bv a)) g) x)
    linear_combination this / 4 - (D (bv a) g x)^2 * k6 + mul_nonneg hd.le (sq_nonneg (D (bv a) g x))
  simp; /-> ⊢ (Gam k k) x + R x * k x * k x ≤ (Gam g g) x + R x * g x * g x + d * R x -/ linear_combination this + R x * k6

def pr (f : Sm L) (g : C(Tor ι, ℂ)) : ℂ := ∫ x, g x * f x
lemma pr_add (f : Sm L) (g h) : pr f (g+h) = pr f g + pr f h := by
  simp only [pr, ContinuousMap.add_apply, add_mul]; /-> ⊢ ∫ (x : Tor ι), g x * ↑(f x) + h x * ↑(f x) = (∫ (x : Tor ι), g x * ↑(f x)) + ∫ (x : Tor ι), h x * ↑(f x) -/ exact integral_add ci ci
lemma pr_smul (f : Sm L) (c : ℂ) (g : C(Tor ι, ℂ)) : pr f (c • g) = c * pr f g := by
  simp [pr, mul_assoc, integral_const_mul]
lemma pr_le (f : Sm L) (h : ∀ x, 0 ≤ f x) (g) : ‖pr f g‖ ≤ ‖g‖ * In f := by
  rw [In_eq, ← integral_const_mul]
  --> ⊢ ‖pr f g‖ ≤ ∫ (a : Tor ι), ‖g‖ * f a
  refine norm_integral_le_of_norm_le ci (.of_forall fun x => ?_)
  --> x : Tor ι  ⊢ ‖g x * ↑(f x)‖ ≤ ‖g‖ * f x
  simpa [abs_of_nonneg (h x)] using mul_le_mul_of_nonneg_right (g.norm_coe_le_norm x) (h x)
def cx (f : Sm L) : C(Tor ι, ℂ) := ⟨fun x => f x, by fun_prop⟩
lemma pr_cx (f g : Sm L) : pr f (cx g) = In (f*g) := by
  simp [pr, cx, In_eq, ← integral_complex_ofReal, mul_comm]
lemma pr_mul (f Q : Sm L) (g) : pr f (cx Q * g) = pr (f*Q) g := by
  simp [pr, cx]; congr! 2; /-> x✝ : Tor ι  ⊢ ↑(Q x✝) * g x✝ * ↑(f x✝) = g x✝ * (↑(f x✝) * ↑(Q x✝)) -/ ring
lemma pr_mF (f : Sm L) (m) : pr f (mFourier m) = In (f * Co L m) + Complex.I * In (f * Si L m) := by
  rw [← pr_cx, ← pr_cx, ← pr_smul, ← pr_add]; congr 1; ext x; /-> x : UnitAddTorus ι  ⊢ (mFourier m) x = (cx (Co L m) + Complex.I • cx (Si L m)) x -/ simp [cx, Co_ap, Si_ap, mul_comm Complex.I]
lemma parseval (f : Sm L) : HasSum (fun m => ‖pr f (mFourier m)‖^2) (In (f*f)) := by
  have := (Equiv.neg _).hasSum_iff.2 (hasSum_sq_mFourierCoeff ((cx f).toLp 2 volume ℂ))
  --> this : HasSum ((fun i => ‖mFourierCoeff (↑↑((ContinuousMap.toLp 2 volume ℂ) (cx f))) i‖ ^ 2) ∘ ⇑(Equiv.neg (ι → ℤ))) (∫ (t : UnitAddTorus ι), ‖↑↑((ContinuousMap.toLp 2 volume ℂ) (cx f)) t‖ ^ 2)
  convert! this using 1
  --> ⊢ (fun m => ‖pr f (mFourier m)‖ ^ 2) = (fun i => ‖mFourierCoeff (↑↑((ContinuousMap.toLp 2 volume ℂ) (cx f))) i‖ ^ 2) ∘ ⇑(Equiv.neg (ι → ℤ))
  · ext m; have := mFourierCoeff_toLp (cx f) (-m)
    --> m : ι → ℤ
    --> this : mFourierCoeff (↑↑((ContinuousMap.toLp 2 volume ℂ) (cx f))) (-m) = mFourierCoeff (⇑(cx f)) (-m)
    --> ⊢ ‖pr f (mFourier m)‖ ^ 2 = (… ∘ ⇑(Equiv.neg (ι → ℤ))) m
    simp only [Function.comp, Equiv.neg_apply]; erw [this]; simp only [mFourierCoeff, neg_neg]; /-> ⊢ ‖pr f (mFourier m)‖ ^ 2 = ‖∫ (t : UnitAddTorus ι), (mFourier m) t • (cx f) t‖ ^ 2 -/ rfl
  --> ⊢ In (f * f) = ∫ (t : UnitAddTorus ι), ‖↑↑((ContinuousMap.toLp 2 volume ℂ) (cx f)) t‖ ^ 2
  · refine integral_congr_ae (((cx f).coeFn_toLp (p := 2) (𝕜 := ℂ) volume).mono fun x hx => ?_)
    --> x : Tor ι;  hx : ↑↑((ContinuousMap.toLp 2 volume ℂ) (cx f)) x = (cx f) x
    --> ⊢ (f * f) x = (fun t => ‖↑↑((ContinuousMap.toLp 2 volume ℂ) (cx f)) t‖ ^ 2) x
    dsimp only; erw [hx]; /-> ⊢ (f * f) x = ‖(cx f) x‖ ^ 2 -/ simp [cx, sq]
lemma parseval1 (f : Sm L) : HasSum (fun m => qq L m * ‖pr f (mFourier m)‖^2) (In (Gam f f)) := by
  simp only [Gam, map_sum, qq, dotProduct, sum_mul]
  --> ⊢ HasSum (fun m => ∑ i, kv L m i * kv L m i * ‖pr f (mFourier m)‖ ^ 2) (∑ x, In ((D (bv x)) f * (D (bv x)) f))
  refine hasSum_sum fun a _ => (parseval _).congr_fun fun m => ?_
  --> a : ι;  x✝ : a ∈ univ;  m : ι → ℤ
  --> ⊢ kv L m a * kv L m a * ‖pr f (mFourier m)‖ ^ 2 = ‖pr ((D (bv a)) f) (mFourier m)‖ ^ 2
  have e g : In (D (bv a) f * g) = -In (f * D (bv a) g) := by have := In_D (bv a) (f*g); simp at this; /-> this : In ((D (bv a)) f * g) + In (f * (D (bv a)) g) = 0 -/ linarith
  simp only [pr_mF, e, Complex.sq_norm, Complex.normSq_apply]; simp [bv]; /-> ⊢ kv L m a * kv L m a * (In (f * Co L m) * In (f * Co L m) + In (f * Si L m) * In (f * Si L m)) = kv L m a * In (f * Si L m) * (kv L m a * In (f * Si L m)) + kv L m a * In (f * Co L m) * (kv L m a * In (f * Co L m)) -/ ring
lemma qq_ge (L : ι → Pos) : ∃ C > 0, ∀ m a, 1 + (m a : ℝ)^2 ≤ C * (1 + qq L m) := by
  obtain ⟨C, hC⟩ := Finite.exists_le fun a => (L a / (2*π))^2
  --> C : ℝ;  hC : ∀ (i : ι), (↑(L i) / (2 * π)) ^ 2 ≤ C
  refine ⟨max C 1, by simp, fun m a => ?_⟩
  --> m : ι → ℤ;  a : ι  ⊢ 1 + ↑(m a) ^ 2 ≤ max C 1 * (1 + qq L m)
  rw [mul_add]; refine add_le_add (by simp) (le_trans (le_of_eq ?_) (mul_le_mul (le_max_of_le_left (hC a))
    (single_le_sum (fun a _ => mul_self_nonneg (kv L m a)) (mem_univ a)) (mul_self_nonneg _) (by simp)))
  --> ⊢ ↑(m a) ^ 2 = (↑(L a) / (2 * π)) ^ 2 * (kv L m a * kv L m a)
  have := (L a).2; unfold kv; /-> this : 0 < ↑(L a)  ⊢ ↑(m a) ^ 2 = (↑(L a) / (2 * π)) ^ 2 * (2 * π * ↑(m a) / ↑(L a) * (2 * π * ↑(m a) / ↑(L a))) -/ field_simp
lemma sumZ : Summable fun m : ℤ => (1 + (m:ℝ)^2)⁻¹ := by
  refine (summable_one_div_int_pow.2 one_lt_two).of_norm_bounded_eventually ((eventually_cofinite_ne 0).mono fun m hm => ?_)
  --> m : ℤ;  hm : m ≠ 0  ⊢ ‖(1 + ↑m ^ 2)⁻¹‖ ≤ 1 / ↑m ^ 2
  rw [norm_of_nonneg (by positivity), one_div]; gcongr; /-> ⊢ ↑m ^ 2 ≤ 1 + ↑m ^ 2 -/ simp
lemma qq_sum (L : ι → Pos) : Summable fun m => ((1 + qq L m)^Fintype.card ι)⁻¹ := by
  obtain ⟨C, h0, hC⟩ := qq_ge L
  --> C : ℝ;  h0 : C > 0;  hC : ∀ (m : ι → ℤ) (a : ι), 1 + ↑(m a) ^ 2 ≤ C * (1 + qq L m)
  have : Summable fun m : ι → ℤ => ∏ a, (1 + (m a:ℝ)^2)⁻¹ := by
    refine summable_of_sum_le (c := ∏ a : ι, ∑' m : ℤ, (1 + (m:ℝ)^2)⁻¹) (fun m => by dsimp; positivity) fun s => ?_
    --> s : Finset (ι → ℤ)  ⊢ ∑ x ∈ s, ∏ a, (1 + ↑(x a) ^ 2)⁻¹ ≤ ∏ a, ∑' (m : ℤ), (1 + ↑m ^ 2)⁻¹
    refine (sum_le_sum_of_subset_of_nonneg (t := Fintype.piFinset fun a => s.image (· a)) (fun m hm => Fintype.mem_piFinset.2 fun a => mem_image_of_mem _ hm) (by intros; positivity)).trans ?_
    --> ⊢ ∑ i ∈ Fintype.piFinset fun a => image (fun x => x a) s, ∏ a, (1 + ↑(i a) ^ 2)⁻¹ ≤ ∏ a, ∑' (m : ℤ), (1 + ↑m ^ 2)⁻¹
    rw [← prod_univ_sum _ fun _ (m : ℤ) => (1 + (m:ℝ)^2)⁻¹]
    --> ⊢ ∏ i, ∑ j ∈ image (fun x => x i) s, (1 + ↑j ^ 2)⁻¹ ≤ ∏ a, ∑' (m : ℤ), (1 + ↑m ^ 2)⁻¹
    gcongr; /-> i : ι;  a✝ : i ∈ univ  ⊢ ∑ j ∈ image (fun x => x i) s, (1 + ↑j ^ 2)⁻¹ ≤ ∑' (m : ℤ), (1 + ↑m ^ 2)⁻¹ -/ exact sumZ.sum_le_tsum _ (by intros; /-> i✝ : ℤ;  a✝ : i✝ ∉ image (fun x => x i) s  ⊢ 0 ≤ (1 + ↑i✝ ^ 2)⁻¹ -/ positivity)
  refine (this.mul_left (∏ a : ι, C)).of_nonneg_of_le (fun m => by have := qq_nn (L := L) m; positivity) fun m => ?_
  --> m : ι → ℤ  ⊢ ((1 + qq L m) ^ Fintype.card ι)⁻¹ ≤ (∏ a, C) * ∏ a, (1 + ↑(m a) ^ 2)⁻¹
  have := qq_nn (L := L) m
  --> this : 0 ≤ qq L m
  rw [← prod_mul_distrib, ← inv_pow, ← card_univ, ← prod_const]
  --> ⊢ ∏ _x, (1 + qq L m)⁻¹ ≤ ∏ x, C * (1 + ↑(m x) ^ 2)⁻¹
  gcongr with a; field_simp; /-> a : ι;  a✝ : a ∈ univ  ⊢ 1 + ↑(m a) ^ 2 ≤ (1 + qq L m) * C -/ linarith [hC m a]
lemma qq_fin (L : ι → Pos) (R) : {m | qq L m ≤ R}.Finite := by
  refine (eventually_cofinite.1 ((qq_sum L).tendsto_cofinite_zero.eventually (gt_mem_nhds (a := ((1+|R|)^Fintype.card ι)⁻¹) (by positivity)))).subset fun m hm => not_lt.2 ?_
  --> m : ι → ℤ;  hm : m ∈ {m | qq L m ≤ R}
  --> ⊢ ((1 + |R|) ^ Fintype.card ι)⁻¹ ≤ ((1 + qq L m) ^ Fintype.card ι)⁻¹
  have := qq_nn (L := L) m
  --> this : 0 ≤ qq L m
  gcongr; /-> ⊢ qq L m ≤ |R| -/ exact le_trans hm (le_abs_self _)
lemma nash (L : ι → Pos) (R) (hR : 0 < R) : ∃ K : ℝ, ∀ f : Sm L, (∀ x, 0 ≤ f x) → R * In (f*f) ≤ K * In f ^2 + In (Gam f f) := by
  set s := (qq_fin L R).toFinset
  refine ⟨∑ m ∈ s, if m ∈ s then R else 0, fun f hf => hasSum_le (fun m => ?_) ((parseval f).mul_left R)
    (((hasSum_sum_of_ne_finset_zero fun m hm => if_neg hm).mul_right _).add (parseval1 f))⟩
  --> f : Sm L;  hf : ∀ (x : Tor ι), 0 ≤ f x;  m : ι → ℤ
  --> ⊢ R * ‖pr f (mFourier m)‖ ^ 2 ≤ (if m ∈ s then R else 0) * In f ^ 2 + qq L m * ‖pr f (mFourier m)‖ ^ 2
  have := pow_le_pow_left₀ (norm_nonneg _) (pr_le f hf (mFourier m)) 2
  --> this : ‖pr f (mFourier m)‖ ^ 2 ≤ (‖mFourier m‖ * In f) ^ 2
  rw [mFourier_norm] at this
  --> this : ‖pr f (mFourier m)‖ ^ 2 ≤ (1 * In f) ^ 2
  split_ifs with h <;> simp [s] at h <;> nlinarith [qq_nn (L := L) m, sq_nonneg ‖pr f (mFourier m)‖]

def TP (L : ι → Pos) : Submodule ℝ (Sm L) where
  carrier := {f | cx f ∈ Submodule.span ℂ (Set.range mFourier)}
  add_mem' {f g} a b := by
    --> ⊢ f + g ∈ {f | cx f ∈ Submodule.span ℂ (Set.range mFourier)}
    have : cx (f+g) = cx f + cx g := by ext; /-> a✝ : Tor ι  ⊢ (cx (f + g)) a✝ = (cx f + cx g) a✝ -/ simp [cx]
    simpa [this] using Submodule.add_mem _ a b
  zero_mem' := (Submodule.span ℂ (Set.range (mFourier (d := ι)))).zero_mem
  smul_mem' c f a := by
    --> ⊢ c • f ∈ {f | cx f ∈ Submodule.span ℂ (Set.range mFourier)}
    have : cx (c • f) = (c:ℂ) • cx f := by ext; /-> a✝ : Tor ι  ⊢ (cx (c • f)) a✝ = (↑c • cx f) a✝ -/ simp [cx]
    simpa [this] using Submodule.smul_mem _ (c:ℂ) a
lemma TP_Co (m) : Co L m ∈ TP L := by
  have : cx (Co L m) = (2⁻¹:ℂ) • (mFourier m + mFourier (-m)) := by ext; simp [cx, Co_ap, mFourier_neg, Complex.re_eq_add_conj]; /-> a✝ : Tor ι  ⊢ ((mFourier m) a✝ + (starRingEnd ℂ) ((mFourier m) a✝)) / 2 = 2⁻¹ * ((mFourier m) a✝ + (starRingEnd ℂ) ((mFourier m) a✝)) -/ ring
  show cx (Co L m) ∈ Submodule.span ℂ (Set.range (mFourier (d := ι)))
  rw [this]; /-> ⊢ 2⁻¹ • (mFourier m + mFourier (-m)) ∈ Submodule.span ℂ (Set.range mFourier) -/ exact Submodule.smul_mem _ _ (add_mem (Submodule.subset_span ⟨_, rfl⟩) (Submodule.subset_span ⟨_, rfl⟩))
@[simp] lemma Co_zero : Co L 0 = 1 := by ext; /-> x✝ : Tor ι  ⊢ (Co L 0) x✝ = 1 x✝ -/ simp [Co_ap, mFourier_zero]

lemma regular (l : C(Tor ι, ℂ) →L[ℂ] ℂ) (Q : C(Tor ι, ℂ)) (hQ : Q ∈ Submodule.span ℂ (Set.range mFourier))
    (h : ∀ m, l (Q * mFourier m) + qq L m * l (mFourier m) = 0) : ∃ f : Sm L, ∀ g : C(Tor ι, ℝ), (l ⟨fun x => g x, by fun_prop⟩).re = ∫ x, f x * g x := by
  have q0 := qq_nn (L := L)
  --> q0 : ∀ (m : ι → ℤ), 0 ≤ qq L m
  have h1 (p : ℕ) : ∀ g ∈ Submodule.span ℂ (Set.range mFourier), ∃ C, ∀ m, (1+qq L m)^p * ‖l (g * mFourier m)‖ ≤ C := by
    induction p with
    --> ⊢ ∀ g ∈ Submodule.span ℂ (Set.range mFourier), ∃ C, ∀ (m : ι → ℤ), (1 + qq L m) ^ 0 * ‖l (g * mFourier m)‖ ≤ C
    | zero => exact fun g _ => ⟨‖l‖*‖g‖, fun m => by simpa [mFourier_norm] using l.le_opNorm_of_le (norm_mul_le g (mFourier m))⟩
    | succ p ih =>
      --> ih : ∀ g ∈ Submodule.span ℂ (Set.range mFourier), ∃ C, ∀ (m : ι → ℤ), (1 + qq L m) ^ p * ‖l (g * mFourier m)‖ ≤ C
      --> ⊢ ∀ g ∈ …, ∃ C, ∀ (m : ι → ℤ), (1 + qq L m) ^ (p + 1) * ‖l (g * mFourier m)‖ ≤ C
      obtain ⟨C, hC⟩ := ih (1 - Q) (sub_mem (Submodule.subset_span ⟨0, mFourier_zero⟩) hQ)
      --> C : ℝ;  hC : ∀ (m : ι → ℤ), (1 + qq L m) ^ p * ‖l ((1 - Q) * mFourier m)‖ ≤ C
      intro g hg
      --> g : C(UnitAddTorus ι, ℂ);  hg : g ∈ Submodule.span ℂ (Set.range mFourier)
      induction hg using Submodule.span_induction with
      | mem g hg =>
        --> hg : g ∈ Set.range mFourier
        obtain ⟨k, rfl⟩ := hg
        --> k : ι → ℤ  ⊢ ∃ C, ∀ (m : ι → ℤ), (1 + qq L m) ^ (p + 1) * ‖l (mFourier k * mFourier m)‖ ≤ C
        refine ⟨(2*(1+qq L k))^(p+1) * C, fun m => ?_⟩
        --> m : ι → ℤ
        --> ⊢ (1 + qq L m) ^ (p + 1) * ‖l (mFourier k * mFourier m)‖ ≤ (2 * (1 + qq L k)) ^ (p + 1) * C
        have a1 := q0 k; have a2 := q0 m; have a3 := q0 (k+m)
        --> a1 : 0 ≤ qq L k;  a2 : 0 ≤ qq L m;  a3 : 0 ≤ qq L (k + m)
        have : qq L m ≤ 2*qq L k + 2*qq L (k+m) := by
          simp only [qq, dotProduct, mul_sum, ← sum_add_distrib]; gcongr with a
          --> a : ι;  a✝ : a ∈ univ
          --> ⊢ kv L m a * kv L m a ≤ 2 * (kv L k a * kv L k a) + 2 * (kv L (k + m) a * kv L (k + m) a)
          rw [show kv L (k+m) a = kv L k a + kv L m a by simp [kv]; ring]; /-> ⊢ kv L m a * kv L m a ≤ 2 * (kv L k a * kv L k a) + 2 * ((kv L k a + kv L m a) * (kv L k a + kv L m a)) -/ nlinarith [sq_nonneg (2*kv L k a + kv L m a)]
        have a4 : 1+qq L m ≤ 2*(1+qq L k)*(1+qq L (k+m)) := by nlinarith
        have e : l ((1-Q) * mFourier (k+m)) = (1+qq L (k+m) : ℝ) * l (mFourier (k+m)) := by
          simp [sub_mul]; /-> ⊢ l (mFourier (k + m)) - l (Q * mFourier (k + m)) = (1 + ↑(qq L (k + m))) * l (mFourier (k + m)) -/ linear_combination -h (k+m)
        rw [show mFourier k * mFourier m = mFourier (k+m) by ext; /-> a✝ : UnitAddTorus ι  ⊢ (mFourier k * mFourier m) a✝ = (mFourier (k + m)) a✝ -/ simp [mFourier_add]]
        --> ⊢ (1 + qq L m) ^ (p + 1) * ‖l (mFourier (k + m))‖ ≤ (2 * (1 + qq L k)) ^ (p + 1) * C
        grw [a4, ← hC (k+m)]
        --> ⊢ (2 * (1 + qq L k) * (1 + qq L (k + m))) ^ (p + 1) * ‖l (mFourier (k + m))‖ ≤ (2 * (1 + qq L k)) ^ (p + 1) * ((1 + qq L (k + m)) ^ p * ‖l ((1 - Q) * mFourier (k + m))‖)
        rw [e, norm_mul, Complex.norm_of_nonneg (by positivity), mul_pow]; apply le_of_eq; /-> ⊢ (2 * (1 + qq L k)) ^ (p + 1) * (1 + qq L (k + m)) ^ (p + 1) * ‖l (mFourier (k + m))‖ = (2 * (1 + qq L k)) ^ (p + 1) * ((1 + qq L (k + m)) ^ p * ((1 + qq L (k + m)) * ‖l (mFourier (k + m))‖)) -/ ring
      --> ⊢ ∃ C, ∀ (m : ι → ℤ), (1 + qq L m) ^ (p + 1) * ‖l (0 * mFourier m)‖ ≤ C
      | zero => exact ⟨0, by simp⟩
      | add f g _ _ a b =>
        --> f : C(UnitAddTorus ι, ℂ);  hx✝ : f ∈ Submodule.span ℂ (Set.range mFourier)
        --> a : ∃ C, ∀ (m : ι → ℤ), (1 + qq L m) ^ (p + 1) * ‖l (f * mFourier m)‖ ≤ C
        --> b : ∃ C, ∀ (m : ι → ℤ), (1 + qq L m) ^ (p + 1) * ‖l (g * mFourier m)‖ ≤ C
        --> ⊢ ∃ C, ∀ (m : ι → ℤ), (1 + qq L m) ^ (p + 1) * ‖l ((f + g) * mFourier m)‖ ≤ C
        obtain ⟨A, a⟩ := a; obtain ⟨B, b⟩ := b
        --> A : ℝ;  a : ∀ (m : ι → ℤ), (1 + qq L m) ^ (p + 1) * ‖l (f * mFourier m)‖ ≤ A;  B : ℝ
        --> b : ∀ (m : ι → ℤ), (1 + qq L m) ^ (p + 1) * ‖l (g * mFourier m)‖ ≤ B
        refine ⟨A+B, fun m => ?_⟩
        --> m : ι → ℤ  ⊢ (1 + qq L m) ^ (p + 1) * ‖l ((f + g) * mFourier m)‖ ≤ A + B
        have := q0 m
        --> this : 0 ≤ qq L m
        rw [add_mul f, map_add]; grw [norm_add_le]; /-> ⊢ (1 + qq L m) ^ (p + 1) * (‖l (f * mFourier m)‖ + ‖l (g * mFourier m)‖) ≤ A + B -/ linarith [a m, b m]
      | smul c g _ a =>
        --> c : ℂ;  a : ∃ C, ∀ (m : ι → ℤ), (1 + qq L m) ^ (p + 1) * ‖l (g * mFourier m)‖ ≤ C
        --> ⊢ ∃ C, ∀ (m : ι → ℤ), (1 + qq L m) ^ (p + 1) * ‖l (c • g * mFourier m)‖ ≤ C
        obtain ⟨A, a⟩ := a
        --> A : ℝ;  a : ∀ (m : ι → ℤ), (1 + qq L m) ^ (p + 1) * ‖l (g * mFourier m)‖ ≤ A
        exact ⟨‖c‖*A, fun m => by grw [← a m]; rw [show c • g * mFourier m = c • (g * mFourier m) by ext; simp [mul_assoc]]; /-> m : ι → ℤ  ⊢ (1 + qq L m) ^ (p + 1) * ‖l (c • (g * mFourier m))‖ ≤ ‖c‖ * ((1 + qq L m) ^ (p + 1) * ‖l (g * mFourier m)‖) -/ simp [mul_left_comm]⟩
  have h2 (p : ℕ) : Summable fun m => (1+qq L m)^p * ‖l (mFourier (-m))‖ := by
    obtain ⟨C, hC⟩ := h1 (p + Fintype.card ι) 1 (Submodule.subset_span ⟨0, mFourier_zero⟩)
    --> C : ℝ;  hC : ∀ (m : ι → ℤ), (1 + qq L m) ^ (p + Fintype.card ι) * ‖l (1 * mFourier m)‖ ≤ C
    refine ((qq_sum L).mul_left C).of_nonneg_of_le (fun m => by have := q0 m; positivity) fun m => ?_
    --> m : ι → ℤ  ⊢ (1 + qq L m) ^ p * ‖l (mFourier (-m))‖ ≤ C * ((1 + qq L m) ^ Fintype.card ι)⁻¹
    have := q0 m
    --> this : 0 ≤ qq L m
    have e : qq L (-m) = qq L m := by simp [qq, dotProduct, kv, neg_div]
    rw [le_mul_inv_iff₀ (by positivity)]; /-> ⊢ (1 + qq L m) ^ p * ‖l (mFourier (-m))‖ * (1 + qq L m) ^ Fintype.card ι ≤ C -/ simpa [e, pow_add, mul_right_comm] using hC (-m)
  set c := fun m => l (mFourier (-m))
  have h3 : Summable fun m => ‖c m‖ := by simpa using h2 0
  obtain ⟨F, hF⟩ : Summable fun m => c m • mFourier m := .of_norm (by simpa [norm_smul, mFourier_norm] using h3)
  have hx x : HasSum (fun m => c m * mFourier m x) (F x) := (ContinuousMap.evalCLM ℂ x).hasSum hF
  let I : C(Tor ι, ℂ) →L[ℂ] ℂ := LinearMap.mkContinuous ⟨⟨fun g => ∫ x, g x, fun f g => integral_add ci ci⟩, fun c f => integral_const_mul c f⟩ 1
    fun g => by simpa using norm_integral_le_of_norm_le_const (μ := volume) (.of_forall g.norm_coe_le_norm)
  have hI m : I (mFourier m) = if m = 0 then 1 else 0 := by
    have := orthonormal_iff_ite.1 orthonormal_mFourier 0 m
    --> this : inner ℂ (mFourierLp 2 0) (mFourierLp 2 m) = if 0 = m then 1 else 0
    simp [ContinuousMap.inner_toLp, mFourier_zero, eq_comm (b := m)] at this
    --> this : ∫ (x : UnitAddTorus ι), (mFourier m) x = if m = 0 then 1 else 0
    convert! this
  have h4 : l = I ∘L ContinuousLinearMap.mul ℂ _ F := by
    refine ContinuousLinearMap.ext_on (Submodule.dense_iff_topologicalClosure_eq_top.2 span_mFourier_closure_eq_top) ?_
    --> ⊢ Set.EqOn (⇑l) (⇑(I ∘SL (ContinuousLinearMap.mul ℂ C(Tor ι, ℂ)) F)) (Set.range mFourier)
    rintro _ ⟨k, rfl⟩
    --> k : ι → ℤ  ⊢ l (mFourier k) = (I ∘SL (ContinuousLinearMap.mul ℂ C(Tor ι, ℂ)) F) (mFourier k)
    refine Eq.trans ?_ (I.hasSum (hF.mul_right (mFourier k))).tsum_eq
    --> ⊢ l (mFourier k) = ∑' (b : ι → ℤ), I (c b • mFourier b * mFourier k)
    have e m (c : ℂ) : c • mFourier m * mFourier k = c • mFourier (m+k) := by ext; /-> a✝ : UnitAddTorus ι  ⊢ (c • mFourier m * mFourier k) a✝ = (c • mFourier (m + k)) a✝ -/ simp [mFourier_add, mul_assoc]
    simp [e, hI, add_eq_zero_iff_eq_neg, c]
  --> h4 : l = I ∘SL (ContinuousLinearMap.mul ℂ C(Tor ι, ℂ)) F
  refine ⟨⟨fun x => (F x).re, ?_⟩, fun g => ?_⟩
  --> ⊢ (fun x => (F x).re) ∈ SA L
  · show ContDiff ℝ (⊤:ℕ∞) (_ : (ι → ℝ) → ℝ)
    --> ⊢ ContDiff ℝ ↑⊤ fun x => (fun x => (F x).re) ((Φ L) x)
    simp only [← fun x => (Complex.hasSum_re (hx x)).tsum_eq, mF_re]
    --> ⊢ ContDiff ℝ ↑⊤ fun x => ∑' (b : ι → ℤ), ((c b).re * cos ((dotL (kv L b)) x) - (c b).im * sin ((dotL (kv L b)) x))
    have e (z : ℂ) t : z.re * cos t - z.im * sin t = ‖z‖ * cos (z.arg + t) := by simp [cos_add, mul_sub, ← mul_assoc]
    simp only [e]
    --> ⊢ ContDiff ℝ ↑⊤ fun x => ∑' (b : ι → ℤ), ‖c b‖ * cos ((c b).arg + (dotL (kv L b)) x)
    refine contDiff_tsum (v := fun p m => (Fintype.card ι)^p * ((1+qq L m)^p * ‖c m‖)) (fun m => by fun_prop) (fun p _ => (h2 p).mul_left _) fun p m x _ => ?_
    --> p : ℕ;  m : ι → ℤ;  x : ι → ℝ;  x✝ : ↑p ≤ ⊤
    --> ⊢ ‖iteratedFDeriv ℝ p (fun x => ‖c m‖ * cos ((c m).arg + (dotL (kv L m)) x)) x‖ ≤ ↑(Fintype.card ι) ^ p * ((1 + qq L m) ^ p * ‖c m‖)
    erw [(dotL (kv L m)).iteratedFDeriv_comp_right (f := fun t => ‖c m‖ * cos ((c m).arg + t)) (n := p) (by fun_prop) x le_rfl]
    --> ⊢ ‖(iteratedFDeriv ℝ p (fun t => ‖c m‖ * cos ((c m).arg + t)) ((dotL (kv L m)) x)).compContinuousLinearMap fun x => dotL (kv L m)‖ ≤ …
    have := q0 m
    --> this : 0 ≤ qq L m
    have b : ‖dotL (kv L m)‖ ≤ ∑ a : ι, (1+qq L m) := norm_sum_le_of_le _ fun a _ => ContinuousLinearMap.opNorm_le_bound _ (by positivity) fun x => by
      --> a : ι;  x✝ : a ∈ univ  ⊢ ‖(kv L m a • ContinuousLinearMap.proj a) x‖ ≤ (1 + qq L m) * ‖x‖
      have : _ ≤ qq L m := single_le_sum (fun a _ => mul_self_nonneg (kv L m a)) (mem_univ a)
      --> this : kv L m a * kv L m a ≤ qq L m
      refine norm_mul_le_of_le (abs_le.2 ⟨?_, ?_⟩) (norm_le_pi_norm x a) <;> nlinarith
    grw [ContinuousMultilinearMap.norm_compContinuousLinearMap_le, norm_iteratedFDeriv_eq_norm_iteratedDeriv, prod_const, b]
    --> ⊢ ‖iteratedDeriv p … ((dotL (kv L m)) x)‖ * (∑ a, (1 + qq L m)) ^ #univ ≤ …
    rw [iteratedDeriv_const_mul_field, iteratedDeriv_comp_const_add]
    --> ⊢ ‖‖c m‖ * (fun t => iteratedDeriv p cos ((c m).arg + t)) ((dotL (kv L m)) x)‖ * (∑ a, (1 + qq L m)) ^ #univ ≤ …
    simp only [norm_eq_abs, abs_mul]; grw [abs_iteratedDeriv_cos_le_one]
    --> ⊢ |‖c m‖| * 1 * (∑ a, (1 + qq L m)) ^ #univ ≤ ↑(Fintype.card ι) ^ p * ((1 + qq L m) ^ p * ‖c m‖)
    rw [sum_const, nsmul_eq_mul, mul_pow]; simp; /-> ⊢ ‖c m‖ * (↑(Fintype.card ι) ^ p * (1 + qq L m) ^ p) ≤ ↑(Fintype.card ι) ^ p * ((1 + qq L m) ^ p * ‖c m‖) -/ linarith
  --> g : C(Tor ι, ℝ)
  --> ⊢ (l { toFun := fun x => ↑(g x), continuous_toFun := ⋯ }).re = ∫ (x : Tor ι), ⟨fun x => (F x).re, ⋯⟩ x * g x
  · show _ = ∫ x, (F x).re * g x
    --> ⊢ (l { toFun := fun x => ↑(g x), continuous_toFun := ⋯ }).re = ∫ (x : UnitAddTorus ι), (F x).re * g x
    rw [h4]
    --> ⊢ ((I ∘SL (ContinuousLinearMap.mul ℂ C(Tor ι, ℂ)) F) …).re = …
    refine (integral_re (𝕜 := ℂ) (f := fun x => F x * g x) ci).symm.trans ?_
    --> ⊢ ∫ (x : UnitAddTorus ι), RCLike.re (F x * ↑(g x)) = ∫ (x : UnitAddTorus ι), (F x).re * g x
    simp

lemma eigen (Q : Sm L) (hQ : Q ∈ TP L) (f : ℕ → Sm L) (h0 : ∀ g, 0 ≤ Qf Q g g) (h1 : ∀ n x, 0 ≤ f n x) (h2 : ∀ n, In (f n * f n) = 1)
    (h3 : Tendsto (fun n => Qf Q (f n) (f n)) atTop (𝓝 0)) : ∃ g : Sm L, (∀ x, 0 < g x) ∧ Lap g = Q * g := by
  obtain ⟨u, hu⟩ := Ultrafilter.exists_le (atTop : Filter ℕ)
  --> u : Ultrafilter ℕ;  hu : ↑u ≤ atTop
  replace h3 := h3.mono_left hu
  --> h3 : Tendsto (fun n => Qf Q (f n) (f n)) (↑u) (𝓝 0)
  have b n g : ‖pr (f n) g‖ ≤ ‖g‖ := (pr_le _ (h1 n) g).trans <| mul_le_of_le_one_right (norm_nonneg _) <| by
    --> n : ℕ;  g : C(Tor ι, ℂ)  ⊢ In (f n) ≤ 1
    have := In_mono (f := f n + f n) (g := f n * f n + 1) fun x => by simp; /-> x : Tor ι  ⊢ (f n) x + (f n) x ≤ (f n) x * (f n) x + 1 -/ nlinarith [sq_nonneg (f n x - 1)]
    --> this : In (f n + f n) ≤ In (f n * f n + 1)
    simp [h2] at this; /-> this : In (f n) + In (f n) ≤ 1 + 1 -/ linarith
  choose l lb hl using fun g : C(Tor ι, ℂ) => (isCompact_closedBall (0:ℂ) ‖g‖).ultrafilter_le_nhds (u.map fun n => pr (f n) g)
    (tendsto_principal.2 (.of_forall fun n => by simpa using b n g))
  --> l : C(Tor ι, ℂ) → ℂ;  lb : ∀ (g : C(Tor ι, ℂ)), l g ∈ Metric.closedBall 0 ‖g‖
  --> hl : ∀ (g : C(Tor ι, ℂ)), ↑(Ultrafilter.map (fun n => pr (f n) g) u) ≤ 𝓝 (l g)
  replace hl g : Tendsto (fun n => pr (f n) g) u (𝓝 (l g)) := hl g
  let l' : C(Tor ι, ℂ) →L[ℂ] ℂ := LinearMap.mkContinuous ⟨⟨l, fun f g => tendsto_nhds_unique (hl _) (by simpa only [pr_add] using (hl f).add (hl g))⟩,
    fun c f => tendsto_nhds_unique (hl _) (by simpa [pr_smul] using (hl f).const_mul c)⟩ 1 fun g => by simpa using lb g
  have w g : Tendsto (fun n => Qf Q (f n) g) u (𝓝 0) := by
    refine squeeze_zero_norm (fun n => abs_le_sqrt ?_) (by simpa only [zero_mul, sqrt_zero] using (h3.mul_const (Qf Q g g)).sqrt)
    --> n : ℕ  ⊢ Qf Q (f n) g ^ 2 ≤ Qf Q (f n) (f n) * Qf Q g g
    have := discrim_le_zero (a := Qf Q g g) (b := 2 * Qf Q (f n) g) (c := Qf Q (f n) (f n)) fun t => by
      --> t : ℝ  ⊢ 0 ≤ Qf Q g g * (t * t) + 2 * Qf Q (f n) g * t + Qf Q (f n) (f n)
      have := h0 ((1:ℝ) • f n + t • g); rw [Qf_lin] at this; /-> this : 0 ≤ 1 ^ 2 * Qf Q (f n) (f n) + 2 * 1 * t * Qf Q (f n) g + t ^ 2 * Qf Q g g -/ linarith
    --> this : discrim (Qf Q g g) (2 * Qf Q (f n) g) (Qf Q (f n) (f n)) ≤ 0
    unfold discrim at this; /-> this : (2 * Qf Q (f n) g) ^ 2 - 4 * Qf Q g g * Qf Q (f n) (f n) ≤ 0 -/ linarith
  obtain ⟨g, hg⟩ := regular (L := L) l' (cx Q) (by exact hQ) fun m => by
    --> m : ι → ℤ  ⊢ l' (cx Q * mFourier m) + ↑(qq L m) * l' (mFourier m) = 0
    refine tendsto_nhds_unique ((hl _).add ((hl _).const_mul _)) ?_
    --> ⊢ Tendsto (fun x => pr (f x) (cx Q * mFourier m) + ↑(qq L m) * pr (f x) (mFourier m)) (↑u) (𝓝 0)
    convert (w (Co L m)).ofReal.add ((w (Si L m)).ofReal.const_mul Complex.I) using 2
    --> x✝ : ℕ
    --> ⊢ pr (f x✝) (cx Q * mFourier m) + ↑(qq L m) * pr (f x✝) (mFourier m) = ↑(Qf Q (f x✝) (Co L m)) + Complex.I * ↑(Qf Q (f x✝) (Si L m))
    · simp [pr_mul, pr_mF, Qf_eq, Co, Si, Lap_wave, mul_add, mul_assoc]; /-> ⊢ ↑(In (f x✝ * (Q * wave L m 1))) + Complex.I * ↑(In (f x✝ * (Q * wave L m (-Complex.I)))) + (↑(qq L m) * ↑(In (f x✝ * wave L m 1)) + ↑(qq L m) * (Complex.I * ↑(In (f x✝ * wave L m (-Complex.I))))) = ↑(In (f x✝ * (Q * wave L m 1))) + ↑(qq L m) * ↑(In (f x✝ * wave L m 1)) + (Complex.I * ↑(In (f x✝ * (Q * wave L m (-Complex.I)))) + Complex.I * (↑(qq L m) * ↑(In (f x✝ * wave L m (-Complex.I))))) -/ ring
    --> ⊢ 0 = ↑0 + Complex.I * ↑0
    · simp
  --> g : Sm L
  --> hg : ∀ (g_1 : C(Tor ι, ℝ)), (l' { toFun := fun x => ↑(g_1 x), continuous_toFun := ⋯ }).re = ∫ (x : Tor ι), g x * g_1 x
  have t (k : C(Tor ι, ℝ)) : Tendsto (fun n => ∫ x, f n x * k x) u (𝓝 (∫ x, g x * k x)) := by
    rw [← hg]
    --> ⊢ Tendsto … (↑u) (𝓝 (l' { toFun := fun x => ↑(k x), continuous_toFun := ⋯ }).re)
    refine ((Complex.continuous_re.tendsto _).comp (hl _)).congr fun n => ?_
    --> n : ℕ  ⊢ (Complex.re ∘ fun n => pr (f n) …) n = ∫ (x : Tor ι), (f n) x * k x
    simp only [Function.comp, pr, ContinuousMap.coe_mk, ← Complex.ofReal_mul, integral_complex_ofReal, Complex.ofReal_re, mul_comm]
  have t' (k : Sm L) : Tendsto (fun n => In (f n * k)) u (𝓝 (In (g * k))) := t ⟨k, k.cont⟩
  have z (k : Tor ι → ℝ) (hk : Continuous k) (h : ∫ x, k x * k x ≤ 0) x : k x = 0 := by
    by_contra hx
    --> hx : ¬k x = 0  ⊢ False
    exact h.not_gt ((hk.mul hk).integral_pos_of_hasCompactSupport_nonneg_nonzero (.of_compactSpace _) (fun x => mul_self_nonneg (k x)) (mul_ne_zero hx hx))
  have e : Lap g = Q * g := by
    ext x
    --> x : Tor ι  ⊢ (Lap g) x = (Q * g) x
    refine (sub_eq_zero.1 (z (Q*g - Lap g : Sm L) (Sm.cont _) (le_of_eq ?_) x)).symm
    --> ⊢ ∫ (x : Tor ι), (Q * g - Lap g) x * (Q * g - Lap g) x = 0
    have k k : In (k * (Q*g - Lap g)) = 0 := by
      have := w k; simp only [Qf_eq] at this
      --> this : Tendsto (fun n => In (f n * (Q * k - Lap k))) (↑u) (𝓝 0)
      rw [tendsto_nhds_unique this (t' _)]; simp only [mul_sub, map_sub, In_Lap k]; congr 2; /-> ⊢ k * (Q * g) = g * (Q * k) -/ ring
    exact k (Q*g - Lap g)
  have g0 x : 0 ≤ g x := by
    refine neg_nonpos.1 (max_eq_right_iff.1 (z (fun x => max (-g x) 0) (by fun_prop) ?_ x))
    --> ⊢ ∫ (x : Tor ι), max (-g x) 0 * max (-g x) 0 ≤ 0
    rw [← neg_nonneg, ← integral_neg]
    --> ⊢ 0 ≤ ∫ (a : Tor ι), -(max (-g a) 0 * max (-g a) 0)
    refine (ge_of_tendsto' (t ⟨fun x => max (-g x) 0, by fun_prop⟩) fun n => integral_nonneg fun x => mul_nonneg (h1 n x) (le_max_right _ _)).trans_eq ?_
    --> ⊢ ∫ (x : Tor ι), g x * { toFun := fun x => max (-g x) 0, continuous_toFun := ⋯ } x = …
    congr! 2 with x
    --> ⊢ g x * { toFun := fun x => max (-g x) 0, continuous_toFun := ⋯ } x = -(max (-g x) 0 * max (-g x) 0)
    rcases le_total (g x) 0 with h | h <;> simp [h]
  obtain ⟨C, C0, hC⟩ := Q.bd
  --> C : ℝ;  C0 : C > 0;  hC : ∀ (x : Tor ι), |Q x| ≤ C
  obtain ⟨p, hp⟩ : ∃ p, 0 < g p := by
    by_contra! h
    --> h : ∀ (p : Tor ι), g p ≤ 0  ⊢ False
    obtain rfl : g = 0 := Sm.ext fun x => (h x).antisymm (g0 x)
    obtain ⟨K, hK⟩ := nash L (C+1) (by linarith)
    --> K : ℝ
    --> hK : ∀ (f : Sm L), (∀ (x : Tor ι), 0 ≤ f x) → (C + 1) * In (f * f) ≤ K * In f ^ 2 + In (Gam f f)
    refine absurd (ge_of_tendsto' (b := 1) ((((t' 1).pow 2).const_mul K).add h3) fun n => ?_) (by simp)
    --> n : ℕ  ⊢ 1 ≤ K * In (f n * 1) ^ 2 + Qf Q (f n) (f n)
    have a := hK _ (h1 n)
    --> a : (C + 1) * In (f n * f n) ≤ K * In (f n) ^ 2 + In (Gam (f n) (f n))
    have b := In_mono (f := -C • (f n * f n)) (g := Q * f n * f n) fun x => by simp; /-> x : Tor ι  ⊢ -(C * ((f n) x * (f n) x)) ≤ Q x * (f n) x * (f n) x -/ nlinarith [(abs_le.1 (hC x)).1, mul_self_nonneg (f n x)]
    --> b : In (-C • (f n * f n)) ≤ In (Q * f n * f n)
    simp [h2, Qf] at a b ⊢; /-> a : C + 1 ≤ K * In (f n) ^ 2 + In (Gam (f n) (f n));  b : -C ≤ In (Q * f n * f n)  ⊢ 1 ≤ K * In (f n) ^ 2 + (In (Gam (f n) (f n)) + In (Q * f n * f n)) -/ linarith
  exact ⟨g, hopf g C C0 g0 (fun x => e ▸ mul_le_mul_of_nonneg_right (le_of_abs_le (hC x)) (g0 x)) p hp, e⟩

/-- `exp (-U)` is a positive eigenfunction of `-Δ/2 + V`. -/
def GS (V U : Sm L) (E : ℝ) : Prop := Gam U U - Lap U = (2:ℝ) • (V - E • 1)
theorem ground (V : Sm L) (hV : V ∈ TP L) : ∃ U E, GS V U E := by
  obtain ⟨E, f, h0, h1, h2, h3⟩ := minseq ((2:ℝ) • V)
  --> E : ℝ;  f : ℕ → Sm L;  h0 : ∀ (g : Sm L), 0 ≤ Qf (2 • V - E • 1) g g
  --> h1 : ∀ (n : ℕ) (x : Tor ι), 0 ≤ (f n) x;  h2 : ∀ (n : ℕ), In (f n * f n) = 1
  --> h3 : Tendsto (fun n => Qf (2 • V - E • 1) (f n) (f n)) atTop (𝓝 0)
  obtain ⟨g, p, e⟩ := eigen _ (sub_mem (Submodule.smul_mem _ _ hV) (Submodule.smul_mem _ _ (Co_zero (L := L) ▸ TP_Co 0))) f h0 h1 h2 h3
  --> g : Sm L;  p : ∀ (x : Tor ι), 0 < g x;  e : Lap g = (2 • V - E • 1) * g
  obtain ⟨U, -, hU⟩ := g.comp (fun x => -log x) (fun x => -x⁻¹) (fun x => (contDiffAt_log.2 (p x).ne').neg) (fun x => (hasDerivAt_log (p x).ne').neg)
  --> U : Sm L;  hU : ∀ (v : ι → ℝ) (x : Tor ι), ((D v) U) x = -(g x)⁻¹ * ((D v) g) x
  have d v : D v g = -(g * D v U) := by ext x; /-> x : Tor ι  ⊢ ((D v) g) x = (-(g * (D v) U)) x -/ simp [hU, (p x).ne']
  have : Lap g = g * (Gam U U - Lap U) := by
    simp only [Lap, Gam, ← sum_sub_distrib, mul_sum]; congr! 1; simp [d]; /-> x✝ : ι;  a✝ : x✝ ∈ univ  ⊢ -(g * (D (bv x✝)) ((D (bv x✝)) U)) + g * (D (bv x✝)) U * (D (bv x✝)) U = g * ((D (bv x✝)) U * (D (bv x✝)) U - (D (bv x✝)) ((D (bv x✝)) U)) -/ ring
  refine ⟨U, E/2, Sm.ext fun x => mul_left_cancel₀ (p x).ne' ?_⟩
  --> x : Tor ι  ⊢ g x * (Gam U U - Lap U) x = g x * (2 • (V - (E / 2) • 1)) x
  have := congr($(this.symm.trans e) x)
  --> this : (g * (Gam U U - Lap U)) x = ((2 • V - E • 1) * g) x
  simp only [ap_mul, ap_sub, ap_smul, ap_one] at this ⊢; /-> this : g x * ((Gam U U) x - (Lap U) x) = (2 * V x - E * 1) * g x  ⊢ g x * ((Gam U U) x - (Lap U) x) = g x * (2 * (V x - E / 2 * 1)) -/ linarith
end BL
end

/-! # Ground-state identities and the inequality for one Fourier mode -/
noncomputable section
namespace BL
open MeasureTheory Real Filter Topology Finset UnitAddTorus
section
variable {ι : Type} [Fintype ι] [DecidableEq ι] {L : ι → Pos} {U V : Sm L} {E : ℝ} {f g : Tor ι → ℝ}
/-- `f` has nonnegative mean in the state `exp (-U)`. -/
def Nn (U : Sm L) (f : Tor ι → ℝ) : Prop := ∃ g, Continuous g ∧ (∀ x, g x ≤ f x) ∧ 0 ≤ ∫ x, g x * exp (-2 * U x)
lemma Nn.mono (h : Nn U f) (k : ∀ x, f x ≤ g x) : Nn U g := h.imp fun _ a => ⟨a.1, fun x => (a.2.1 x).trans (k x), a.2.2⟩
lemma Nn.of (k : ∀ x, 0 ≤ g x) : Nn U g := ⟨0, continuous_const, k, by simp⟩
lemma Nn.add (h : Nn U f) (k : Nn U g) : Nn U fun x => f x + g x := by
  obtain ⟨a, a1, a2, a3⟩ := h; obtain ⟨b, b1, b2, b3⟩ := k
  --> a : Tor ι → ℝ;  a1 : Continuous a;  a2 : ∀ (x : Tor ι), a x ≤ f x
  --> a3 : 0 ≤ ∫ (x : Tor ι), a x * rexp (-2 * U x);  b : Tor ι → ℝ;  b1 : Continuous b
  --> b2 : ∀ (x : Tor ι), b x ≤ g x;  b3 : 0 ≤ ∫ (x : Tor ι), b x * rexp (-2 * U x)
  refine ⟨_, a1.fun_add b1, fun x => add_le_add (a2 x) (b2 x), ?_⟩
  --> ⊢ 0 ≤ ∫ (x : Tor ι), (a x + b x) * rexp (-2 * U x)
  simp only [add_mul]; rw [integral_add ci ci]; /-> ⊢ 0 ≤ (∫ (a_1 : Tor ι), a a_1 * rexp (-2 * U a_1)) + ∫ (a : Tor ι), b a * rexp (-2 * U a) -/ exact add_nonneg a3 b3
lemma Nn.smul (h : Nn U f) {c : ℝ} (hc : 0 ≤ c) : Nn U fun x => c * f x := by
  obtain ⟨a, a1, a2, a3⟩ := h
  --> a : Tor ι → ℝ;  a1 : Continuous a;  a2 : ∀ (x : Tor ι), a x ≤ f x
  --> a3 : 0 ≤ ∫ (x : Tor ι), a x * rexp (-2 * U x)
  refine ⟨fun x => c * a x, by fun_prop, fun x => mul_le_mul_of_nonneg_left (a2 x) hc, ?_⟩
  --> ⊢ 0 ≤ ∫ (x : Tor ι), (fun x => c * a x) x * rexp (-2 * U x)
  simp only [mul_assoc, integral_const_mul]; /-> ⊢ 0 ≤ c * ∫ (a_1 : Tor ι), a a_1 * rexp (-2 * U a_1) -/ exact mul_nonneg hc a3
lemma Nn.sum {κ} (s : Finset κ) {f : κ → Tor ι → ℝ} (h : ∀ i, Nn U (f i)) : Nn U fun x => ∑ i ∈ s, f i x := by
  induction s using Finset.cons_induction with
  --> ⊢ Nn U fun x => ∑ i ∈ ∅, f i x
  | empty => exact .of (by simp)
  --> a : κ;  h✝ : a ∉ s;  ih : Nn U fun x => ∑ i ∈ s, f i x  ⊢ Nn U fun x => ∑ i ∈ cons a s h✝, f i x
  | cons a s _ ih => simpa only [sum_cons] using (h a).add ih
lemma Nn.int (h : Nn U f) (hf : Continuous f) : 0 ≤ ∫ x, f x * exp (-2 * U x) := by
  obtain ⟨a, a1, a2, a3⟩ := h
  --> a : Tor ι → ℝ;  a1 : Continuous a;  a2 : ∀ (x : Tor ι), a x ≤ f x
  --> a3 : 0 ≤ ∫ (x : Tor ι), a x * rexp (-2 * U x)
  exact a3.trans (integral_mono ci ci fun x => mul_le_mul_of_nonneg_right (a2 x) (exp_nonneg _))
lemma Zpos (U : Sm L) : 0 < ∫ x, exp (-2 * U x) := integral_exp_pos ci
lemma Nn.const {c} (h : Nn U fun _ => c) : 0 ≤ c := by
  have := h.int continuous_const
  --> this : 0 ≤ ∫ (x : Tor ι), c * rexp (-2 * U x)
  rw [integral_const_mul] at this; /-> this : 0 ≤ c * ∫ (a : Tor ι), rexp (-2 * U a) -/ exact nonneg_of_mul_nonneg_left this (Zpos U)
lemma Nn.param {F : Tor ι → Tor (Fin 2) → ℝ} (hF : Continuous fun p : _ × _ => F p.1 p.2) (h : ∀ y, Nn U (F · y)) : Nn U fun x => ∫ y, F x y := by
  refine ⟨_, by simpa using continuous_parametric_integral_of_continuous (μ := volume) (f := F) hF isCompact_univ, fun _ => le_rfl, ?_⟩
  --> ⊢ 0 ≤ ∫ (x : Tor ι), (∫ (y : Tor (Fin 2)), F x y) * rexp (-2 * U x)
  simp only [← integral_mul_const]
  --> ⊢ 0 ≤ ∫ (x : Tor ι) (a : Tor (Fin 2)), F x a * rexp (-2 * U x)
  rw [integral_integral_swap]
  --> ⊢ 0 ≤ ∫ (y : Tor (Fin 2)) (x : Tor ι), F x y * rexp (-2 * U x)
  · exact integral_nonneg fun y => (h y).int (hF.comp (.prodMk_left y))
  --> ⊢ Integrable (Function.uncurry fun x a => F x a * rexp (-2 * U x)) (volume.prod volume)
  · exact Continuous.integrable_of_hasCompactSupport (hF.mul (by fun_prop)) (.of_compactSpace _)
lemma ibp' (U f : Sm L) (v : ι → ℝ) (hg : Continuous g) (h : ∀ x (t : ℝ), g (x + Φ L (t • v)) = g x) :
    Nn U fun x => g x * (D v f x - 2 * D v U x * f x) := by
  refine ⟨_, by fun_prop, fun _ => le_rfl, (HD.int (L := L) (v := v) (f := fun x => g x * (f x * exp (-2 * U x))) (fun x => ?_) (by fun_prop) (by fun_prop)).ge⟩
  --> x : Tor ι
  --> ⊢ HasDerivAt (fun t => (fun x => g x * (f x * rexp (-2 * U x))) (x + (Φ L) (t • v))) (… * rexp (-2 * U x)) 0
  simp only [h]
  --> ⊢ HasDerivAt (fun t => g x * (f (x + (Φ L) (t • v)) * rexp (-2 * U (x + (Φ L) (t • v))))) … 0
  exact (((hd v f x).fun_mul ((hd v U x).const_mul _).exp).const_mul _).congr_deriv (by simp; /-> ⊢ g x * (((D v) f) x * rexp (-(2 * U x)) + -(f x * (rexp (-(2 * U x)) * (2 * ((D v) U) x)))) = … * rexp (-(2 * U x)) -/ ring)
lemma ibp (U f : Sm L) (v) : Nn U fun x => D v f x - 2 * D v U x * f x := by
  simpa using ibp' (g := fun _ => 1) U f v continuous_const (by simp)
lemma Gam_comm (f g : Sm L) : Gam f g = Gam g f := by simp [Gam, mul_comm]
lemma GS.ric (h : GS V U E) (c : Sm L) (u v) : Nn U fun x => c x * (D u (D v V) x - Gam (D u U) (D v U) x) - Gam c (D u (D v U)) x / 2 := by
  refine (Nn.sum univ fun a => ibp U ((-1/2:ℝ) • (c * D (bv a) (D u (D v U)))) (bv a)).mono fun x => le_of_eq ?_
  --> x : Tor ι
  --> ⊢ ∑ i, (((D (bv i)) ((-1 / 2) • (c * (D (bv i)) ((D u) ((D v) U))))) x - 2 * ((D (bv i)) U) x * ((-1 / 2) • (c * (D (bv i)) ((D u) ((D v) U)))) x) = …
  have e : D u (D v V) x = D u (D v (Gam U U - Lap U)) x / 2 := by rw [h]; /-> ⊢ ((D u) ((D v) V)) x = ((D u) ((D v) (2 • (V - E • 1)))) x / 2 -/ simp
  simp only [e, Gam, Lap, map_sum, ap_sum, ← sum_sub_distrib, sum_div, mul_sum]
  --> ⊢ … = ∑ x_1, (c x * (((D u) ((D v) ((D (bv x_1)) U * (D (bv x_1)) U - (D (bv x_1)) ((D (bv x_1)) U)))) x / 2 - ((D (bv x_1)) ((D u) U) * (D (bv x_1)) ((D v) U)) x) - ((D (bv x_1)) c * (D (bv x_1)) ((D u) ((D v) U))) x / 2)
  congr! 1 with a
  --> a : ι;  a✝ : a ∈ univ
  --> ⊢ ((D (bv a)) ((-1 / 2) • (c * (D (bv a)) ((D u) ((D v) U))))) x - 2 * ((D (bv a)) U) x * ((-1 / 2) • (c * (D (bv a)) ((D u) ((D v) U)))) x = c x * (((D u) ((D v) ((D (bv a)) U * (D (bv a)) U - (D (bv a)) ((D (bv a)) U)))) x / 2 - ((D (bv a)) ((D u) U) * (D (bv a)) ((D v) U)) x) - ((D (bv a)) c * (D (bv a)) ((D u) ((D v) U))) x / 2
  simp [D_comm _ (bv a)]; ring
lemma GS.en (h : GS V U E) : Nn U fun x => E - V x - Lap U x / 4 := by
  refine (Nn.sum univ fun a => ibp U ((1/4:ℝ) • D (bv a) U) (bv a)).mono fun x => ?_
  --> x : Tor ι
  --> ⊢ ∑ i, (((D (bv i)) ((1 / 4) • (D (bv i)) U)) x - 2 * ((D (bv i)) U) x * ((1 / 4) • (D (bv i)) U) x) ≤ E - V x - (Lap U) x / 4
  have := congr($h x); simp at this
  --> this : (Gam U U) x - (Lap U) x = 2 * (V x - E)
  refine le_trans (b := Lap U x / 4 - Gam U U x / 2) ?_ (by linarith)
  --> ⊢ … ≤ (Lap U) x / 4 - (Gam U U) x / 2
  simp only [Gam, Lap, ap_sum, ← sum_sub_distrib, sum_div]
  --> ⊢ … ≤ ∑ x_1, (((D (bv x_1)) ((D (bv x_1)) U)) x / 4 - ((D (bv x_1)) U * (D (bv x_1)) U) x / 2)
  exact sum_le_sum fun a _ => by simp; /-> a : ι;  x✝ : a ∈ univ  ⊢ 4⁻¹ * ((D (bv a)) ((D (bv a)) U)) x ≤ ((D (bv a)) ((D (bv a)) U)) x / 4 - ((D (bv a)) U) x * ((D (bv a)) U) x / 2 + 2 * ((D (bv a)) U) x * (4⁻¹ * ((D (bv a)) U) x) -/ linarith
lemma GS.var (h : GS V U E) (W : Sm L) : Nn W fun x => V x + Lap W x / 4 - E := by
  refine (Nn.sum univ fun a => ibp W ((1/4:ℝ) • D (bv a) W - (1/2:ℝ) • D (bv a) U) (bv a)).mono fun x => ?_
  --> x : Tor ι
  --> ⊢ ∑ i, (((D (bv i)) ((1 / 4) • (D (bv i)) W - (1 / 2) • (D (bv i)) U)) x - 2 * ((D (bv i)) W) x * ((1 / 4) • (D (bv i)) W - (1 / 2) • (D (bv i)) U) x) ≤ V x + (Lap W) x / 4 - E
  have := congr($h x); simp at this
  --> this : (Gam U U) x - (Lap U) x = 2 * (V x - E)
  refine le_trans (b := Lap W x / 4 - (Lap U x - Gam U U x) / 2) ?_ (by linarith)
  --> ⊢ … ≤ (Lap W) x / 4 - ((Lap U) x - (Gam U U) x) / 2
  simp only [Gam, Lap, ap_sum, ← sum_sub_distrib, sum_div]
  --> ⊢ … ≤ ∑ x_1, (((D (bv x_1)) ((D (bv x_1)) W)) x / 4 - (((D (bv x_1)) ((D (bv x_1)) U)) x - ((D (bv x_1)) U * (D (bv x_1)) U) x) / 2)
  exact sum_le_sum fun a _ => by simp; /-> a : ι;  x✝ : a ∈ univ  ⊢ 4⁻¹ * ((D (bv a)) ((D (bv a)) W)) x ≤ ((D (bv a)) ((D (bv a)) W)) x / 4 - (((D (bv a)) ((D (bv a)) U)) x - ((D (bv a)) U) x * ((D (bv a)) U) x) / 2 + 2 * ((D (bv a)) W) x * (4⁻¹ * ((D (bv a)) W) x - 2⁻¹ * ((D (bv a)) U) x) + 2⁻¹ * ((D (bv a)) ((D (bv a)) U)) x -/ linarith [sq_nonneg (D (bv a) W x - D (bv a) U x)]
def gr (f : Sm L) (x : Tor ι) (a : ι) := D (bv a) f x
lemma dot_gr (f : Sm L) (v x) : v ⬝ᵥ gr f x = D v f x := by
  obtain ⟨x, rfl⟩ := (Φ_oq L).surjective x
  --> x : ι → ℝ  ⊢ v ⬝ᵥ gr f ((Φ L) x) = ((D v) f) ((Φ L) x)
  rw [D_eq]; conv_rhs => rw [pi_eq_sum_univ' v]
  --> ⊢ v ⬝ᵥ gr f ((Φ L) x) = (fderiv ℝ (fun x => f ((Φ L) x)) x) (∑ i, v i • Pi.single i 1)
  simp [dotProduct, gr, D_eq, bv]
lemma gr_gr (f g : Sm L) (x) : gr f x ⬝ᵥ gr g x = Gam f g x := by simp [Gam, dotProduct, gr]
def Bd (U : Sm L) (x : Tor ι) := 1 + ∑ a, (D (bv a) U x ^2 + Gam (D (bv a) U) (D (bv a) U) x)
lemma sq_le_Gam (f : Sm L) (a x) : D (bv a) f x ^2 ≤ Gam f f x := by
  simpa [Gam, sq] using single_le_sum (fun a _ => sq_nonneg (D (bv a) f x)) (mem_univ a)
lemma Bd_ge (U : Sm L) (x a b) : 1 + D (bv b) U x ^2 + D (bv a) (D (bv b) U) x ^2 ≤ Bd U x := by
  unfold Bd
  --> ⊢ … ≤ 1 + ∑ a, (((D (bv a)) U) x ^ 2 + (Gam ((D (bv a)) U) ((D (bv a)) U)) x)
  linarith [sq_le_Gam (D (bv b) U) a x, single_le_sum (fun a _ => add_nonneg (sq_nonneg (D (bv a) U x)) (Gam_nn (D (bv a) U) x)) (mem_univ b)]
lemma GS.bd (h : GS V U E) : Nn U fun x => 1 + Fintype.card ι + 2 * Lap V x - Bd U x := by
  refine (Nn.sum univ (f := fun a x => 1 + 2 * D (bv a) (D (bv a) V) x - (D (bv a) U x ^2 + Gam (D (bv a) U) (D (bv a) U) x)) fun a => ?_).mono fun x => ?_
  --> a : ι
  --> ⊢ Nn U fun x => 1 + 2 * ((D (bv a)) ((D (bv a)) V)) x - (((D (bv a)) U) x ^ 2 + (Gam ((D (bv a)) U) ((D (bv a)) U)) x)
  · refine (((h.ric 1 (bv a) (bv a)).smul zero_le_two).add (ibp U ((1/2:ℝ) • D (bv a) U) (bv a))).mono fun x => ?_
    --> x : Tor ι
    --> ⊢ 2 * (1 x * (((D (bv a)) ((D (bv a)) V)) x - …) - (Gam 1 ((D (bv a)) ((D (bv a)) U))) x / 2) + (((D (bv a)) ((1 / 2) • (D (bv a)) U)) x - 2 * ((D (bv a)) U) x * ((1 / 2) • (D (bv a)) U) x) ≤ 1 + 2 * ((D (bv a)) ((D (bv a)) V)) x - (((D (bv a)) U) x ^ 2 + (Gam ((D (bv a)) U) ((D (bv a)) U)) x)
    simp [show ∀ f : Sm L, Gam 1 f = 0 by simp [Gam]]
    --> ⊢ 2 * … + (2⁻¹ * ((D (bv a)) ((D (bv a)) U)) x - 2 * ((D (bv a)) U) x * (2⁻¹ * ((D (bv a)) U) x)) ≤ …
    nlinarith [sq_le_Gam (D (bv a) U) a x, sq_nonneg (D (bv a) (D (bv a) U) x - 1/4)]
  --> x : Tor ι
  --> ⊢ ∑ i, (1 + 2 * ((D (bv i)) ((D (bv i)) V)) x - (((D (bv i)) U) x ^ 2 + (Gam ((D (bv i)) U) ((D (bv i)) U)) x)) ≤ …
  · simp only [Bd, Lap, ap_sum, sum_sub_distrib, sum_add_distrib, ← mul_sum, sum_const, card_univ, nsmul_eq_mul]; /-> ⊢ ↑(Fintype.card ι) * 1 + 2 * ∑ i, ((D (bv i)) ((D (bv i)) V)) x - (∑ x_1, ((D (bv x_1)) U) x ^ 2 + ∑ x_1, (Gam ((D (bv x_1)) U) ((D (bv x_1)) U)) x) ≤ 1 + ↑(Fintype.card ι) + 2 * ∑ i, ((D (bv i)) ((D (bv i)) V)) x - (1 + (∑ x_1, ((D (bv x_1)) U) x ^ 2 + ∑ x_1, (Gam ((D (bv x_1)) U) ((D (bv x_1)) U)) x)) -/ linarith
end

abbrev T2 := Tor (Fin 2)
abbrev R2 := Fin 2 → ℝ
abbrev M2 := Fin 2 → Fin 2 → ℝ
abbrev Cf (N : ℕ) := Tor (Fin N × Fin 2)
def LL (l : Fin 2 → Pos) (N : ℕ) (p : Fin N × Fin 2) := l p.2
variable {l : Fin 2 → Pos} {N : ℕ} {U : Sm (LL l N)} {E : ℝ} {F G : Fin N → Fin N → Cf N → ℝ}
def pt {X} (x : Fin N × Fin 2 → X) (i : Fin N) (a : Fin 2) := x (i,a)
def pv (i : Fin N) (e : R2) (p : Fin N × Fin 2) := if p.1 = i then e p.2 else 0
@[simp] lemma pt_pv (i j : Fin N) (e) : pt (pv i e) j = if j = i then e else 0 := by ext; /-> x✝ : Fin 2  ⊢ pt (pv i e) j x✝ = (if j = i then e else 0) x✝ -/ split_ifs <;> simp [pt, pv, *]
lemma bv_pv (i : Fin N) (a : Fin 2) : bv (i,a) = pv i (bv a) := by ext ⟨j,b⟩; /-> j : Fin N;  b : Fin 2  ⊢ bv (i, a) (j, b) = pv i (bv a) (j, b) -/ simp [bv, pv, Pi.single_apply, ite_and]
lemma pv_eq (i : Fin N) (e) : pv i e = e 0 • pv i (bv 0) + e 1 • pv i (bv 1) := by
  ext ⟨j,b⟩; /-> j : Fin N;  b : Fin 2  ⊢ pv i e (j, b) = (e 0 • pv i (bv 0) + e 1 • pv i (bv 1)) (j, b) -/ fin_cases b <;> simp [pv, bv]
lemma pv_dot (i : Fin N) (e v) : pv i e ⬝ᵥ v = e ⬝ᵥ pt v i := by simp [dotProduct, Fintype.sum_prod_type, pv, pt]
lemma pt_Φ (x) (i : Fin N) : pt (Φ (LL l N) x) i = Φ l (pt x i) := rfl
lemma pt_sh (x : Cf N) (t : ℝ) (v : Fin N × Fin 2 → ℝ) (i) : pt (x + Φ (LL l N) (t • v)) i = pt x i + Φ l (t • pt v i) := rfl
def pl (i j : Fin N) (f : Sm l) : Sm (LL l N) := ⟨fun x => f (pt x i - pt x j), by
  --> ⊢ (fun x => f (pt x i - pt x j)) ∈ SA (LL l N)
  show ContDiff ℝ (⊤:ℕ∞) (_ : (Fin N × Fin 2 → ℝ) → ℝ)
  --> ⊢ ContDiff ℝ ↑⊤ fun x => (fun x => f (pt x i - pt x j)) ((Φ (LL l N)) x)
  simp only [pt_Φ, ← map_sub]; /-> ⊢ ContDiff ℝ ↑⊤ fun x => f ((Φ l) (pt x i - pt x j)) -/ exact f.sm.comp (by unfold pt; /-> ⊢ ContDiff ℝ ↑⊤ fun x => (fun a => x (i, a)) - fun a => x (j, a) -/ fun_prop)⟩
@[simp] lemma pl_ap (i j : Fin N) (f : Sm l) (x) : pl i j f x = f (pt x i - pt x j) := rfl
@[simp] lemma D_pl (i j : Fin N) (f : Sm l) (v) : D v (pl i j f) = pl i j (D (pt v i - pt v j) f) := Sm.ext <| HD.eq fun x => by
  --> ⊢ HasDerivAt (fun t => (pl i j f) (x + (Φ (LL l N)) (t • v))) ((pl i j ((D (pt v i - pt v j)) f)) x) 0
  simpa only [pl_ap, pt_sh, smul_sub, map_sub, add_sub_add_comm] using hd (pt v i - pt v j) f (pt x i - pt x j)
def ol (i : Fin N) (y : T2) (f : Sm l) : Sm (LL l N) := ⟨fun x => f (pt x i - y), by
  --> ⊢ (fun x => f (pt x i - y)) ∈ SA (LL l N)
  obtain ⟨y, rfl⟩ := (Φ_oq l).surjective y
  --> y : Fin 2 → ℝ  ⊢ (fun x => f (pt x i - (Φ l) y)) ∈ SA (LL l N)
  show ContDiff ℝ (⊤:ℕ∞) (_ : (Fin N × Fin 2 → ℝ) → ℝ)
  --> ⊢ ContDiff ℝ ↑⊤ fun x => (fun x => f (pt x i - (Φ l) y)) ((Φ (LL l N)) x)
  simp only [pt_Φ, ← map_sub]; /-> ⊢ ContDiff ℝ ↑⊤ fun x => f ((Φ l) (pt x i - y)) -/ exact f.sm.comp (by unfold pt; /-> ⊢ ContDiff ℝ ↑⊤ fun x => (fun a => x (i, a)) - y -/ fun_prop)⟩
@[simp] lemma ol_ap (i : Fin N) (y) (f : Sm l) (x) : ol i y f x = f (pt x i - y) := rfl
@[simp] lemma D_ol (i : Fin N) (y) (f : Sm l) (v) : D v (ol i y f) = ol i y (D (pt v i) f) := Sm.ext <| HD.eq fun x => by
  --> ⊢ HasDerivAt (fun t => (ol i y f) (x + (Φ (LL l N)) (t • v))) ((ol i y ((D (pt v i)) f)) x) 0
  simpa only [ol_ap, pt_sh, add_sub_right_comm] using hd (pt v i) f (pt x i - y)
def dl (i j : Fin N) : ℝ := if i = j then 1 else 0
def N2 (U : Sm (LL l N)) (F : Fin N → Fin N → Cf N → ℝ) := Nn U fun x => ∑ i, ∑ j, F i j x
lemma N2.of (h : ∀ i j, Nn U (F i j)) : N2 U F := Nn.sum _ fun i => .sum _ (h i)
lemma N2.add (h : N2 U F) (k : N2 U G) : N2 U fun i j x => F i j x + G i j x := (Nn.add h k).mono (by simp [sum_add_distrib])
lemma N2.smul (h : N2 U F) {c : ℝ} (hc : 0 ≤ c) : N2 U fun i j x => c * F i j x := (Nn.smul h hc).mono (by simp [mul_sum])
lemma N2.sum {κ} (s : Finset κ) {f : κ → _} (h : ∀ i, N2 U (f i)) : N2 U fun i j x => ∑ m ∈ s, f m i j x :=
  (Nn.sum s h).mono fun x => by simp only [sum_comm (s := s), le_refl]
lemma N2.mono (h : N2 U F) (k : ∀ i j x, F i j x ≤ G i j x) : N2 U G := Nn.mono h fun x => by gcongr; /-> i : Fin N;  a✝¹ : i ∈ univ;  j : Fin N;  a✝ : j ∈ univ  ⊢ F i j x ≤ G i j x -/ apply k
lemma N2.sym (h : N2 U F) (k0 : ∀ i x, F i i x ≤ G i i x) (k : ∀ i j x, i ≠ j → F i j x + F j i x ≤ G i j x + G j i x) : N2 U G := Nn.mono h fun x => by
  --> ⊢ ∑ i, ∑ j, F i j x ≤ ∑ i, ∑ j, G i j x
  have : ∑ i, ∑ j, (F i j x + F j i x) ≤ ∑ i, ∑ j, (G i j x + G j i x) := sum_le_sum fun i _ => sum_le_sum fun j _ => by
    --> i : Fin N;  x✝¹ : i ∈ univ;  j : Fin N;  x✝ : j ∈ univ  ⊢ F i j x + F j i x ≤ G i j x + G j i x
    rcases eq_or_ne i j with rfl | h
    --> ⊢ F i i x + F i i x ≤ G i i x + G i i x
    exacts [by linarith [k0 i x], k i j x h]
  simp only [sum_add_distrib] at this
  --> this : ∑ x_1, ∑ x_2, F x_1 x_2 x + ∑ x_1, ∑ x_2, F x_2 x_1 x ≤ ∑ x_1, ∑ x_2, G x_1 x_2 x + ∑ x_1, ∑ x_2, G x_2 x_1 x
  rw [sum_comm (f := fun i j => F j i x), sum_comm (f := fun i j => G j i x)] at this; /-> this : ∑ x_1, ∑ x_2, F x_1 x_2 x + ∑ y, ∑ x_1, F y x_1 x ≤ ∑ x_1, ∑ x_2, G x_1 x_2 x + ∑ y, ∑ x_1, G y x_1 x -/ linarith
lemma N2.sq (U : Sm (LL l N)) (a : Fin N → Cf N → ℝ) : N2 U fun i j x => a i x * a j x := Nn.of fun x => by
  --> ⊢ 0 ≤ ∑ i, ∑ j, (fun i j x => a i x * a j x) i j x
  rw [← sum_mul_sum]; /-> ⊢ 0 ≤ (∑ i, a i x) * ∑ j, a j x -/ exact mul_self_nonneg _
lemma N2.dot (U : Sm (LL l N)) (a : Fin N → Cf N → Fin N × Fin 2 → ℝ) : N2 U fun i j x => a i x ⬝ᵥ a j x :=
  .sum univ fun b => .sq U fun i x => a i x b
structure PP (w : Fin N → Fin N → Sm l) : Prop where
  z : ∀ i, w i i = 0
  s : ∀ i j, pl j i (w j i) = pl i j (w i j)
def Pot (w : Fin N → Fin N → Sm l) : Sm (LL l N) := (1/2:ℝ) • ∑ i, ∑ j, pl i j (w i j)
variable {w : Fin N → Fin N → Sm l}
lemma D_ite (p : Prop) [Decidable p] (e) (f : Sm l) (x) : D (if p then e else 0) f x = if p then D e f x else 0 := by split_ifs <;> simp
lemma PP.d1 (h : PP w) (i e) : D (pv i e) (Pot w) = ∑ j, pl i j (D e (w i j)) := by
  ext x
  --> x : Tor (Fin N × Fin 2)  ⊢ ((D (pv i e)) (Pot w)) x = (∑ j, pl i j ((D e) (w i j))) x
  have k j : D e (w j i) (pt x j - pt x i) = -D e (w i j) (pt x i - pt x j) := by
    rcases eq_or_ne j i with rfl | n
    --> ⊢ ((D e) (w j j)) (pt x j - pt x j) = -((D e) (w j j)) (pt x j - pt x j)
    · simp [h.z]
    --> n : j ≠ i
    · have := congr(D (pv j e) $(h.s i j) x); /-> this : ((D (pv j e)) (pl j i (w j i))) x = ((D (pv j e)) (pl i j (w i j))) x -/ simpa [n.symm, D_negv] using this
  simp [Pot, D_subv, D_ite, k, sum_add_distrib]; /-> ⊢ 2⁻¹ * (∑ x_1, ((D e) (w i x_1)) (pt x i - pt x x_1) + ∑ x_1, ((D e) (w i x_1)) (pt x i - pt x x_1)) = ∑ x_1, ((D e) (w i x_1)) (pt x i - pt x x_1) -/ ring
lemma PP.d2 (h : PP w) (i j e x) : D (pv i e) (D (pv j e) (Pot w)) x =
    dl i j * (∑ k, D e (D e (w i k)) (pt x i - pt x k)) - D e (D e (w i j)) (pt x i - pt x j) := by
  rw [D_comm, h.d1]; /-> ⊢ ((D (pv j e)) (∑ j, pl i j ((D e) (w i j)))) x = … -/ simp [D_subv, D_ite, dl]
def We (U : Sm (LL l N)) (e : R2) (i j : Fin N) := D (pv i e) (D (pv j e) U)
lemma ric2 (hw : PP w) (h : GS (Pot w) U E) (c : Fin N → Fin N → Sm (LL l N)) (e) : N2 U fun i j x =>
    (c i i x - c i j x) * D e (D e (w i j)) (pt x i - pt x j) - c i j x * Gam (D (pv i e) U) (D (pv j e) U) x - Gam (c i j) (We U e i j) x / 2 :=
  Nn.mono (N2.of fun i j => h.ric (c i j) (pv i e) (pv j e)) fun x => sum_le_sum fun i _ => by
    --> ⊢ ∑ j, ((c i j) x * (((D (pv i e)) ((D (pv j e)) (Pot w))) x - (Gam ((D (pv i e)) U) ((D (pv j e)) U)) x) - (Gam (c i j) ((D (pv i e)) ((D (pv j e)) U))) x / 2) ≤ ∑ j, (fun i j x => ((c i i) x - (c i j) x) * ((D e) ((D e) (w i j))) (pt x i - pt x j) - (c i j) x * (Gam ((D (pv i e)) U) ((D (pv j e)) U)) x - (Gam (c i j) (We U e i j)) x / 2) i j x
    simp [hw.d2, mul_sub, sub_mul, dl, We, ← mul_sum]
lemma Co_sub (m) (x y : T2) : Co l m (x-y) = Co l m x * Co l m y + Si l m x * Si l m y := by
  obtain ⟨x, rfl⟩ := (Φ_oq l).surjective x; obtain ⟨y, rfl⟩ := (Φ_oq l).surjective y
  --> x y : Fin 2 → ℝ
  --> ⊢ (Co l m) ((Φ l) x - (Φ l) y) = (Co l m) ((Φ l) x) * (Co l m) ((Φ l) y) + (Si l m) ((Φ l) x) * (Si l m) ((Φ l) y)
  simp only [← map_sub, Co_ap, Si_ap, mF_Φ, Complex.exp_ofReal_mul_I_re, Complex.exp_ofReal_mul_I_im, dotProduct_sub, cos_sub]
lemma Si_sub (m) (x y : T2) : Si l m (x-y) = Si l m x * Co l m y - Co l m x * Si l m y := by
  obtain ⟨x, rfl⟩ := (Φ_oq l).surjective x; obtain ⟨y, rfl⟩ := (Φ_oq l).surjective y
  --> x y : Fin 2 → ℝ
  --> ⊢ (Si l m) ((Φ l) x - (Φ l) y) = (Si l m) ((Φ l) x) * (Co l m) ((Φ l) y) - (Co l m) ((Φ l) x) * (Si l m) ((Φ l) y)
  simp only [← map_sub, Co_ap, Si_ap, mF_Φ, Complex.exp_ofReal_mul_I_re, Complex.exp_ofReal_mul_I_im, dotProduct_sub, sin_sub]
@[simp] lemma Co_0 (m) : Co l m 0 = 1 := by simp [Co_ap, mFourier]
@[simp] lemma Si_0 (m) : Si l m 0 = 0 := by simp [Si_ap, mFourier]
variable {σ : Fin N → ℝ}
lemma mode1 (U : Sm (LL l N)) (hσ : ∀ i, σ i = 1 ∨ σ i = -1) (m e) (β γ κ : ℝ) (hκ : kv l m ⬝ᵥ e = κ) : N2 U fun i j x =>
    σ i * σ j * Co l m (pt x i - pt x j) * (β^2 * We U e i j x / 2 + γ^2) + dl i j * (β^2*κ^2/4 - β*γ*κ) := by
  refine (((N2.sq U fun i x => σ i * (β * Si l m (pt x i) * D (pv i e) U x + (γ-β*κ/2) * Co l m (pt x i))).add
    (N2.sq U fun i x => σ i * (β * Co l m (pt x i) * D (pv i e) U x - (γ-β*κ/2) * Si l m (pt x i)))).add
    (N2.of fun i j => ibp U ((σ i * σ j) • ((β^2/2) • (pl i j (Co l m) * D (pv j e) U) + (β*γ-β^2*κ/4) • pl i j (Si l m))) (pv i e))).sym (fun i x => le_of_eq ?_) fun i j x n => le_of_eq ?_
  --> i : Fin N;  x : Cf N  ⊢ (long)
  · have := Co_sub (l := l) m (pt x i) (pt x i)
    --> this : (Co l m) (pt x i - pt x i) = (Co l m) (pt x i) * (Co l m) (pt x i) + (Si l m) (pt x i) * (Si l m) (pt x i)
    --> ⊢ (long)
    simp [dl, We] at this ⊢
    --> this : 1 = (Co l m) (pt x i) * (Co l m) (pt x i) + (Si l m) (pt x i) * (Si l m) (pt x i)  ⊢ (long)
    rcases hσ i with h | h <;> rw [h] <;> linear_combination -((β * D (pv i e) U x)^2 + (γ-β*κ/2)^2) * this
  --> i j : Fin N;  x : Cf N;  n : i ≠ j  ⊢ (long)
  · simp [dl, n, n.symm, hκ, We, Co_sub, Si_sub]; ring
lemma Gam_Co (i j : Fin N) (m) (s : ℝ) (f : Sm (LL l N)) (x) : Gam (s • pl i j (Co l m)) f x =
    -s * Si l m (pt x i - pt x j) * (D (pv i (kv l m)) f x - D (pv j (kv l m)) f x) := by
  rw [Gam_comm, ← gr_gr, dot_gr]; rw [← dot_gr f, ← dot_gr f, pv_dot, pv_dot]; simp; /-> ⊢ s * ((kv l m 0 * pt (gr f x) j 0 + kv l m 1 * pt (gr f x) j 1 - (kv l m 0 * pt (gr f x) i 0 + kv l m 1 * pt (gr f x) i 1)) * (Si l m) (pt x i - pt x j)) = -(s * (Si l m) (pt x i - pt x j) * (kv l m 0 * pt (gr f x) i 0 + kv l m 1 * pt (gr f x) i 1 - (kv l m 0 * pt (gr f x) j 0 + kv l m 1 * pt (gr f x) j 1))) -/ ring
lemma mode2 (hw : PP w) (h : GS (Pot w) U E) (hσ : ∀ i, σ i = 1 ∨ σ i = -1) (m) (e : R2) (he : e ⬝ᵥ e = 1) (Ω : ℝ) : N2 U fun i j x =>
    (1 - σ i * σ j * Co l m (pt x i - pt x j)) * D e (D e (w i j)) (pt x i - pt x j)
    - σ i * σ j * Co l m (pt x i - pt x j) * (2*Ω + qq l m) * We U e i j x + dl i j * (Ω^2 + qq l m * We U e i j x + We U (kv l m) i j x / 2) := by
  have gd (f : Sm (LL l N)) x i : gr f x ⬝ᵥ pv i e = D (pv i e) f x := by rw [dotProduct_comm, dot_gr]
  refine (((((N2.dot U fun i x => σ i • (Co l m (pt x i) • gr (D (pv i e) U) x - (Ω * Co l m (pt x i) + D (pv i (kv l m)) U x * Si l m (pt x i)) • pv i e)).add
    (N2.dot U fun i x => σ i • (Si l m (pt x i) • gr (D (pv i e) U) x - (Ω * Si l m (pt x i) - D (pv i (kv l m)) U x * Co l m (pt x i)) • pv i e))).add
    (ric2 hw h (fun i j => (σ i * σ j) • pl i j (Co l m)) e)).add
    (N2.of fun i j => ibp U ((dl i j / 2) • D (pv i (kv l m)) U - (σ i * σ j) • (pl i j (Si l m) * We U e i j)) (pv i (kv l m))))).sym (fun i x => le_of_eq ?_) fun i j x n => le_of_eq ?_
  --> i : Fin N;  x : Cf N  ⊢ (long)
  all_goals simp only [Gam_Co, smul_dotProduct, dotProduct_smul, sub_dotProduct, dotProduct_sub, gr_gr, gd, dot_gr _ (pv _ _), pv_dot _ _ (pv _ _)]
  · have := Co_sub (l := l) m (pt x i) (pt x i)
    --> this : (Co l m) (pt x i - pt x i) = (Co l m) (pt x i) * (Co l m) (pt x i) + (Si l m) (pt x i) * (Si l m) (pt x i)
    --> ⊢ (long)
    simp [dl, he, hw.z, We] at this ⊢
    --> this : 1 = (Co l m) (pt x i) * (Co l m) (pt x i) + (Si l m) (pt x i) * (Si l m) (pt x i)  ⊢ (long)
    rcases hσ i with h | h <;> rw [h] <;> linear_combination -(Gam (D (pv i e) U) (D (pv i e) U) x - 2*Ω*D (pv i e) (D (pv i e) U) x + Ω^2 + D (pv i (kv l m)) U x^2) * this
  --> j : Fin N;  n : i ≠ j  ⊢ (long)
  · simp [dl, n, n.symm, Co_sub _ (pt x i) (pt x j), Co_sub _ (pt x j) (pt x i), Si_sub, We, D_comm (pv j e) (pv i e), qq, fun i => mul_self_eq_one_iff.2 (hσ i)]; ring

def KC (F cL cT mL mT e : ℝ) : Prop := ∀ Ω > 0, ∀ X ≥ Ω^2, ∀ d ≥ 0, ∀ Y ≥ d^2, 0 ≤ F * Ω⁻¹ + mL*Ω + cL*X + mT*d + cT*Y + e
def KOK (q f A B a b e : ℝ) : Prop := 0 ≤ f ∧ KC (q*f/2) (A+q*B) A (a+q*b) (a+q*A) (e - (a+q*b)*q/2 - (A+q*B)*q^2/4)
lemma KOK.use {κ f A B a b e S d d' X Y : ℝ} (h : KOK (κ^2) f A B a b e) (h1 : ∀ γ, 0 ≤ d/2 + (γ*κ)^2*S + κ^2/4 - γ*κ^2) (hS : 0 ≤ S) (h2 : 0 ≤ d')
    (h3 : d^2+κ^2*d ≤ X) (h4 : d'^2+κ^2*d' ≤ Y) : 0 ≤ f*S + (a+κ^2*b)*d + a*d' + (A+κ^2*B)*X + A*Y + e := by
  suffices ∀ t > (0:ℝ), 0 ≤ f*S + (a+κ^2*b)*(d+t) + a*d' + (A+κ^2*B)*(X+t*(2*d+κ^2+t)) + A*Y + e from
    ge_of_tendsto (x := 𝓝[>] (0:ℝ)) (tendsto_nhdsWithin_of_tendsto_nhds (Continuous.tendsto' (by fun_prop) _ _ (by simp))) (eventually_nhdsWithin_of_forall this)
  --> ⊢ ∀ t > 0, 0 ≤ f * S + (a + κ ^ 2 * b) * (d + t) + a * d' + (A + κ ^ 2 * B) * (X + t * (2 * d + κ ^ 2 + t)) + A * Y + e
  intro t ht
  --> t : ℝ;  ht : t > 0
  have p : 0 < d+κ^2/2+t := by linarith [h1 0]
  have k := h.2 _ p (X+t*(2*d+κ^2+t)+κ^4/4) (by linarith) d' h2 (Y-κ^2*d') (by linarith)
  --> k : 0 ≤ κ ^ 2 * f / 2 * (d + κ ^ 2 / 2 + t)⁻¹ + (a + κ ^ 2 * b) * (d + κ ^ 2 / 2 + t) + (A + κ ^ 2 * B) * (X + t * (2 * d + κ ^ 2 + t) + κ ^ 4 / 4) + (a + κ ^ 2 * A) * d' + A * (Y - κ ^ 2 * d') + (e - (a + κ ^ 2 * b) * κ ^ 2 / 2 - (A + κ ^ 2 * B) * (κ ^ 2) ^ 2 / 4)
  have : κ^2/2 * (d+κ^2/2+t)⁻¹ ≤ S := by
    rcases eq_or_ne κ 0 with rfl | n
    --> h : KOK (0 ^ 2) f A B a b e;  h1 : ∀ (γ : ℝ), 0 ≤ d / 2 + (γ * 0) ^ 2 * S + 0 ^ 2 / 4 - γ * 0 ^ 2
    --> h3 : d ^ 2 + 0 ^ 2 * d ≤ X;  h4 : d' ^ 2 + 0 ^ 2 * d' ≤ Y;  p : 0 < d + 0 ^ 2 / 2 + t
    --> k : 0 ≤ 0 ^ 2 * f / 2 * (d + 0 ^ 2 / 2 + t)⁻¹ + (a + 0 ^ 2 * b) * (d + 0 ^ 2 / 2 + t) + (A + 0 ^ 2 * B) * (X + t * (2 * d + 0 ^ 2 + t) + 0 ^ 4 / 4) + (a + 0 ^ 2 * A) * d' + A * (Y - 0 ^ 2 * d') + (e - (a + 0 ^ 2 * b) * 0 ^ 2 / 2 - (A + 0 ^ 2 * B) * (0 ^ 2) ^ 2 / 4)
    --> ⊢ 0 ^ 2 / 2 * (d + 0 ^ 2 / 2 + t)⁻¹ ≤ S
    · simpa
    --> n : κ ≠ 0
    have := discrim_le_zero (a := κ^2*S) (b := -κ^2) (c := d/2+κ^2/4+t/2) fun γ => by linarith [h1 γ]
    --> this : discrim (κ ^ 2 * S) (-κ ^ 2) (d / 2 + κ ^ 2 / 4 + t / 2) ≤ 0
    rw [mul_inv_le_iff₀ p]; unfold discrim at this
    --> this : (-κ ^ 2) ^ 2 - 4 * (κ ^ 2 * S) * (d / 2 + κ ^ 2 / 4 + t / 2) ≤ 0
    --> ⊢ κ ^ 2 / 2 ≤ S * (d + κ ^ 2 / 2 + t)
    exact le_of_mul_le_mul_left (a := κ^2) (by linarith) (by positivity)
  linarith [mul_le_mul_of_nonneg_left this h.1]
def qf (e : R2) (M : M2) := e 0^2 * M 0 0 + e 0 * e 1 * (M 0 1 + M 1 0) + e 1^2 * M 1 1
def tr (M : M2) := M 0 0 + M 1 1
def fr (M : M2) := M 0 0^2 + M 0 1^2 + M 1 0^2 + M 1 1^2
def WW (U : Sm (LL l N)) (i j : Fin N) (x : Cf N) : M2 := fun a b => D (pv i (bv a)) (D (pv j (bv b)) U) x
def HH (f : Sm l) (z : T2) : M2 := fun a b => D (bv a) (D (bv b) f) z
lemma We_eq (e i j x) : We U e i j x = qf e (WW U i j x) := by
  simp [We, pv_eq _ e, D_addv, D_smulv, qf, WW]; ring
lemma HH_eq (e) (f : Sm l) (z) : D e (D e f) z = qf e (HH f z) := by
  conv_lhs => rw [pi_eq_sum_univ' e]
  --> ⊢ ((D (∑ i, e i • Pi.single i 1)) ((D (∑ i, e i • Pi.single i 1)) f)) z = qf e (HH f z)
  simp [D_addv, D_smulv, qf, HH, bv]; ring
lemma exEx (U : Sm (LL l N)) (hN : 0 < N) : ∃ X : (Fin N → Fin N → Sm (LL l N)) →ₗ[ℝ] ℝ, X (fun i j => dl i j • 1) = 1 ∧
    ∀ F, 0 ≤ X F ↔ N2 U fun i j x => F i j x := by
  have := Zpos U
  --> this : 0 < ∫ (x : Tor (Fin N × Fin 2)), rexp (-2 * U x)
  have p : 0 < N * ∫ x, exp (-2 * U x) := by positivity
  refine ⟨⟨⟨fun F => (∫ x, (∑ i, ∑ j, F i j x) * exp (-2 * U x)) / (N * ∫ x, exp (-2 * U x)), fun F G => ?_⟩, fun c F => ?_⟩, ?_, fun F => ?_⟩
  --> F G : Fin N → Fin N → Sm (LL l N)
  --> ⊢ (∫ (x : Tor (Fin N × Fin 2)), (∑ i, ∑ j, ((F + G) i j) x) * rexp (-2 * U x)) / (↑N * ∫ (x : Tor (Fin N × Fin 2)), rexp (-2 * U x)) = (∫ (x : Tor (Fin N × Fin 2)), (∑ i, ∑ j, (F i j) x) * rexp (-2 * U x)) / (↑N * ∫ (x : Tor (Fin N × Fin 2)), rexp (-2 * U x)) + (∫ (x : Tor (Fin N × Fin 2)), (∑ i, ∑ j, (G i j) x) * rexp (-2 * U x)) / (↑N * ∫ (x : Tor (Fin N × Fin 2)), rexp (-2 * U x))
  · rw [← add_div, ← integral_add ci ci]; /-> ⊢ … = (∫ (a : Tor (Fin N × Fin 2)), (∑ i, ∑ j, (F i j) a) * rexp (-2 * U a) + (∑ i, ∑ j, (G i j) a) * rexp (-2 * U a)) / … -/ simp [sum_add_distrib, add_mul]
  --> c : ℝ;  F : Fin N → Fin N → Sm (LL l N)
  --> ⊢ { toFun := fun F => (∫ (x : Tor (Fin N × Fin 2)), (∑ i, ∑ j, (F i j) x) * rexp (-2 * U x)) / (↑N * ∫ (x : Tor (Fin N × Fin 2)), rexp (-2 * U x)), map_add' := ⋯ }.toFun (c • F) = (RingHom.id ℝ) c • { toFun := fun F => (∫ (x : Tor (Fin N × Fin 2)), (∑ i, ∑ j, (F i j) x) * rexp (-2 * U x)) / (↑N * ∫ (x : Tor (Fin N × Fin 2)), rexp (-2 * U x)), map_add' := ⋯ }.toFun F
  · simp [← mul_sum, mul_assoc, integral_const_mul, mul_div_assoc]
  --> ⊢ ({ toFun := fun F => (∫ (x : Tor (Fin N × Fin 2)), (∑ i, ∑ j, (F i j) x) * rexp (-2 * U x)) / (↑N * ∫ (x : Tor (Fin N × Fin 2)), rexp (-2 * U x)), map_add' := ⋯, map_smul' := ⋯ } fun i j => dl i j • 1) = 1
  · refine (div_eq_one_iff_eq p.ne').2 ?_
    --> ⊢ ∫ (x : Tor (Fin N × Fin 2)), (∑ i, ∑ j, ((fun i j => dl i j • 1) i j) x) * rexp (-2 * U x) = ↑N * …
    simp only [ap_smul]; /-> ⊢ ∫ (x : Tor (Fin N × Fin 2)), (∑ i, ∑ j, dl i j * 1 x) * rexp (-2 * U x) = … -/ simp [dl, integral_const_mul]
  --> F : Fin N → Fin N → Sm (LL l N)
  --> ⊢ 0 ≤ { toFun := fun F => (∫ (x : Tor (Fin N × Fin 2)), (∑ i, ∑ j, (F i j) x) * rexp (-2 * U x)) / (↑N * ∫ (x : Tor (Fin N × Fin 2)), rexp (-2 * U x)), map_add' := ⋯, map_smul' := ⋯ } F ↔ N2 U fun i j x => (F i j) x
  · refine (le_div_iff₀ p).trans ?_
    --> ⊢ 0 * … ≤ ∫ (x : Tor (Fin N × Fin 2)), (∑ i, ∑ j, (F i j) x) * rexp (-2 * U x) ↔ N2 U fun i j x => (F i j) x
    rw [zero_mul]; /-> ⊢ 0 ≤ ∫ (x : Tor (Fin N × Fin 2)), (∑ i, ∑ j, (F i j) x) * rexp (-2 * U x) ↔ N2 U fun i j x => (F i j) x -/ exact ⟨fun h => ⟨_, by fun_prop, fun _ => le_rfl, h⟩, fun h => Nn.int h (by fun_prop)⟩
theorem mode (hN : 0 < N) (hw : PP w) (h : GS (Pot w) U E) (hσ : ∀ i, σ i = 1 ∨ σ i = -1) (m) {f A B a b e : ℝ} (hk : KOK (qq l m) f A B a b e) : N2 U fun i j x =>
    σ i * σ j * Co l m (pt x i - pt x j) * (f + a * tr (WW U i j x) + b * qf (kv l m) (WW U i j x))
    + (1 - σ i * σ j * Co l m (pt x i - pt x j)) * (A * tr (HH (w i j) (pt x i - pt x j)) + B * qf (kv l m) (HH (w i j) (pt x i - pt x j)))
    + dl i j * (e + qq l m * A * tr (WW U i j x) + (A + 3/2 * qq l m * B) * qf (kv l m) (WW U i j x)) - (if m = 0 then 1 else 0) * (σ i * σ j * f) := by
  obtain ⟨κ, c, s, cs, k⟩ : ∃ κ c s : ℝ, s^2 = 1-c^2 ∧ kv l m = ![κ*c, κ*s] := by
    let z : ℂ := ⟨kv l m 0, kv l m 1⟩
    exact ⟨‖z‖, _, _, sin_sq z.arg, by ext a; /-> hk : KOK (qq l m) f A B a✝ b e;  a : Fin 2  ⊢ kv l m a = ![‖z‖ * cos z.arg, ‖z‖ * sin z.arg] a -/ fin_cases a <;> simp [z]⟩
  have hq : qq l m = κ^2 := by simp [qq, k]; /-> ⊢ κ * c * (κ * c) + κ * s * (κ * s) = κ ^ 2 -/ grind
  obtain ⟨X, X1, hX⟩ := exEx U hN
  --> X : (Fin N → Fin N → Sm (LL l N)) →ₗ[ℝ] ℝ;  X1 : (X fun i j => dl i j • 1) = 1
  --> hX : ∀ (F : Fin N → Fin N → Sm (LL l N)), 0 ≤ X F ↔ N2 U fun i j x => (F i j) x
  set I : Fin N → Fin N → Sm (LL l N) := fun i j => dl i j • 1
  let C (i j : Fin N) := (σ i * σ j) • pl i j (Co l m)
  generalize hz : (if m = 0 then 1 else 0 : ℝ) = z
  --> z : ℝ;  hz : (if m = 0 then 1 else 0) = z  ⊢ N2 U fun i j x => … - z * (σ i * σ j * f)
  let S i j := C i j - (z * (σ i * σ j)) • 1
  let d e i j := C i j * We U e i j
  let Y e i j := (1 - C i j) * pl i j (D e (D e (w i j))) + dl i j • (κ^2 • We U e i j + (1/2:ℝ) • We U (kv l m) i j)
  have h0 : m = 0 → κ = 0 ∧ S = 0 := by
    rintro rfl
    --> hk : KOK (qq l 0) f A B a b e;  k : kv l 0 = ![κ * c, κ * s];  hq : qq l 0 = κ ^ 2
    --> hz : (if 0 = 0 then 1 else 0) = z
    exact ⟨by simpa [qq, kv, dotProduct] using hq.symm, by ext; /-> x✝² x✝¹ : Fin N;  x✝ : Tor (Fin N × Fin 2)  ⊢ (S x✝² x✝¹) x✝ = (0 x✝² x✝¹) x✝ -/ simp [S, C, ← hz]⟩
  have m1 e (β γ t : ℝ) (ht : kv l m ⬝ᵥ e = t) (hγ : m = 0 → γ = 0) : 0 ≤ X ((β^2/2) • d e + γ^2 • S + (β^2*t^2/4-β*γ*t) • I) :=
    (hX _).2 <| (mode1 U hσ m e β γ t ht).mono fun i j x => le_of_eq <| by
      --> hk : KOK (qq l m) f A B a b e✝;  e : Fin 2 → ℝ;  β γ t : ℝ;  ht : kv l m ⬝ᵥ e = t;  hγ : m = 0 → γ = 0
      --> i j : Fin N;  x : Cf N
      --> ⊢ … * (β ^ 2 * (We U e i j) x / 2 + γ ^ 2) + dl i j * (β ^ 2 * t ^ 2 / 4 - β * γ * t) = (((β ^ 2 / 2) • d e + γ ^ 2 • S + (β ^ 2 * t ^ 2 / 4 - β * γ * t) • I) i j) x
      have : z*γ = 0 := by grind
      simp [d, S, C, I]; /-> ⊢ … = β ^ 2 / 2 * (σ i * σ j * ((Co l m) (pt x i - pt x j) * (We U e i j) x)) + γ ^ 2 * (σ i * σ j * (Co l m) (pt x i - pt x j) - z * (σ i * σ j)) + (β ^ 2 * t ^ 2 / 4 - β * γ * t) * dl i j -/ linear_combination γ * σ i * σ j * this
  have m2 (e : R2) (he : e ⬝ᵥ e = 1) : X (d e)^2 + κ^2 * X (d e) ≤ X (Y e) := by
    have k (Ω : ℝ) : 0 ≤ X (Y e - (2*Ω+κ^2) • d e + Ω^2 • I) :=
      (hX _).2 <| (mode2 hw h hσ m e he Ω).mono fun i j x => le_of_eq <| by simp [Y, d, I, C, hq]; /-> Ω : ℝ;  i j : Fin N;  x : Cf N  ⊢ (long) -/ ring
    have := k (X (d e)); simp [X1] at this; /-> this : 0 ≤ X (Y e) - (2 * X (d e) + κ ^ 2) * X (d e) + X (d e) ^ 2 -/ linarith
  rw [hq] at hk
  --> hk : KOK (κ ^ 2) f A B a b e
  refine Or.elim (em (True)) (fun _ => ?_) (absurd trivial)
  --> x✝ : True
  have this := fun h1 h2 h3 => hk.use (S := X S) h1 h2 h3 (m2 ![c,s] (by simp; linarith)) (m2 ![-s,c] (by simp; /-> h1 : ∀ (γ : ℝ), 0 ≤ X (d ![c, s]) / 2 + (γ * κ) ^ 2 * X S + κ ^ 2 / 4 - γ * κ ^ 2;  h2 : 0 ≤ X S;  h3 : 0 ≤ X (d ![-s, c])  ⊢ s * s + c * c = 1 -/ linarith))
  --> this : (∀ (γ : ℝ), 0 ≤ X (d ![c, s]) / 2 + (γ * κ) ^ 2 * X S + κ ^ 2 / 4 - γ * κ ^ 2) → 0 ≤ X S → 0 ≤ X (d ![-s, c]) → 0 ≤ f * X S + (a + κ ^ 2 * b) * X (d ![c, s]) + a * X (d ![-s, c]) + (A + κ ^ 2 * B) * X (Y ![c, s]) + A * X (Y ![-s, c]) + e
  specialize this (fun γ => ?g1) ?g2 ?g3
  rotate_right
  --> this : 0 ≤ f * X S + (a + κ ^ 2 * b) * X (d ![c, s]) + a * X (d ![-s, c]) + (A + κ ^ 2 * B) * X (Y ![c, s]) + A * X (Y ![-s, c]) + e
  · refine ((hX (f • S + (a+κ^2*b) • d ![c,s] + a • d ![-s,c] + (A+κ^2*B) • Y ![c,s] + A • Y ![-s,c] + e • I)).1 (by simpa [X1] using this)).mono fun i j x => le_of_eq ?_
    --> i j : Fin N;  x : Cf N
    --> ⊢ ((f • S + (a + κ ^ 2 * b) • d ![c, s] + a • d ![-s, c] + (A + κ ^ 2 * B) • Y ![c, s] + A • Y ![-s, c] + e • I) i j) x = …
    have e1 M : tr M = qf ![c,s] M + qf ![-s,c] M := by simp [tr, qf, cs]; /-> ⊢ M 0 0 + M 1 1 = c ^ 2 * M 0 0 + c * s * (M 0 1 + M 1 0) + (1 - c ^ 2) * M 1 1 + ((1 - c ^ 2) * M 0 0 + -(s * c * (M 0 1 + M 1 0)) + c ^ 2 * M 1 1) -/ ring
    have e2 M : qf (kv l m) M = κ^2 * qf ![c,s] M := by simp [k, qf]; /-> ⊢ (κ * c) ^ 2 * M 0 0 + κ * c * (κ * s) * (M 0 1 + M 1 0) + (κ * s) ^ 2 * M 1 1 = κ ^ 2 * (c ^ 2 * M 0 0 + c * s * (M 0 1 + M 1 0) + s ^ 2 * M 1 1) -/ ring
    simp [S, d, Y, I, C, We_eq, HH_eq, e1, e2, hq]; ring
  --> γ : ℝ  ⊢ 0 ≤ X (d ![c, s]) / 2 + (γ * κ) ^ 2 * X S + κ ^ 2 / 4 - γ * κ ^ 2
  · have := m1 ![c,s] 1 (γ*κ) κ (by simp [k]; linear_combination κ*cs) fun h => by simp [(h0 h).1]
    --> this : 0 ≤ X ((1 ^ 2 / 2) • d ![c, s] + (γ * κ) ^ 2 • S + (1 ^ 2 * κ ^ 2 / 4 - 1 * (γ * κ) * κ) • I)
    simp [X1] at this; /-> this : 0 ≤ 2⁻¹ * X (d ![c, s]) + (γ * κ) ^ 2 * X S + (κ ^ 2 / 4 - γ * κ * κ) -/ linarith
  --> ⊢ 0 ≤ X S
  · by_cases n : m = 0
    --> n : m = 0
    · simp [(h0 n).2]
    --> n : ¬m = 0
    · simpa using m1 0 0 1 _ rfl (absurd · n)
  --> ⊢ 0 ≤ X (d ![-s, c])
  · simpa using m1 ![-s,c] 1 0 0 (by simp [k]; ring) fun _ => rfl

lemma Lap_eq (U : Sm (LL l N)) (x) : Lap U x = ∑ i, tr (WW U i i x) := by simp [Lap, Fintype.sum_prod_type, bv_pv, tr, WW]
lemma PP.lap (hw : PP w) (x) : Lap (Pot w) x = ∑ i, ∑ j, tr (HH (w i j) (pt x i - pt x j)) := by
  simp [Lap_eq, tr, WW, hw.d2, hw.z, dl, HH, sum_add_distrib]
lemma bochner (hw : PP w) (h : GS (Pot w) U E) : N2 U fun i j x => tr (HH (w i j) (pt x i - pt x j)) - fr (WW U i j x) := by
  refine (Nn.sum univ fun a => h.ric 1 (bv a) (bv a)).mono fun x => le_of_eq ?_
  --> x : Tor (Fin N × Fin 2)
  --> ⊢ ∑ i, (1 x * (((D (bv i)) ((D (bv i)) (Pot w))) x - (Gam ((D (bv i)) U) ((D (bv i)) U)) x) - (Gam 1 ((D (bv i)) ((D (bv i)) U))) x / 2) = ∑ i, ∑ j, (fun i j x => …) i j x
  simp only [sum_sub_distrib, ← hw.lap]
  --> ⊢ ∑ x_1, 1 x * (((D (bv x_1)) ((D (bv x_1)) (Pot w))) x - (Gam ((D (bv x_1)) U) ((D (bv x_1)) U)) x) - ∑ x_1, (Gam 1 ((D (bv x_1)) ((D (bv x_1)) U))) x / 2 = (Lap (Pot w)) x - ∑ x_1, ∑ x_2, fr (WW U x_1 x_2 x)
  simp [Gam, Lap]
  --> ⊢ ∑ x_1, ∑ i, ((D (bv i)) ((D (bv x_1)) U)) x * ((D (bv i)) ((D (bv x_1)) U)) x = ∑ x_1, ∑ x_2, fr (WW U x_1 x_2 x)
  rw [sum_comm]; simp [Fintype.sum_prod_type, fr, WW, bv_pv, sum_add_distrib, sq]; ring
lemma ener {w' U' E'} (h : GS (Pot w) U E) (h' : GS (Pot (l := l) (N := N) w') U' E') {τ e : ℝ} (hτ : 0 ≤ τ) (he : E - τ*E' ≤ N*e) : N2 U fun i j x =>
    dl i j * (e - (1-τ)/4 * tr (WW U i j x)) - 1/2 * (w i j (pt x i - pt x j) - τ * w' i j (pt x i - pt x j)) := by
  refine (h.en.add ((h'.var U).smul hτ)).mono fun x => ?_
  --> x : Tor (Fin N × Fin 2)
  --> ⊢ E - (Pot w) x - (Lap U) x / 4 + τ * ((Pot w') x + (Lap U) x / 4 - E') ≤ ∑ i, ∑ j, (fun i j x => …) i j x
  simp [Lap_eq, Pot, dl, ← mul_sum]; /-> ⊢ E - 2⁻¹ * ∑ i, ∑ i_1, (w i i_1) (pt x i - pt x i_1) - (∑ i, tr (WW U i i x)) / 4 + τ * (2⁻¹ * ∑ i, ∑ i_1, (w' i i_1) (pt x i - pt x i_1) + (∑ i, tr (WW U i i x)) / 4 - E') ≤ ↑N * e - (1 - τ) / 4 * ∑ i, tr (WW U i i x) - 2⁻¹ * (∑ x_1, ∑ x_2, (w x_1 x_2) (pt x x_1 - pt x x_2) - τ * ∑ i, ∑ i_1, (w' i i_1) (pt x i - pt x i_1)) -/ linarith
end BL
end

/-! # Poisson summation: trigonometric polynomials that approximate Gaussians -/
noncomputable section
namespace BL
open MeasureTheory Real Filter Topology Finset UnitAddTorus
section
variable {Ω : ℕ → Type} {f g f' g' h B : ∀ n, Ω n → ℝ}
/-- Negligible, moderate, and equal up to negligible terms. -/
def Ng (f : ∀ n, Ω n → ℝ) := ∀ p : ℕ, ∀ᶠ n : ℕ in atTop, ∀ o, |f n o| * n^p ≤ 1
def Md (f : ∀ n, Ω n → ℝ) := ∃ p : ℕ, ∀ᶠ n : ℕ in atTop, ∀ o, |f n o| ≤ n^p
structure Ap (f g : ∀ n, Ω n → ℝ) : Prop where
  ng : Ng fun n o => f n o - g n o
  md : Md g
lemma evn (c : ℝ) : ∀ᶠ n : ℕ in atTop, c ≤ n := tendsto_natCast_atTop_atTop.eventually_ge_atTop c
lemma Ng.le (a : Ng f) (h : ∀ n o, |g n o| ≤ |f n o|) : Ng g := fun p => (a p).mono fun n k o => by grw [h, k]
lemma Md.le (a : Md f) (h : ∀ n o, |g n o| ≤ f n o) : Md g := a.imp fun p a => a.mono fun n k o => (h n o).trans (le_of_abs_le (k o))
lemma Ng.eq (a : Ng f) (h : ∀ n o, g n o = f n o) : Ng g := a.le (by simp [h])
lemma Md.eq (a : Md f) (h : ∀ n o, g n o = f n o) : Md g := by simpa only [Md, h] using a
lemma Ng.add (a : Ng f) (b : Ng g) : Ng fun n o => f n o + g n o := fun p => by
  --> ⊢ ∀ᶠ (n : ℕ) in atTop, ∀ (o : Ω n), |(fun n o => f n o + g n o) n o| * ↑n ^ p ≤ 1
  filter_upwards [a (p+1), b (p+1), evn 2] with n a b c o
  --> n : ℕ;  a : ∀ (o : Ω n), |f n o| * ↑n ^ (p + 1) ≤ 1;  b : ∀ (o : Ω n), |g n o| * ↑n ^ (p + 1) ≤ 1
  --> c : 2 ≤ ↑n;  o : Ω n  ⊢ |f n o + g n o| * ↑n ^ p ≤ 1
  have a := a o; have b := b o
  --> a : |f n o| * ↑n ^ (p + 1) ≤ 1;  b : |g n o| * ↑n ^ (p + 1) ≤ 1
  have : (n:ℝ)^p * 2 ≤ n^(p+1) := by rw [pow_succ]; /-> ⊢ ↑n ^ p * 2 ≤ ↑n ^ p * ↑n -/ gcongr
  grw [← this] at a b; grw [abs_add_le]; /-> a : |f n o| * (↑n ^ p * 2) ≤ 1;  b : |g n o| * (↑n ^ p * 2) ≤ 1  ⊢ (|f n o| + |g n o|) * ↑n ^ p ≤ 1 -/ linarith
lemma Ng.mul (a : Ng f) (b : Md g) : Ng fun n o => f n o * g n o := fun p => by
  --> ⊢ ∀ᶠ (n : ℕ) in atTop, ∀ (o : Ω n), |(fun n o => f n o * g n o) n o| * ↑n ^ p ≤ 1
  obtain ⟨q, b⟩ := b
  --> q : ℕ;  b : ∀ᶠ (n : ℕ) in atTop, ∀ (o : Ω n), |g n o| ≤ ↑n ^ q
  filter_upwards [a (q+p), b] with n a b o
  --> n : ℕ;  a : ∀ (o : Ω n), |f n o| * ↑n ^ (q + p) ≤ 1;  b : ∀ (o : Ω n), |g n o| ≤ ↑n ^ q;  o : Ω n
  --> ⊢ |f n o * g n o| * ↑n ^ p ≤ 1
  grw [abs_mul, b, mul_assoc, ← pow_add, a]
lemma Md.const (c : ℝ) : Md fun n (_ : Ω n) => c := ⟨1, (evn |c|).mono fun _ h _ => by simpa⟩
lemma Md.mul (a : Md f) (b : Md g) : Md fun n o => f n o * g n o := by
  obtain ⟨p, a⟩ := a; obtain ⟨q, b⟩ := b
  --> p : ℕ;  a : ∀ᶠ (n : ℕ) in atTop, ∀ (o : Ω n), |f n o| ≤ ↑n ^ p;  q : ℕ
  --> b : ∀ᶠ (n : ℕ) in atTop, ∀ (o : Ω n), |g n o| ≤ ↑n ^ q
  use p+q; filter_upwards [a, b] with n a b o
  --> n : ℕ;  a : ∀ (o : Ω n), |f n o| ≤ ↑n ^ p;  b : ∀ (o : Ω n), |g n o| ≤ ↑n ^ q;  o : Ω n
  --> ⊢ |f n o * g n o| ≤ ↑n ^ (p + q)
  grw [abs_mul, a, b, pow_add]
lemma Md.add (a : Md f) (b : Md g) : Md fun n o => f n o + g n o := by
  obtain ⟨p, a⟩ := a; obtain ⟨q, b⟩ := b
  --> p : ℕ;  a : ∀ᶠ (n : ℕ) in atTop, ∀ (o : Ω n), |f n o| ≤ ↑n ^ p;  q : ℕ
  --> b : ∀ᶠ (n : ℕ) in atTop, ∀ (o : Ω n), |g n o| ≤ ↑n ^ q
  use p+q+1; filter_upwards [a, b, evn 2] with n a b c o
  --> n : ℕ;  a : ∀ (o : Ω n), |f n o| ≤ ↑n ^ p;  b : ∀ (o : Ω n), |g n o| ≤ ↑n ^ q;  c : 2 ≤ ↑n;  o : Ω n
  --> ⊢ |f n o + g n o| ≤ ↑n ^ (p + q + 1)
  grw [abs_add_le, a, b, pow_succ]
  --> ⊢ ↑n ^ p + ↑n ^ q ≤ ↑n ^ (p + q) * ↑n
  trans n^(p+q)*2
  --> ⊢ ↑n ^ p + ↑n ^ q ≤ ↑n ^ (p + q) * 2
  · rw [mul_two]; /-> ⊢ ↑n ^ p + ↑n ^ q ≤ ↑n ^ (p + q) + ↑n ^ (p + q) -/ gcongr <;> linarith
  --> ⊢ ↑n ^ (p + q) * 2 ≤ ↑n ^ (p + q) * ↑n
  · gcongr
lemma Ng.md (a : Ng f) : Md f := ⟨0, by simpa using a 0⟩
lemma Md.ap (a : Md f) : Ap f f := ⟨by simp [Ng], a⟩
lemma Ap.const (c : ℝ) : Ap (fun n (_ : Ω n) => c) fun _ _ => c := (Md.const c).ap
lemma Ng.ap (a : Ng f) : Ap f fun _ _ => 0 := ⟨by simpa, .const 0⟩
lemma Ap.symm (a : Ap f g) : Ap g f := ⟨a.1.le fun _ _ => (abs_sub_comm _ _).le, (a.1.md.add a.2).eq (by simp)⟩
lemma Ap.trans (a : Ap f g) (b : Ap g h) : Ap f h := ⟨(a.1.add b.1).eq (by simp), b.2⟩
lemma Ap.eq (a : Ap f g) (h : ∀ n o, f' n o = f n o) (k : ∀ n o, g' n o = g n o) : Ap f' g' := ⟨a.1.eq (by simp [h, k]), a.2.eq k⟩
lemma Ap.add (a : Ap f f') (b : Ap g g') : Ap (fun n o => f n o + g n o) fun n o => f' n o + g' n o :=
  ⟨(a.1.add b.1).eq fun _ _ => by ring, a.2.add b.2⟩
lemma Ap.mul (a : Ap f f') (b : Ap g g') : Ap (fun n o => f n o * g n o) fun n o => f' n o * g' n o :=
  ⟨((a.1.mul b.2).add (b.1.mul a.symm.2)).eq fun _ _ => by ring, a.2.mul b.2⟩
lemma Ap.c (a : Ap f g) (c : ℝ) : Ap (fun n o => c * f n o) fun n o => c * g n o := (Ap.const c).mul a
def AB (B f g : ∀ n, Ω n → ℝ) := Ap (fun n o => f n o / B n o) fun n o => g n o / B n o
lemma AB.of (h : ∀ n o, |f n o| ≤ B n o) : AB B f f := Md.ap <| (Md.const 1).le fun n o => by
  --> ⊢ |f n o / B n o| ≤ 1
  rw [abs_div]; /-> ⊢ |f n o| / |B n o| ≤ 1 -/ exact div_le_one_of_le₀ ((h n o).trans (le_abs_self _)) (abs_nonneg _)
lemma AB.add (a : AB B f f') (b : AB B g g') : AB B (fun n o => f n o + g n o) fun n o => f' n o + g' n o := by
  simpa only [AB, add_div] using Ap.add a b
lemma Ap.ab (a : Ap f f') (b : AB B g g') : AB B (fun n o => f n o * g n o) fun n o => f' n o * g' n o := by
  simpa only [AB, mul_div_assoc] using Ap.mul a b
lemma AB.eq (a : AB B f g) (h : ∀ n o, f' n o = f n o) (k : ∀ n o, g' n o = g n o) : AB B f' g' := by simpa only [AB, h, k] using a
lemma AB.use (a : AB B f g) (h : ∀ n o, 0 < B n o) (p : ℕ) : ∀ᶠ n : ℕ in atTop, ∀ o, f n o ≤ g n o + B n o / n^p := by
  filter_upwards [a.1 p, evn 1] with n a b o
  --> n : ℕ;  a : ∀ (o : Ω n), |f n o / B n o - g n o / B n o| * ↑n ^ p ≤ 1;  b : 1 ≤ ↑n;  o : Ω n
  have a := a o; have := h n o
  --> a : |f n o / B n o - g n o / B n o| * ↑n ^ p ≤ 1;  this : 0 < B n o
  grw [← le_abs_self] at a
  --> a : (f n o / B n o - g n o / B n o) * ↑n ^ p ≤ 1
  have : (0:ℝ) < n := by linarith
  field_simp at a ⊢; /-> a : (f n o - g n o) * ↑n ^ p ≤ B n o  ⊢ f n o * ↑n ^ p ≤ g n o * ↑n ^ p + B n o -/ linarith
def nn (n : ℕ) : ℝ := max n 1
lemma nn1 (n) : 1 ≤ nn n := le_max_right _ _
lemma nn_ev : ∀ᶠ n : ℕ in atTop, nn n = n := (evn 1).mono fun _ => max_eq_left
lemma md_nn : Md fun n (_ : Ω n) => nn n := ⟨1, nn_ev.mono fun _ h => by simp [h]⟩
lemma Ng.of (h : ∀ p : ℕ, ∃ C, ∀ n o, |f n o| * nn n^p ≤ C) : Ng f := fun p => by
  --> ⊢ ∀ᶠ (n : ℕ) in atTop, ∀ (o : Ω n), |f n o| * ↑n ^ p ≤ 1
  obtain ⟨C, h⟩ := h (p+1)
  --> C : ℝ;  h : ∀ (n : ℕ) (o : Ω n), |f n o| * nn n ^ (p + 1) ≤ C
  filter_upwards [nn_ev, evn C] with n a b o
  --> n : ℕ;  a : nn n = ↑n;  b : C ≤ ↑n;  o : Ω n
  have := h n o; rw [a, pow_succ] at this
  --> this : |f n o| * (↑n ^ p * ↑n) ≤ C
  exact le_of_mul_le_mul_left (a := (n:ℝ)) (by linarith) (by linarith [nn1 n])
end

def Hp (α : ℝ) : ℕ → Polynomial ℝ
  | 0 => 1
  | i+1 => (Hp α i).derivative - .C (2*α) * .X * Hp α i
def He (α : ℝ) (i : ℕ) (x : ℝ) := (Hp α i).eval x * exp (-α * x^2)
lemma He_d (α i x) : HasDerivAt (He α i) (He α (i+1) x) x :=
  (((Hp α i).hasDerivAt x).fun_mul ((hasDerivAt_pow 2 x).const_mul _).exp).congr_deriv (by simp [He, Hp]; /-> ⊢ Polynomial.eval x (Polynomial.derivative (Hp α i)) * rexp (-(α * x ^ 2)) + -(Polynomial.eval x (Hp α i) * (rexp (-(α * x ^ 2)) * (α * (2 * x)))) = (Polynomial.eval x (Polynomial.derivative (Hp α i)) - 2 * α * x * Polynomial.eval x (Hp α i)) * rexp (-(α * x ^ 2)) -/ ring)
lemma He_it (α i k) : iteratedDeriv k (fun x => (He α i x : ℂ)) = fun x => (He α (i+k) x : ℂ) := by
  induction k with
  --> ⊢ (iteratedDeriv 0 fun x => ↑(He α i x)) = fun x => ↑(He α (i + 0) x)
  | zero => simp
  --> ih : (iteratedDeriv k fun x => ↑(He α i x)) = fun x => ↑(He α (i + k) x)
  --> ⊢ (iteratedDeriv (k + 1) fun x => ↑(He α i x)) = fun x => ↑(He α (i + (k + 1)) x)
  | succ k ih => rw [iteratedDeriv_succ, ih]; ext x; /-> x : ℝ  ⊢ deriv (fun x => ↑(He α (i + k) x)) x = ↑(He α (i + (k + 1)) x) -/ exact (He_d _ _ x).ofReal_comp.deriv
lemma pg_bd {α : ℝ} (h : 0 < α) (P : Polynomial ℝ) : ∃ C, ∀ x, |P.eval x| * exp (-α*x^2) ≤ C := by
  induction P using Polynomial.induction_on' with
  | add p q a b =>
    --> p q : Polynomial ℝ;  a : ∃ C, ∀ (x : ℝ), |Polynomial.eval x p| * rexp (-α * x ^ 2) ≤ C
    --> b : ∃ C, ∀ (x : ℝ), |Polynomial.eval x q| * rexp (-α * x ^ 2) ≤ C
    --> ⊢ ∃ C, ∀ (x : ℝ), |Polynomial.eval x (p + q)| * rexp (-α * x ^ 2) ≤ C
    obtain ⟨A, a⟩ := a; obtain ⟨B, b⟩ := b
    --> A : ℝ;  a : ∀ (x : ℝ), |Polynomial.eval x p| * rexp (-α * x ^ 2) ≤ A;  B : ℝ
    --> b : ∀ (x : ℝ), |Polynomial.eval x q| * rexp (-α * x ^ 2) ≤ B
    exact ⟨A+B, fun x => by grw [Polynomial.eval_add, abs_add_le, add_mul, a, b]⟩
  | monomial k c =>
    --> k : ℕ;  c : ℝ
    --> ⊢ ∃ C, ∀ (x : ℝ), |Polynomial.eval x ((Polynomial.monomial k) c)| * rexp (-α * x ^ 2) ≤ C
    refine ⟨|c| * (k.factorial * exp (1/α)), fun x => ?_⟩
    --> x : ℝ
    --> ⊢ |Polynomial.eval x ((Polynomial.monomial k) c)| * rexp (-α * x ^ 2) ≤ |c| * (↑k.factorial * rexp (1 / α))
    have := (div_le_iff₀' (by positivity)).1 (pow_div_factorial_le_exp _ (abs_nonneg x) k)
    --> this : |x| ^ k ≤ ↑k.factorial * rexp |x|
    grw [Polynomial.eval_monomial, abs_mul, abs_pow, this, mul_assoc, mul_assoc, ← exp_add]
    --> ⊢ |c| * (↑k.factorial * rexp (|x| + -α * x ^ 2)) ≤ |c| * (↑k.factorial * rexp (1 / α))
    gcongr; rw [le_div_iff₀ h, ← sq_abs]; /-> ⊢ (|x| + -α * |x| ^ 2) * α ≤ 1 -/ nlinarith [sq_nonneg (α*|x| - 1/2)]
open scoped FourierTransform SchwartzMap
def Sw {α : ℝ} (h : 0 < α) (i : ℕ) : 𝓢(ℝ, ℂ) where
  toFun x := He α i x
  smooth' := contDiff_of_differentiable_iteratedDeriv fun m _ x => by rw [He_it]; /-> ⊢ DifferentiableAt ℝ (fun x => ↑(He α (i + m) x)) x -/ exact (He_d _ _ x).ofReal_comp.differentiableAt
  decay' k m := (pg_bd h (.X^k * Hp α (i+m))).imp fun C h x => by
    --> ⊢ ‖x‖ ^ k * ‖iteratedFDeriv ℝ m (fun x => ↑(He α i x)) x‖ ≤ C
    rw [norm_iteratedFDeriv_eq_norm_iteratedDeriv, He_it, Complex.norm_real]; /-> ⊢ ‖x‖ ^ k * ‖He α (i + m) x‖ ≤ C -/ simpa [He, mul_assoc] using h x
lemma Sw_F {α : ℝ} (h : 0 < α) (i) (x : ℝ) : 𝓕 (Sw h i) x = Complex.I^i * ((2*π*x)^i * √(π/α) * exp (-(2*π*x)^2/(4*α)) : ℝ) := by
  have := congrFun (fourier_iteratedDeriv (f := fun x => (He α 0 x : ℂ)) (N := ⊤) (n := i) (Sw h 0).smooth' (fun k _ => by rw [He_it]; exact (Sw h _).integrable) le_top) x
  --> this : 𝓕 (iteratedDeriv i fun x => ↑(He α 0 x)) x = (2 * ↑π * Complex.I * ↑x) ^ i • 𝓕 (fun x => ↑(He α 0 x)) x
  rw [He_it, zero_add] at this
  --> this : 𝓕 (fun x => ↑(He α i x)) x = (2 * ↑π * Complex.I * ↑x) ^ i • 𝓕 (fun x => ↑(He α 0 x)) x
  refine this.trans ?_
  --> ⊢ (2 * ↑π * Complex.I * ↑x) ^ i • 𝓕 (fun x => ↑(He α 0 x)) x = …
  have e : 𝓕 (fun x => (He α 0 x : ℂ)) x = (√(π/α) * exp (-(2*π*x)^2/(4*α)) : ℝ) := by
    rw [fourier_real_eq_integral_exp_smul, sqrt_eq_rpow, Complex.ofReal_mul, Complex.ofReal_cpow (by positivity)]
    --> ⊢ ∫ (v : ℝ), Complex.exp (↑(-2 * π * v * x) * Complex.I) • ↑(He α 0 v) = ↑(π / α) ^ ↑(1 / 2) * ↑(rexp (-(2 * π * x) ^ 2 / (4 * α)))
    convert fourierIntegral_gaussian (b := α) h (-(2*π*x)) using 1
    --> ⊢ … = ∫ (x_1 : ℝ), Complex.exp (Complex.I * -(2 * ↑π * ↑x) * ↑x_1) * Complex.exp (-↑α * ↑x_1 ^ 2)
    · congr! 2; simp [He, Hp]; /-> ⊢ Complex.exp (-(2 * ↑π * ↑x✝ * ↑x * Complex.I)) = Complex.exp (-(Complex.I * (2 * ↑π * ↑x) * ↑x✝)) -/ ring_nf
    --> ⊢ … = (↑π / ↑α) ^ (1 / 2) * Complex.exp (-(-(2 * ↑π * ↑x)) ^ 2 / (4 * ↑α))
    · simp
  rw [e]; simp; /-> ⊢ (2 * ↑π * Complex.I * ↑x) ^ i * (↑√(π / α) * Complex.exp (-(2 * ↑π * ↑x) ^ 2 / (4 * ↑α))) = Complex.I ^ i * ((2 * ↑π * ↑x) ^ i * ↑√(π / α) * Complex.exp (-(2 * ↑π * ↑x) ^ 2 / (4 * ↑α))) -/ ring
lemma tail (φ : 𝓢(ℝ, ℂ)) (p : ℕ) {d : ℝ} (hd : 0 < d) : ∃ C, ∀ (L : ℝ) (s : Finset ℤ) (u : ℤ → ℂ), 0 < L →
    (∀ m ∉ s, ∃ y, ‖u m‖ ≤ ‖φ y‖ ∧ d*L ≤ |y| ∧ d*|(m:ℝ)| ≤ L*|y|) → ‖∑' m, u m - ∑ m ∈ s, u m‖ ≤ C / L^p := by
  obtain ⟨A, A0, a⟩ := φ.decay p 0; obtain ⟨B, B0, b⟩ := φ.decay (p+4) 0
  --> A : ℝ;  A0 : 0 < A;  a : ∀ (x : ℝ), ‖x‖ ^ p * ‖iteratedFDeriv ℝ 0 (⇑φ) x‖ ≤ A;  B : ℝ;  B0 : 0 < B
  --> b : ∀ (x : ℝ), ‖x‖ ^ (p + 4) * ‖iteratedFDeriv ℝ 0 (⇑φ) x‖ ≤ B
  simp only [norm_iteratedFDeriv_zero, norm_eq_abs] at a b
  --> a : ∀ (x : ℝ), |x| ^ p * ‖φ x‖ ≤ A;  b : ∀ (x : ℝ), |x| ^ (p + 4) * ‖φ x‖ ≤ B
  refine ⟨(A/d^p+B/d^(p+4)) * ∑' m : ℤ, (1+(m:ℝ)^2)⁻¹, fun L s u hL h => ?_⟩
  --> L : ℝ;  s : Finset ℤ;  u : ℤ → ℂ;  hL : 0 < L
  --> h : ∀ m ∉ s, ∃ y, ‖u m‖ ≤ ‖φ y‖ ∧ d * L ≤ |y| ∧ d * |↑m| ≤ L * |y|
  --> ⊢ ‖∑' (m : ℤ), u m - ∑ m ∈ s, u m‖ ≤ ((A / d ^ p + B / d ^ (p + 4)) * ∑' (m : ℤ), (1 + ↑m ^ 2)⁻¹) / L ^ p
  have k m : ‖if m ∈ s then 0 else u m‖ ≤ (A/d^p+B/d^(p+4)) * (1+(m:ℝ)^2)⁻¹ / L^p := by
    split_ifs with hm
    --> hm : m ∈ s  ⊢ ‖0‖ ≤ (A / d ^ p + B / d ^ (p + 4)) * (1 + ↑m ^ 2)⁻¹ / L ^ p
    · rw [norm_zero]; /-> ⊢ 0 ≤ (A / d ^ p + B / d ^ (p + 4)) * (1 + ↑m ^ 2)⁻¹ / L ^ p -/ positivity
    --> hm : m ∉ s  ⊢ ‖u m‖ ≤ (A / d ^ p + B / d ^ (p + 4)) * (1 + ↑m ^ 2)⁻¹ / L ^ p
    obtain ⟨y, h1, h2, h3⟩ := h m hm
    --> y : ℝ;  h1 : ‖u m‖ ≤ ‖φ y‖;  h2 : d * L ≤ |y|;  h3 : d * |↑m| ≤ L * |y|
    rw [← le_div_iff₀' hd] at h2 h3
    --> h2 : L ≤ |y| / d;  h3 : |↑m| ≤ L * |y| / d
    rw [le_div_iff₀ (by positivity), le_mul_inv_iff₀ (by positivity), ← sq_abs]
    --> ⊢ ‖u m‖ * L ^ p * (1 + |↑m| ^ 2) ≤ A / d ^ p + B / d ^ (p + 4)
    grw [h1, h3, h2, h2, ← a y, ← b y]; apply le_of_eq; /-> ⊢ ‖φ y‖ * (|y| / d) ^ p * (1 + (|y| / d * |y| / d) ^ 2) = |y| ^ p * ‖φ y‖ / d ^ p + |y| ^ (p + 4) * ‖φ y‖ / d ^ (p + 4) -/ ring
  have S := (sumZ.hasSum.mul_left (A/d^p+B/d^(p+4))).div_const (L^p)
  --> S : HasSum (fun i => (A / d ^ p + B / d ^ (p + 4)) * (1 + ↑i ^ 2)⁻¹ / L ^ p) (((A / d ^ p + B / d ^ (p + 4)) * ∑' (b : ℤ), (1 + ↑b ^ 2)⁻¹) / L ^ p)
  rw [(((S.summable.of_norm_bounded k).hasSum.add (hasSum_sum_of_ne_finset_zero (s := s) (f := fun m => if m ∈ s then u m else 0) fun m hm => if_neg hm)).congr_fun (g := u) fun m => by split_ifs <;> simp).tsum_eq]
  --> ⊢ ‖((∑' (b : ℤ), if b ∈ s then 0 else u b) + ∑ b ∈ s, if b ∈ s then u b else 0) - ∑ m ∈ s, u m‖ ≤ …
  simpa using tsum_of_norm_bounded S k
def ZZ (L : ℝ) : Finset ℤ := Icc (-⌈L^2⌉) ⌈L^2⌉
lemma poisson (φ : 𝓢(ℝ, ℂ)) (p : ℕ) {d : ℝ} (hd : 0 < d) : ∃ C, ∀ L x : ℝ, 1 ≤ L → |x| ≤ (1-d)*L →
    ‖∑ m ∈ ZZ L, 𝓕 φ (m/L) / L * fourier m ((x/L : ℝ) : UnitAddCircle) - φ x‖ ≤ C / L^p := by
  obtain ⟨A, a⟩ := tail φ p hd; obtain ⟨B, b⟩ := tail (𝓕 φ) p one_pos
  --> A : ℝ
  --> a : ∀ (L : ℝ) (s : Finset ℤ) (u : ℤ → ℂ), 0 < L → (∀ m ∉ s, ∃ y, ‖u m‖ ≤ ‖φ y‖ ∧ d * L ≤ |y| ∧ d * |↑m| ≤ L * |y|) → ‖∑' (m : ℤ), u m - ∑ m ∈ s, u m‖ ≤ A / L ^ p
  --> B : ℝ
  --> b : ∀ (L : ℝ) (s : Finset ℤ) (u : ℤ → ℂ), 0 < L → (∀ m ∉ s, ∃ y, ‖u m‖ ≤ ‖(𝓕 φ) y‖ ∧ 1 * L ≤ |y| ∧ 1 * |↑m| ≤ L * |y|) → ‖∑' (m : ℤ), u m - ∑ m ∈ s, u m‖ ≤ B / L ^ p
  refine ⟨A+B, fun L x L1 hx => ?_⟩
  --> L x : ℝ;  L1 : 1 ≤ L;  hx : |x| ≤ (1 - d) * L
  --> ⊢ ‖∑ m ∈ ZZ L, (𝓕 φ) (↑m / L) / ↑L * (fourier m) ↑(x / L) - φ x‖ ≤ (A + B) / L ^ p
  have hL : 0 < L := by linarith
  let ψ := SchwartzMap.compCLMOfContinuousLinearEquiv ℝ (ContinuousLinearEquiv.unitsEquivAut ℝ (.mk0 L hL.ne')) φ
  have e0 y : ψ y = φ (y*L) := rfl
  have e y : 𝓕 ψ y = 𝓕 φ (y/L) / L := by
    simp only [SchwartzMap.fourier_coe, fourier_real_eq_integral_exp_smul, e0]
    --> ⊢ ∫ (v : ℝ), Complex.exp (↑(-2 * π * v * y) * Complex.I) • φ (v * L) = (∫ (v : ℝ), Complex.exp (↑(-2 * π * v * (y / L)) * Complex.I) • φ v) / ↑L
    convert Measure.integral_comp_mul_right (fun v => Complex.exp ((-2*π*v*(y/L) : ℝ) * Complex.I) • φ v) L using 1
    --> ⊢ … = ∫ (x : ℝ), Complex.exp (↑(-2 * π * (x * L) * (y / L)) * Complex.I) • φ (x * L)
    · congr! 6; /-> ⊢ -2 * π * x✝ * y = -2 * π * (x✝ * L) * (y / L) -/ field_simp
    --> ⊢ … = |L⁻¹| • ∫ (y_1 : ℝ), Complex.exp (↑(-2 * π * y_1 * (y / L)) * Complex.I) • φ y_1
    · rw [abs_of_pos (inv_pos.2 hL), div_eq_inv_mul]; /-> ⊢ (↑L)⁻¹ * ∫ (v : ℝ), … = L⁻¹ • … -/ simp
  have P := ψ.tsum_eq_tsum_fourier (x/L)
  --> P : ∑' (n : ℤ), ψ (x / L + ↑n) = ∑' (n : ℤ), (𝓕 ψ) ↑n * (fourier n) ↑(x / L)
  simp only [e, e0, add_mul, div_mul_cancel₀ _ hL.ne'] at P
  --> P : ∑' (n : ℤ), φ (x + ↑n * L) = ∑' (n : ℤ), (𝓕 φ) (↑n / L) / ↑L * (fourier n) ↑(x / L)
  have a := a L {0} (fun m => φ (x+m*L)) hL fun m hm => ⟨_, le_rfl, by
    --> m : ℤ;  hm : m ∉ {0}  ⊢ d * L ≤ |x + ↑m * L| ∧ d * |↑m| ≤ L * |x + ↑m * L|
    have m1 : 1 ≤ |(m:ℝ)| := mod_cast Int.one_le_abs (by simpa using hm)
    have h1 := abs_sub (x+m*L) x
    --> h1 : |x + ↑m * L - x| ≤ |x + ↑m * L| + |x|
    simp [abs_of_pos hL] at h1
    --> h1 : |↑m| * L ≤ |x + ↑m * L| + |x|
    have h2 : d*|(m:ℝ)| * L ≤ |x+m*L| := by nlinarith [mul_le_mul_of_nonneg_left m1 ((abs_nonneg _).trans hx)]
    exact ⟨by grw [← h2, ← m1]; simp, by grw [← h2, ← L1, ← L1]; /-> ⊢ d * |↑m| ≤ 1 * (d * |↑m| * 1) -/ simp⟩⟩
  --> a : ‖∑' (m : ℤ), φ (x + ↑m * L) - ∑ m ∈ {0}, φ (x + ↑m * L)‖ ≤ A / L ^ p
  have b := b L (ZZ L) (fun m => 𝓕 φ (m/L) / L * fourier m ((x/L : ℝ) : UnitAddCircle)) hL fun m hm => ⟨m/L, by
    --> m : ℤ;  hm : m ∉ ZZ L
    --> ⊢ ‖(𝓕 φ) (↑m / L) / ↑L * (fourier m) ↑(x / L)‖ ≤ ‖(𝓕 φ) (↑m / L)‖ ∧ 1 * L ≤ |↑m / L| ∧ 1 * |↑m| ≤ L * |↑m / L|
    rw [ZZ, mem_Icc, ← abs_le, not_le] at hm
    --> hm : ⌈L ^ 2⌉ < |m|
    have := Int.ceil_le.1 hm.le
    --> this : L ^ 2 ≤ ↑|m|
    simp only [norm_mul, fourier_apply, Circle.norm_coe]
    --> ⊢ ‖(𝓕 φ) (↑m / L) / ↑L‖ * 1 ≤ ‖(𝓕 φ) (↑m / L)‖ ∧ 1 * L ≤ |↑m / L| ∧ 1 * |↑m| ≤ L * |↑m / L|
    simp [abs_div, abs_of_pos hL] at this ⊢
    --> this : L ^ 2 ≤ |↑m|  ⊢ ‖(𝓕 φ) (↑m / L)‖ / L ≤ ‖(𝓕 φ) (↑m / L)‖ ∧ L ≤ |↑m| / L ∧ |↑m| ≤ L * (|↑m| / L)
    exact ⟨div_le_self (norm_nonneg _) L1, by field_simp; linarith, by field_simp; /-> ⊢ |↑m| ≤ |↑m| -/ rfl⟩⟩
  --> b : ‖∑' (m : ℤ), (𝓕 φ) (↑m / L) / ↑L * (fourier m) ↑(x / L) - ∑ m ∈ ZZ L, (𝓕 φ) (↑m / L) / ↑L * (fourier m) ↑(x / L)‖ ≤ B / L ^ p
  rw [add_div]; /-> ⊢ ‖∑ m ∈ ZZ L, (𝓕 φ) (↑m / L) / ↑L * (fourier m) ↑(x / L) - φ x‖ ≤ A / L ^ p + B / L ^ p -/ simpa only [P, sum_singleton, Int.cast_zero, zero_mul, add_zero, sub_sub_sub_cancel_left] using norm_sub_le_of_le a b

def sd : R2 := ![1, √3]
lemma sd1 (a) : 1 ≤ sd a := by fin_cases a <;> simp [sd]
def ln (n : ℕ) (a : Fin 2) : Pos := ⟨1.000001 * (sd a * nn n), by have := sd1 a; have := nn1 n; /-> this✝ : 1 ≤ sd a;  this : 1 ≤ nn n  ⊢ 0 < 1.000001 * (sd a * nn n) -/ positivity⟩
lemma ln_eq (n a) : (ln n a : ℝ) = 1.000001 * (sd a * nn n) := rfl
lemma ln_ge (n a) : nn n ≤ ln n a := by rw [ln_eq]; /-> ⊢ nn n ≤ 1.000001 * (sd a * nn n) -/ nlinarith [sd1 a, nn1 n]
def Ar (n : ℕ) : ℝ := (ln n 0 : ℝ) * ln n 1
lemma Ar_pos (n) : 0 < Ar n := mul_pos (ln n 0).2 (ln n 1).2
def Z2 (n : ℕ) := Fintype.piFinset fun a => ZZ (ln n a)
def ss (r : R2) := r 0^2 + r 1^2
lemma ss_nn (r) : 0 ≤ ss r := by unfold ss; /-> ⊢ 0 ≤ r 0 ^ 2 + r 1 ^ 2 -/ positivity
@[simp] lemma ss_0 : ss 0 = 0 := by simp [ss]
lemma qq_ss (l m) : qq l m = ss (kv l m) := by simp [qq, ss, dotProduct, sq]
def gk (α q : ℝ) := π/α * exp (-(1/(4*α)) * q)
def TW (n : ℕ) (F : R2 → ℝ) (c : ℂ) : Sm (ln n) := ∑ m ∈ Z2 n, (F (kv (ln n) m) / Ar n) • wave _ m c
def TT (n : ℕ) (F : R2 → ℝ) : Sm (ln n) := ∑ m ∈ Z2 n, (F (kv (ln n) m) / Ar n) • Co _ m
def gW (n : ℕ) (α : ℝ) (i j : ℕ) := TW n (fun k => k 0^i * k 1^j * gk α (ss k)) (Complex.I^(i+j))
lemma D_TW (n F c a) : D (bv a) (TW n F c) = TW n (fun k => k a * F k) (c * Complex.I) := by
  simp [TW, D_wave, bv, smul_smul]; congr! 2; /-> x✝ : Fin 2 → ℤ;  a✝ : x✝ ∈ Z2 n  ⊢ F (kv (ln n) x✝) / Ar n * kv (ln n) x✝ a = kv (ln n) x✝ a * F (kv (ln n) x✝) / Ar n -/ ring
lemma D_gW0 (n α i j) : D (bv 0) (gW n α i j) = gW n α (i+1) j := by simp only [gW, D_TW]; /-> ⊢ TW n (fun k => k 0 * (k 0 ^ i * k 1 ^ j * gk α (ss k))) (Complex.I ^ (i + j) * Complex.I) = TW n (fun k => k 0 ^ (i + 1) * k 1 ^ j * gk α (ss k)) (Complex.I ^ (i + 1 + j)) -/ ring_nf
lemma D_gW1 (n α i j) : D (bv 1) (gW n α i j) = gW n α i (j+1) := by simp only [gW, D_TW]; congr! 2; /-> x✝ : R2  ⊢ x✝ 1 * (x✝ 0 ^ i * x✝ 1 ^ j * gk α (ss x✝)) = x✝ 0 ^ i * x✝ 1 ^ (j + 1) * gk α (ss x✝) -/ ring
variable {Ω : ℕ → Type} {z : ∀ n, Ω n → T2} {r : ∀ n, Ω n → R2} {α : ℝ}
def Rep (z : ∀ n, Ω n → T2) (r : ∀ n, Ω n → R2) := ∀ n o, Φ (ln n) (r n o) = z n o ∧ ∀ a, |r n o a| ≤ sd a * nn n
lemma md_ln (a) : Md fun n (_ : Ω n) => ln n a := (Md.const _).mul ((Md.const _).mul md_nn)
lemma md_Ar : Md fun n (_ : Ω n) => Ar n := (md_ln 0).mul (md_ln 1)
lemma Rep.md (h : Rep z r) (a) : Md fun n o => r n o a := ((Md.const _).mul md_nn).le fun n o => (h n o).2 a
lemma Rep.mds (h : Rep z r) : Md fun n o => ss (r n o) := (((h.md 0).mul (h.md 0)).add ((h.md 1).mul (h.md 1))).eq (by simp [ss, sq])
lemma rep0 : Rep (Ω := Ω) (fun _ _ => 0) fun _ _ => 0 := fun n o => ⟨by simp, fun a => by simp; /-> ⊢ 0 ≤ sd a * nn n -/ nlinarith [sd1 a, nn1 n]⟩
lemma Rep.gw (h : Rep z r) (hα : 0 < α) (i j) : Ap (fun n o => gW n α i j (z n o))
    fun n o => (Hp α i).eval (r n o 0) * (Hp α j).eval (r n o 1) * exp (-α * ss (r n o)) := by
  let S i a n o := ∑ m ∈ ZZ (ln n a), 𝓕 (Sw hα i) (m/ln n a) / (ln n a : ℝ) * fourier m (z n o a)
  have k i a : Ng fun n o => ‖S i a n o - He α i (r n o a)‖ := .of fun p => (poisson (Sw hα i) p (d := 1e-7) (by norm_num)).imp fun C hC n o => by
    --> a : Fin 2;  p : ℕ;  C : ℝ
    --> hC : ∀ (L x : ℝ), 1 ≤ L → |x| ≤ (1 - 1e-7) * L → ‖∑ m ∈ ZZ L, (𝓕 (Sw hα i)) (↑m / L) / ↑L * (fourier m) ↑(x / L) - (Sw hα i) x‖ ≤ C / L ^ p
    --> n : ℕ;  o : Ω n  ⊢ |‖S i a n o - ↑(He α i (r n o a))‖| * nn n ^ p ≤ C
    have := hC (ln n a) (r n o a) ((nn1 n).trans (ln_ge n a)) (by rw [ln_eq]; /-> ⊢ |r n o a| ≤ (1 - 1e-7) * (1.000001 * (sd a * nn n)) -/ linarith [(h n o).2 a, abs_nonneg (r n o a)])
    --> this : ‖∑ m ∈ ZZ ↑(ln n a), (𝓕 (Sw hα i)) (↑m / ↑(ln n a)) / ↑↑(ln n a) * (fourier m) ↑(r n o a / ↑(ln n a)) - (Sw hα i) (r n o a)‖ ≤ C / ↑(ln n a) ^ p
    rw [le_div_iff₀ (pow_pos (ln n a).2 _)] at this
    --> this : … * ↑(ln n a) ^ p ≤ C
    simp only [abs_norm, S, ← (h n o).1]
    --> ⊢ ‖∑ x ∈ ZZ ↑(ln n a), (𝓕 (Sw hα i)) (↑x / ↑(ln n a)) / ↑↑(ln n a) * (fourier x) ((Φ (ln n)) (r n o) a) - ↑(He α i (r n o a))‖ * nn n ^ p ≤ C
    exact le_trans (mul_le_mul_of_nonneg_left (pow_le_pow_left₀ (by linarith [nn1 n]) (ln_ge n a) p) (norm_nonneg _)) this
  have re i a : Ap (fun n o => (S i a n o).re) fun n o => He α i (r n o a) :=
    ⟨(k i a).le fun n o => by simpa using Complex.abs_re_le_norm (S i a n o - He α i (r n o a)), by
      --> a : Fin 2  ⊢ Md fun n o => He α i (r n o a)
      obtain ⟨C, h⟩ := pg_bd hα (Hp α i); /-> C : ℝ;  h : ∀ (x : ℝ), |Polynomial.eval x (Hp α i)| * rexp (-α * x ^ 2) ≤ C -/ exact (Md.const C).le fun n o => by simpa [He] using h _⟩
  have im i a : Ng fun n o => (S i a n o).im := (k i a).le fun n o => by simpa using Complex.abs_im_le_norm (S i a n o - He α i (r n o a))
  refine (((re i 0).mul (re j 1)).add (((im i 0).ap.mul (im j 1).ap).c (-1))).eq (fun n o => ?_) fun n o => ?_
  --> n : ℕ;  o : Ω n
  --> ⊢ (gW n α i j) (z n o) = (S i 0 n o).re * (S j 1 n o).re + -1 * ((S i 0 n o).im * (S j 1 n o).im)
  · rw [neg_one_mul, ← sub_eq_add_neg, ← Complex.mul_re]
    --> ⊢ (gW n α i j) (z n o) = (S i 0 n o * S j 1 n o).re
    simp only [S, sum_mul_sum, ← sum_product', Complex.re_sum, gW, TW, ap_sum]
    --> ⊢ ∑ i_1 ∈ Z2 n, ((kv (ln n) i_1 0 ^ i * kv (ln n) i_1 1 ^ j * gk α (ss (kv (ln n) i_1)) / Ar n) • wave (ln n) i_1 (Complex.I ^ (i + j))) (z n o) = ∑ i_1 ∈ ZZ ↑(ln n 0) ×ˢ ZZ ↑(ln n 1), ((𝓕 (Sw hα i)) (↑i_1.1 / ↑(ln n 0)) / ↑↑(ln n 0) * (fourier i_1.1) (z n o 0) * ((𝓕 (Sw hα j)) (↑i_1.2 / ↑(ln n 1)) / ↑↑(ln n 1) * (fourier i_1.2) (z n o 1))).re
    refine sum_equiv (piFinTwoEquiv _) (by simp [Z2]) fun m _ => ?_
    --> m : Fin 2 → ℤ;  x✝ : m ∈ Z2 n
    --> ⊢ ((kv (ln n) m 0 ^ i * kv (ln n) m 1 ^ j * gk α (ss (kv (ln n) m)) / Ar n) • wave (ln n) m (Complex.I ^ (i + j))) (z n o) = ((𝓕 (Sw hα i)) (↑((piFinTwoEquiv fun a => ℤ) m).1 / ↑(ln n 0)) / ↑↑(ln n 0) * (fourier ((piFinTwoEquiv fun a => ℤ) m).1) (z n o 0) * ((𝓕 (Sw hα j)) (↑((piFinTwoEquiv fun a => ℤ) m).2 / ↑(ln n 1)) / ↑↑(ln n 1) * (fourier ((piFinTwoEquiv fun a => ℤ) m).2) (z n o 1))).re
    rw [ap_smul, wave_ap, ← Complex.re_ofReal_mul]; congr 1
    --> ⊢ ↑… * (Complex.I ^ (i + j) * (mFourier m) (z n o)) = … * …
    have e (k : R2) : gk α (ss k) = √(π/α)^2 * (exp (-k 0^2/(4*α)) * exp (-k 1^2/(4*α))) := by
      rw [sq_sqrt (by positivity), ← exp_add, gk, ss]; /-> ⊢ π / α * rexp (-(1 / (4 * α)) * (k 0 ^ 2 + k 1 ^ 2)) = π / α * rexp (-k 0 ^ 2 / (4 * α) + -k 1 ^ 2 / (4 * α)) -/ ring_nf
    simp only [e, Sw_F, mFourier, ContinuousMap.coe_mk, Fin.prod_univ_two, piFinTwoEquiv_apply, kv, Ar, mul_div_assoc]
    push_cast; ring
  --> n : ℕ;  o : Ω n  ⊢ … = He α i (r n o 0) * He α j (r n o 1) + -1 * (0 * 0)
  · simp only [He, ss, mul_add, exp_add]; /-> ⊢ … * (rexp (-α * r n o 0 ^ 2) * rexp (-α * r n o 1 ^ 2)) = Polynomial.eval (r n o 0) (Hp α i) * rexp (-α * r n o 0 ^ 2) * (Polynomial.eval (r n o 1) (Hp α j) * rexp (-α * r n o 1 ^ 2)) + -1 * (0 * 0) -/ ring

class Bas where
  J : ℕ
  al : ℕ → ℝ
  pos : ∀ t < J, 0 < al t
variable [Bas]
open Bas
def Gs (c : ℕ → ℝ) (s : ℝ) := ∑ t ∈ range J, c t * exp (-al t * s)
def Gk (c : ℕ → ℝ) (q : ℝ) := ∑ t ∈ range J, c t * gk (al t) q
def G1 (c : ℕ → ℝ) := Gs fun t => 2 * al t * c t
def G2 (c : ℕ → ℝ) := Gs fun t => -4 * al t^2 * c t
macro "gs" : tactic => `(tactic| (simp only [G1, G2, Gs, Gk, Finset.mul_sum, Finset.sum_mul, Finset.sum_div, ← Finset.sum_add_distrib, ← Finset.sum_sub_distrib, ← Finset.sum_neg_distrib] <;> (refine Finset.sum_congr rfl fun _ _ => ?_)))
omit [Bas] in
lemma Ap.sum {κ} (s : Finset κ) {f g : κ → ∀ n, Ω n → ℝ} (h : ∀ t ∈ s, Ap (f t) (g t)) : Ap (fun n o => ∑ t ∈ s, f t n o) fun n o => ∑ t ∈ s, g t n o := by
  induction s using Finset.cons_induction with
  --> h : ∀ t ∈ ∅, Ap (f t) (g t)  ⊢ Ap (fun n o => ∑ t ∈ ∅, f t n o) fun n o => ∑ t ∈ ∅, g t n o
  | empty => exact .const 0
  --> a : κ;  h✝ : a ∉ s
  --> ih : (∀ t ∈ s, Ap (f t) (g t)) → Ap (fun n o => ∑ t ∈ s, f t n o) fun n o => ∑ t ∈ s, g t n o
  --> h : ∀ t ∈ cons a s h✝, Ap (f t) (g t)
  --> ⊢ Ap (fun n o => ∑ t ∈ cons a s h✝, f t n o) fun n o => ∑ t ∈ cons a s h✝, g t n o
  | cons a s _ ih => simpa only [sum_cons] using (h a (by simp)).add (ih fun t ht => h t (by simp [ht]))
lemma Rep.tt (h : Rep z r) (c) (i j d : ℕ) (e : i+j = 2*d) : Ap (fun n o => TT n (fun k => k 0^i * k 1^j * Gk c (ss k)) (z n o))
    fun n o => Gs (fun t => (-1)^d * c t * (Hp (al t) i).eval (r n o 0) * (Hp (al t) j).eval (r n o 1)) (ss (r n o)) := by
  refine (Ap.sum (range J) fun t ht => (h.gw (pos t (mem_range.1 ht)) i j).c ((-1)^d * c t)).eq (fun n o => ?_) fun n o => by gs; /-> n : ℕ;  o : Ω n;  x✝ : x✝¹ ∈ range J  ⊢ (-1) ^ d * c x✝¹ * Polynomial.eval (r n o 0) (Hp (al x✝¹) i) * Polynomial.eval (r n o 1) (Hp (al x✝¹) j) * rexp (-al x✝¹ * ss (r n o)) = (-1) ^ d * c x✝¹ * (Polynomial.eval (r n o 0) (Hp (al x✝¹) i) * Polynomial.eval (r n o 1) (Hp (al x✝¹) j) * rexp (-al x✝¹ * ss (r n o))) -/ ring
  --> n : ℕ;  o : Ω n  ⊢ … = ∑ t ∈ range J, (-1) ^ d * c t * (gW n (al t) i j) (z n o)
  simp only [TT, gW, TW, ap_sum, ap_smul, Gk, mul_sum, sum_div, sum_mul, e, pow_mul, Complex.I_sq]
  --> ⊢ ∑ i_1 ∈ Z2 n, ∑ i_2 ∈ range J, kv (ln n) i_1 0 ^ i * kv (ln n) i_1 1 ^ j * (c i_2 * gk (al i_2) (ss (kv (ln n) i_1))) / Ar n * (Co (ln n) i_1) (z n o) = ∑ x ∈ range J, ∑ i_1 ∈ Z2 n, (-1) ^ d * c x * (kv (ln n) i_1 0 ^ i * kv (ln n) i_1 1 ^ j * gk (al x) (ss (kv (ln n) i_1)) / Ar n * (wave (ln n) i_1 ((-1) ^ d)) (z n o))
  rw [sum_comm]; congr! 2
  --> a✝¹ : x✝¹ ∈ range J;  x✝ : Fin 2 → ℤ;  a✝ : x✝ ∈ Z2 n
  --> ⊢ kv (ln n) x✝ 0 ^ i * kv (ln n) x✝ 1 ^ j * (c x✝¹ * gk (al x✝¹) (ss (kv (ln n) x✝))) / Ar n * (Co (ln n) x✝) (z n o) = (-1) ^ d * c x✝¹ * (kv (ln n) x✝ 0 ^ i * kv (ln n) x✝ 1 ^ j * gk (al x✝¹) (ss (kv (ln n) x✝)) / Ar n * (wave (ln n) x✝ ((-1) ^ d)) (z n o))
  rcases d.even_or_odd with h | h <;> simp [h.neg_one_pow, Co_ap, wave_ap] <;> ring
lemma Rep.t0 (h : Rep z r) (c) : Ap (fun n o => TT n (fun k => Gk c (ss k)) (z n o)) fun n o => Gs c (ss (r n o)) := by
  simpa [Hp] using h.tt c 0 0 0 rfl
def GG (c : ℕ → ℝ) (r : R2) : M2 := fun a b => dl a b * G1 c (ss r) + r a * r b * G2 c (ss r)
lemma Rep.t2 (h : Rep z r) (c a b) : Ap (fun n o => TT n (fun k => k a * k b * Gk c (ss k)) (z n o)) fun n o => GG c (r n o) a b := by
  refine (h.tt c (2-(a+b:ℕ)) (a+b) 1 (by omega)).eq (fun n o => ?_) fun n o => ?_
  --> n : ℕ;  o : Ω n  ⊢ … = (TT n fun k => k 0 ^ (2 - (↑a + ↑b)) * k 1 ^ (↑a + ↑b) * Gk c (ss k)) (z n o)
  · fin_cases a <;> fin_cases b <;> simp <;> congr! 3 <;> ring
  --> n : ℕ;  o : Ω n
  --> ⊢ GG c (r n o) a b = Gs (fun t => (-1) ^ 1 * c t * Polynomial.eval (r n o 0) (Hp (al t) (2 - (↑a + ↑b))) * Polynomial.eval (r n o 1) (Hp (al t) (↑a + ↑b))) (ss (r n o))
  · unfold GG; gs; /-> x✝ : x✝¹ ∈ range J  ⊢ dl a b * (2 * al x✝¹ * c x✝¹ * rexp (-al x✝¹ * ss (r n o))) + r n o a * r n o b * (-4 * al x✝¹ ^ 2 * c x✝¹ * rexp (-al x✝¹ * ss (r n o))) = (-1) ^ 1 * c x✝¹ * Polynomial.eval (r n o 0) (Hp (al x✝¹) (2 - (↑a + ↑b))) * Polynomial.eval (r n o 1) (Hp (al x✝¹) (↑a + ↑b)) * rexp (-al x✝¹ * ss (r n o)) -/ fin_cases a <;> fin_cases b <;> simp [Hp, dl] <;> ring
lemma t4 (c a b) (d : Fin 2) : Ap (fun n (_ : Ω n) => TT n (fun k => k d^2 * k a * k b * Gk c (ss k)) 0) fun _ _ => -dl a b * (1+2*dl a d) * G2 c 0 := by
  refine (rep0.tt c (4-(a+b+2*d:ℕ)) (a+b+2*d) 2 (by omega)).eq (fun n o => ?_) fun n o => ?_
  --> n : ℕ;  o : Ω n
  --> ⊢ … = (TT n fun k => k 0 ^ (4 - (↑a + ↑b + 2 * ↑d)) * k 1 ^ (↑a + ↑b + 2 * ↑d) * Gk c (ss k)) 0
  · fin_cases a <;> fin_cases b <;> fin_cases d <;> simp <;> congr! 3 <;> ring
  --> n : ℕ;  o : Ω n
  --> ⊢ -dl a b * (1 + 2 * dl a d) * G2 c 0 = Gs (fun t => (-1) ^ 2 * c t * Polynomial.eval (0 0) (Hp (al t) (4 - (↑a + ↑b + 2 * ↑d))) * Polynomial.eval (0 1) (Hp (al t) (↑a + ↑b + 2 * ↑d))) (ss 0)
  · gs; /-> x✝ : x✝¹ ∈ range J  ⊢ -dl a b * (1 + 2 * dl a d) * (-4 * al x✝¹ ^ 2 * c x✝¹ * rexp (-al x✝¹ * 0)) = (-1) ^ 2 * c x✝¹ * Polynomial.eval (0 0) (Hp (al x✝¹) (4 - (↑a + ↑b + 2 * ↑d))) * Polynomial.eval (0 1) (Hp (al x✝¹) (↑a + ↑b + 2 * ↑d)) * rexp (-al x✝¹ * ss 0) -/ fin_cases a <;> fin_cases b <;> fin_cases d <;> simp [Hp, dl] <;> ring
lemma Rep.hh (h : Rep z r) (c a b) : Ap (fun n o => HH (TT n fun k => Gk c (ss k)) (z n o) a b) fun n o => -GG c (r n o) a b :=
  ((h.t2 c a b).c (-1)).eq (fun n o => by simp [HH, TT, bv]; congr! 1; ring) (by simp)
end BL
end

/-! # The pair inequality, with a cutoff on the local density -/
noncomputable section
namespace BL
open MeasureTheory Real Filter Topology Finset UnitAddTorus
@[fun_prop] lemma pt_c {N} (i : Fin N) : Continuous fun x : Cf N => pt x i := by unfold pt; /-> ⊢ Continuous fun x a => x (i, a) -/ fun_prop
instance : Measure.IsAddHaarMeasure (volume : Measure T2) := Measure.pi.isAddHaarMeasure _
instance : Measure.IsNegInvariant (volume : Measure T2) := by
  have : Measure.Regular (volume : Measure T2) := inferInstance
  exact @Measure.IsAddHaarMeasure.isNegInvariant_of_regular T2 _ _ _ _ _ volume (Measure.pi.isAddHaarMeasure _) _ this
def NP (n : ℕ) := 4*n^2
abbrev St (n : ℕ) := Sm (LL (ln n) (NP n))
structure Om (n : ℕ) where
  (i j : Fin (NP n))
  x : Cf (NP n)
structure Oy (n : ℕ) where
  (i j : Fin (NP n))
  x : Cf (NP n)
  y : T2
  ne : i ≠ j
lemma exnr (n) (z : T2) : ∃ r, Φ (ln n) r = z ∧ ∀ a, |r a| ≤ 0.6 * (sd a * nn n) := by
  obtain ⟨r, rfl⟩ := (Φ_oq (ln n)).surjective z
  --> r : Fin 2 → ℝ  ⊢ ∃ r_1, (Φ (ln n)) r_1 = (Φ (ln n)) r ∧ ∀ (a : Fin 2), |r_1 a| ≤ 0.6 * (sd a * nn n)
  refine ⟨fun a => ln n a * (r a / ln n a - round (r a / ln n a)), ?_, fun a => ?_⟩
  --> ⊢ ((Φ (ln n)) fun a => ↑(ln n a) * (r a / ↑(ln n a) - ↑(round (r a / ↑(ln n a))))) = (Φ (ln n)) r
  · ext a; /-> a : Fin 2  ⊢ (Φ (ln n)) (fun a => ↑(ln n a) * (r a / ↑(ln n a) - ↑(round (r a / ↑(ln n a))))) a = (Φ (ln n)) r a -/ simp [Φ, (ln n a).2.ne']
  --> a : Fin 2
  --> ⊢ |(fun a => ↑(ln n a) * (r a / ↑(ln n a) - ↑(round (r a / ↑(ln n a))))) a| ≤ 0.6 * (sd a * nn n)
  · have := (ln n a).2
    --> this : 0 < ↑(ln n a)
    grw [abs_mul, abs_sub_round, abs_of_pos this]; /-> ⊢ ↑(ln n a) * (1 / 2) ≤ 0.6 * (sd a * nn n) -/ linarith [ln_eq n a]
def nr (n z) := (exnr n z).choose
lemma nr1 (n z) : Φ (ln n) (nr n z) = z := (exnr n z).choose_spec.1
lemma nr2 (n z a) : |nr n z a| ≤ sd a * nn n := by
  have : |nr n z a| ≤ _ := (exnr n z).choose_spec.2 a
  --> this : |nr n z a| ≤ 0.6 * (sd a * nn n)
  linarith [abs_nonneg (nr n z a)]
lemma rep_nr {Ω : ℕ → Type} (z : ∀ n, Ω n → T2) : Rep z fun n o => nr n (z n o) := fun _ _ => ⟨nr1 _ _, nr2 _ _⟩
def rr (n : ℕ) (i j : Fin (NP n)) (x : Cf (NP n)) : R2 := if i < j then nr n (pt x i - pt x j) else -nr n (pt x j - pt x i)
lemma rr_ok (n i j x) : Φ (ln n) (rr n i j x) = pt x i - pt x j ∧ ∀ a, |rr n i j x a| ≤ sd a * nn n := by
  unfold rr; /-> ⊢ (Φ (ln n)) (if i < j then nr n (pt x i - pt x j) else -nr n (pt x j - pt x i)) = pt x i - pt x j ∧ ∀ (a : Fin 2), |(if i < j then nr n (pt x i - pt x j) else -nr n (pt x j - pt x i)) a| ≤ sd a * nn n -/ split_ifs <;> simp [nr1, nr2]
lemma rr_sw {n i j} (h : i ≠ j) (x) : rr n j i x = -rr n i j x := by
  rcases h.lt_or_gt with h | h <;> simp [rr, h, h.not_gt]
@[simp] lemma ss_neg (r) : ss (-r) = ss r := by simp [ss]
lemma repM : Rep (fun n (o : Om n) => pt o.x o.i - pt o.x o.j) fun n o => rr n o.i o.j o.x := fun _ _ => rr_ok ..
lemma repY : Rep (fun n (o : Oy n) => pt o.x o.i - pt o.x o.j) fun n o => rr n o.i o.j o.x := fun _ _ => rr_ok ..
lemma Bd1 {n} (U : St n) (x) : 1 ≤ Bd U x := le_add_of_nonneg_right (sum_nonneg fun _ _ => add_nonneg (sq_nonneg _) (Gam_nn _ _))
lemma Bd0 {n} (U : St n) (x) : 0 < Bd U x := one_pos.trans_le (Bd1 U x)
lemma BdA {n} (U : St n) (x) : |1| ≤ Bd U x := by simpa using Bd1 U x
lemma BdW {n} (U : St n) (i j x a b) : |WW U i j x a b| ≤ Bd U x ∧ |WW U i j x a b^2| ≤ Bd U x := by
  have := Bd_ge U x (i,a) (j,b)
  --> this : 1 + ((D (bv (j, b))) U) x ^ 2 + ((D (bv (i, a))) ((D (bv (j, b))) U)) x ^ 2 ≤ Bd U x
  simp only [bv_pv, WW, abs_le] at this ⊢
  --> this : 1 + ((D (pv j (bv b))) U) x ^ 2 + ((D (pv i (bv a))) ((D (pv j (bv b))) U)) x ^ 2 ≤ Bd U x
  --> ⊢ (-Bd U x ≤ ((D (pv i (bv a))) ((D (pv j (bv b))) U)) x ∧ ((D (pv i (bv a))) ((D (pv j (bv b))) U)) x ≤ Bd U x) ∧ -Bd U x ≤ ((D (pv i (bv a))) ((D (pv j (bv b))) U)) x ^ 2 ∧ ((D (pv i (bv a))) ((D (pv j (bv b))) U)) x ^ 2 ≤ Bd U x
  refine ⟨⟨?_, ?_⟩, ?_, ?_⟩ <;> nlinarith
lemma BdU {n} (U : St n) (i j x a b) : |D (pv i (bv a)) U x| ≤ Bd U x ∧ |D (pv i (bv a)) U x * D (pv j (bv b)) U x| ≤ Bd U x := by
  have := Bd_ge U x (i,a) (j,b); have k := Bd_ge U x (i,a) (i,a)
  --> this : 1 + ((D (bv (j, b))) U) x ^ 2 + ((D (bv (i, a))) ((D (bv (j, b))) U)) x ^ 2 ≤ Bd U x
  --> k : 1 + ((D (bv (i, a))) U) x ^ 2 + ((D (bv (i, a))) ((D (bv (i, a))) U)) x ^ 2 ≤ Bd U x
  simp only [bv_pv, abs_le] at this k ⊢
  --> this : 1 + ((D (pv j (bv b))) U) x ^ 2 + ((D (pv i (bv a))) ((D (pv j (bv b))) U)) x ^ 2 ≤ Bd U x
  --> k : 1 + ((D (pv i (bv a))) U) x ^ 2 + ((D (pv i (bv a))) ((D (pv i (bv a))) U)) x ^ 2 ≤ Bd U x
  --> ⊢ (-Bd U x ≤ ((D (pv i (bv a))) U) x ∧ ((D (pv i (bv a))) U) x ≤ Bd U x) ∧ -Bd U x ≤ … ∧ ((D (pv i (bv a))) U) x * ((D (pv j (bv b))) U) x ≤ Bd U x
  refine ⟨⟨?_, ?_⟩, ?_, ?_⟩ <;> nlinarith [sq_nonneg (D (pv i (bv a)) U x + D (pv j (bv b)) U x), sq_nonneg (D (pv i (bv a)) U x - D (pv j (bv b)) U x)]

lemma int_Co (l : Fin 2 → Pos) (m) (z : T2) : ∫ y, Co l m (z-y) = if m = 0 then 1 else 0 := by
  rw [integral_sub_left_eq_self]; split_ifs with h
  --> h : m = 0  ⊢ ∫ (x : Tor (Fin 2)), (Co l m) x = 1
  · simp [h]
  --> h : ¬m = 0  ⊢ ∫ (x : Tor (Fin 2)), (Co l m) x = 0
  obtain ⟨a, h⟩ := Function.ne_iff.1 h
  --> a : Fin 2;  h : m a ≠ 0 a
  simpa [bv, kv, show m a ≠ 0 from h, (l a).2.ne', ← In_eq] using In_D (bv a) (Si l m)
lemma int_CC (l : Fin 2 → Pos) (m k) (z w : T2) : ∫ y, Co l m (z-y) * Co l k (w-y) =
    (if k = m then Co l m (z-w) / 2 else 0) + (if k = -m then Co l m (z-w) / 2 else 0) := by
  have c m : In (Co l m) = if m = 0 then 1 else 0 := by rw [← int_Co l m 0, integral_sub_left_eq_self]; /-> ⊢ In (Co l m) = ∫ (x : Tor (Fin 2)), (Co l m) x -/ rfl
  have s m : In (Si l m) = 0 := by
    by_cases h : m = 0
    --> h : m = 0
    · simp [h, In_eq, Si_ap, mFourier_zero]
    --> h : ¬m = 0
    obtain ⟨a, h⟩ := Function.ne_iff.1 h
    --> a : Fin 2;  h : m a ≠ 0 a
    simpa [bv, kv, show m a ≠ 0 from h, (l a).2.ne'] using In_D (bv a) (Co l m)
  trans In ((Co l m (z-w)/2) • (Co l (k + -m) + Co l (k+m)) + (Si l m (z-w)/2) • (Si l (k + -m) - Si l (k+m)))
  --> ⊢ … = In (((Co l m) (z - w) / 2) • (Co l (k + -m) + Co l (k + m)) + ((Si l m) (z - w) / 2) • (Si l (k + -m) - Si l (k + m)))
  · rw [In_eq, ← integral_sub_left_eq_self _ volume w]; congr! 2 with y
    --> y : T2  ⊢ (Co l m) (z - (w - y)) * (Co l k) (w - (w - y)) = … y
    simp [← sub_add, Co_ap, Si_ap, mFourier_add, mFourier_neg, mF_add]; ring
  --> ⊢ In (((Co l m) (z - w) / 2) • (Co l (k + -m) + Co l (k + m)) + ((Si l m) (z - w) / 2) • (Si l (k + -m) - Si l (k + m))) = …
  · simp [c, s, add_eq_zero_iff_eq_neg]
def om (γ s : ℝ) := γ/π * exp (-γ * s)
lemma om_pos {γ : ℝ} (h : 0 < γ) (s) : 0 < om γ s := by unfold om; /-> ⊢ 0 < γ / π * rexp (-γ * s) -/ positivity
lemma gW_int (n) {γ : ℝ} (h : 0 < γ) (z w : T2) : ∫ y, gW n (2*γ) 0 0 (z-y) = π/(2*γ)/Ar n ∧
    ∫ y, gW n (2*γ) 0 0 (z-y) * gW n (2*γ) 0 0 (w-y) = π/(4*γ)/Ar n * gW n γ 0 0 (z-w) := by
  have e α x : gW n α 0 0 x = ∑ m ∈ Z2 n, gk α (ss (kv (ln n) m)) / Ar n * Co (ln n) m x := by simp [gW, TW, Co]
  have z m : m ∈ Z2 n ↔ ∀ a, |m a| ≤ ⌈(ln n a : ℝ)^2⌉ := by simp [Z2, ZZ, abs_le]
  --> ⊢ ∫ (y : Tor (Fin 2)), (gW n (2 * γ) 0 0) (z✝ - y) = π / (2 * γ) / Ar n ∧ ∫ (y : Tor (Fin 2)), (gW n (2 * γ) 0 0) (z✝ - y) * (gW n (2 * γ) 0 0) (w - y) = π / (4 * γ) / Ar n * (gW n γ 0 0) (z✝ - w)
  constructor
  --> ⊢ ∫ (y : Tor (Fin 2)), (gW n (2 * γ) 0 0) (z✝ - y) = π / (2 * γ) / Ar n
  · have : 0 ∈ Z2 n := (z 0).2 fun a => Int.ceil_nonneg (sq_nonneg _)
    simp only [e]; rw [integral_finset_sum _ fun _ _ => ci]; /-> ⊢ ∑ i ∈ Z2 n, ∫ (a : Tor (Fin 2)), gk (2 * γ) (ss (kv (ln n) i)) / Ar n * (Co (ln n) i) (z✝ - a) = π / (2 * γ) / Ar n -/ simp [integral_const_mul, int_Co, this, gk, ss, kv]
  --> ⊢ ∫ (y : Tor (Fin 2)), (gW n (2 * γ) 0 0) (z✝ - y) * (gW n (2 * γ) 0 0) (w - y) = π / (4 * γ) / Ar n * (gW n γ 0 0) (z✝ - w)
  simp only [e, sum_mul_sum]; rw [integral_finset_sum _ fun _ _ => ci, mul_sum]
  --> ⊢ ∑ i ∈ Z2 n, ∫ (a : Tor (Fin 2)), ∑ j ∈ Z2 n, gk (2 * γ) (ss (kv (ln n) i)) / Ar n * (Co (ln n) i) (z✝ - a) * (gk (2 * γ) (ss (kv (ln n) j)) / Ar n * (Co (ln n) j) (w - a)) = ∑ i ∈ Z2 n, π / (4 * γ) / Ar n * (gk γ (ss (kv (ln n) i)) / Ar n * (Co (ln n) i) (z✝ - w))
  refine sum_congr rfl fun m hm => ?_
  --> m : Fin 2 → ℤ;  hm : m ∈ Z2 n
  --> ⊢ ∫ (a : Tor (Fin 2)), ∑ j ∈ Z2 n, gk (2 * γ) (ss (kv (ln n) m)) / Ar n * (Co (ln n) m) (z✝ - a) * … = π / (4 * γ) / Ar n * (gk γ (ss (kv (ln n) m)) / Ar n * (Co (ln n) m) (z✝ - w))
  have : -m ∈ Z2 n := by simpa [z] using hm
  rw [integral_finset_sum _ fun _ _ => ci]
  --> ⊢ ∑ i ∈ Z2 n, ∫ (a : Tor (Fin 2)), … * (gk (2 * γ) (ss (kv (ln n) i)) / Ar n * (Co (ln n) i) (w - a)) = …
  simp only [mul_mul_mul_comm _ (Co (ln n) m _), integral_const_mul, int_CC]
  --> ⊢ ∑ x ∈ Z2 n, … * (gk (2 * γ) (ss (kv (ln n) x)) / Ar n) * ((if x = m then (Co (ln n) m) (z✝ - w) / 2 else 0) + if x = -m then (Co (ln n) m) (z✝ - w) / 2 else 0) = …
  simp [mul_add, sum_add_distrib, hm, this, show kv (ln n) (-m) = -kv (ln n) m by ext; /-> x✝ : Fin 2  ⊢ kv (ln n) (-m) x✝ = (-kv (ln n) m) x✝ -/ simp [kv, neg_div]]
  --> ⊢ … * (gk (2 * γ) (ss (kv (ln n) m)) / Ar n) * ((Co (ln n) m) (z✝ - w) / 2) + gk (2 * γ) (ss (kv (ln n) m)) / Ar n * (gk (2 * γ) (ss (kv (ln n) m)) / Ar n) * ((Co (ln n) m) (z✝ - w) / 2) = …
  generalize ss _ = q
  --> q : ℝ
  --> ⊢ gk (2 * γ) q / Ar n * (gk (2 * γ) q / Ar n) * ((Co (ln n) m) (z✝ - w) / 2) + gk (2 * γ) q / Ar n * (gk (2 * γ) q / Ar n) * ((Co (ln n) m) (z✝ - w) / 2) = π / (4 * γ) / Ar n * (gk γ q / Ar n * (Co (ln n) m) (z✝ - w))
  unfold gk; rw [show -(1/(4*γ))*q = -(1/(4*(2*γ)))*q + -(1/(4*(2*γ)))*q by ring, exp_add]; /-> ⊢ π / (2 * γ) * rexp (-(1 / (4 * (2 * γ))) * q) / Ar n * (π / (2 * γ) * rexp (-(1 / (4 * (2 * γ))) * q) / Ar n) * ((Co (ln n) m) (z✝ - w) / 2) + π / (2 * γ) * rexp (-(1 / (4 * (2 * γ))) * q) / Ar n * (π / (2 * γ) * rexp (-(1 / (4 * (2 * γ))) * q) / Ar n) * ((Co (ln n) m) (z✝ - w) / 2) = π / (4 * γ) / Ar n * (π / γ * (rexp (-(1 / (4 * (2 * γ))) * q) * rexp (-(1 / (4 * (2 * γ))) * q)) / Ar n * (Co (ln n) m) (z✝ - w)) -/ ring
structure Bump (γ a0 : ℝ) (a : ∀ n, Sm (ln n)) : Prop where
  nn : ∀ n z, 0 ≤ a n z
  le : ∀ᶠ n in atTop, ∀ z, a n z ≤ a0
  one : ∀ n z, ∫ y, a n (z-y) = 1/Ar n
  cv' (z w : ∀ n, Om n → T2) (r) (R : Rep (fun n o => z n o - w n o) r) : Ap (fun n o => Ar n * ∫ y, a n (z n o - y) * a n (w n o - y)) fun n o => om γ (ss (r n o))
  ap (z : ∀ n, Oy n → T2) : Ap (fun n o => a n (z n o)) fun n o => om (2*γ) (ss (nr n (z n o)))
  d (z : ∀ n, Oy n → T2) (b) : Ap (fun n o => D (bv b) (a n) (z n o)) fun n o => -4*γ * nr n (z n o) b * om (2*γ) (ss (nr n (z n o)))
def Bump.cv {γ a0 a} (B : Bump γ a0 a) := B.cv' _ _ _ repM
lemma Ng.comp {Ω Ω' : ℕ → Type} {f : ∀ n, Ω n → ℝ} (h : Ng f) (g : ∀ n, Ω' n → Ω n) : Ng fun n o => f n (g n o) := fun p => (h p).mono fun _ h _ => h _
lemma exBump {γ a0 : ℝ} (h : 0 < γ) (h0 : 2*γ/π < a0) : ∃ a, Bump γ a0 a := by
  have h2 : 0 < 2*γ := by linarith
  have A := Ar_pos
  --> A : ∀ (n : ℕ), 0 < Ar n
  choose z0 _ hz using fun n => isCompact_univ.exists_isMinOn Set.univ_nonempty (gW n (2*γ) 0 0).cont.continuousOn
  --> z0 : ℕ → Tor (Fin 2);  h✝ : ∀ (n : ℕ), z0 n ∈ Set.univ
  --> hz : ∀ (n : ℕ), IsMinOn (⇑(gW n (2 * γ) 0 0)) Set.univ (z0 n)
  let e n := max (-gW n (2*γ) 0 0 (z0 n)) 0
  have e0 n : 0 ≤ e n := le_max_right _ _
  have he Ω : Ng (Ω := Ω) fun n _ => e n := ((rep_nr fun n _ => z0 n).gw h2 0 0).1.le fun n o => by
    --> Ω : ℕ → Type;  n : ℕ;  o : Ω n
    --> ⊢ |e n| ≤ |(gW n (2 * γ) 0 0) (z0 n) - Polynomial.eval (nr n (z0 n) 0) (Hp (2 * γ) 0) * Polynomial.eval (nr n (z0 n) 1) (Hp (2 * γ) 0) * rexp (-(2 * γ) * ss (nr n (z0 n)))|
    rw [abs_of_nonneg (e0 n)]; /-> ⊢ e n ≤ |(gW n (2 * γ) 0 0) (z0 n) - Polynomial.eval (nr n (z0 n) 0) (Hp (2 * γ) 0) * Polynomial.eval (nr n (z0 n) 1) (Hp (2 * γ) 0) * rexp (-(2 * γ) * ss (nr n (z0 n)))| -/ exact max_le (le_trans (by simp [Hp, exp_nonneg]) (neg_le_abs _)) (abs_nonneg _)
  let u n := (π/(2*γ) + e n * Ar n)⁻¹
  have u0 n : 0 < u n := by have := A n; /-> this : 0 < Ar n -/ positivity
  have hu Ω : Ap (Ω := Ω) (fun n _ => u n) fun _ _ => 2*γ/π := by
    have : Md (Ω := Ω) fun n _ => u n := (Md.const (π/(2*γ))⁻¹).le fun n _ => by
      --> n : ℕ;  x✝ : Ω n  ⊢ |u n| ≤ (π / (2 * γ))⁻¹
      rw [abs_of_pos (u0 n)]; /-> ⊢ u n ≤ (π / (2 * γ))⁻¹ -/ exact inv_anti₀ (by positivity) (by nlinarith [e0 n, A n])
    exact ⟨((((he Ω).mul md_Ar).mul this).mul (.const (-2*γ/π))).eq fun n _ => by have := A n; have := e0 n; simp only [u]; field_simp; ring, .const _⟩
  let a n := u n • (gW n (2*γ) 0 0 + e n • 1)
  have ap (Ω : ℕ → Type) (z : ∀ n, Ω n → T2) : Ap (fun n o => a n (z n o)) fun n o => om (2*γ) (ss (nr n (z n o))) :=
    ((hu Ω).mul (((rep_nr z).gw h2 0 0).add (he Ω).ap)).eq (by simp [a, mul_add]) (by simp [om, Hp])
  refine ⟨a, fun n z => mul_nonneg (u0 n).le (show 0 ≤ gW n (2*γ) 0 0 z + e n * 1 from ?_), ?_, fun n z => ?_, fun z w r R => ?_, ap _, fun z b => ?_⟩
  --> n : ℕ;  z : Tor (Fin 2)  ⊢ 0 ≤ (gW n (2 * γ) 0 0) z + e n * 1
  · linarith [isMinOn_univ_iff.1 (hz n) z, (le_max_left _ _ : _ ≤ e n)]
  --> ⊢ ∀ᶠ (n : ℕ) in atTop, ∀ (z : Tor (Fin 2)), (a n) z ≤ a0
  · filter_upwards [(ap _ fun _ z => z).1 1, evn 1, evn (1/(a0-2*γ/π))] with n k1 k2 k3 z
    --> n : ℕ;  k1 : ∀ (o : T2), |(a n) o - om (2 * γ) (ss (nr n o))| * ↑n ^ 1 ≤ 1;  k2 : 1 ≤ ↑n
    --> k3 : 1 / (a0 - 2 * γ / π) ≤ ↑n;  z : Tor (Fin 2)
    have k := k1 z
    --> k : |(a n) z - om (2 * γ) (ss (nr n z))| * ↑n ^ 1 ≤ 1
    have : om (2*γ) (ss (nr n z)) ≤ 2*γ/π := mul_le_of_le_one_right (by positivity) (exp_le_one_iff.2 (by nlinarith [ss_nn (nr n z)]))
    grw [← le_abs_self, this] at k; rw [div_le_iff₀ (by linarith)] at k3; /-> k3 : 1 ≤ ↑n * (a0 - 2 * γ / π);  k : ((a n) z - 2 * γ / π) * ↑n ^ 1 ≤ 1 -/ nlinarith
  --> n : ℕ;  z : Tor (Fin 2)  ⊢ ∫ (y : Tor (Fin 2)), (a n) (z - y) = 1 / Ar n
  · simp only [a, ap_smul, ap_add, ap_one]; rw [integral_const_mul, integral_add ci ci, (gW_int n h z z).1]
    --> ⊢ u n * (π / (2 * γ) / Ar n + ∫ (a : Tor (Fin 2)), e n * 1) = 1 / Ar n
    have := A n; have := e0 n; simp [u]; /-> this✝ : 0 < Ar n;  this : 0 ≤ e n  ⊢ (π / (2 * γ) + e n * Ar n)⁻¹ * (π / (2 * γ) / Ar n + e n) = (Ar n)⁻¹ -/ field_simp
  --> z w : (n : ℕ) → Om n → T2;  r : (n : ℕ) → Om n → R2;  R : Rep (fun n o => z n o - w n o) r
  --> ⊢ Ap (fun n o => Ar n * ∫ (y : Tor (Fin 2)), (a n) (z n o - y) * (a n) (w n o - y)) fun n o => om γ (ss (r n o))
  · refine (((hu _).mul (hu _)).mul (((R.gw h 0 0).c (π/(4*γ))).add ((he _).mul ((Md.const (π/γ)).add (md_Ar.mul (he _).md))).ap)).eq (fun n o => ?_) fun n o => ?_
    --> n : ℕ;  o : Om n
    --> ⊢ … = u n * u n * (π / (4 * γ) * (gW n γ 0 0) (z n o - w n o) + e n * (π / γ + Ar n * e n))
    · have k z w : a n z * a n w = u n^2 * (gW n (2*γ) 0 0 z * gW n (2*γ) 0 0 w + e n * gW n (2*γ) 0 0 z + e n * gW n (2*γ) 0 0 w + e n^2) := by simp [a]; /-> ⊢ (u n * (gW n (2 * γ) 0 0) z + u n * e n) * (u n * (gW n (2 * γ) 0 0) w + u n * e n) = … -/ ring
      simp only [k]; rw [integral_const_mul, integral_add ci ci, integral_add ci ci, integral_add ci ci, (gW_int n h _ _).2]
      --> ⊢ Ar n * (u n ^ 2 * (((π / (4 * γ) / Ar n * (gW n γ 0 0) (z n o - w n o) + ∫ (a : Tor (Fin 2)), e n * (gW n (2 * γ) 0 0) (z n o - a)) + ∫ (a : Tor (Fin 2)), e n * (gW n (2 * γ) 0 0) (w n o - a)) + ∫ (a : Tor (Fin 2)), e n ^ 2)) = …
      have := A n
      --> this : 0 < Ar n
      simp only [integral_const_mul, fun z => (gW_int n h z z).1]; simp; field_simp; /-> ⊢ u n ^ 2 * (π * ((gW n γ 0 0) (z n o - w n o) * 2 + 4 * e n + 4 * e n) + Ar n * 4 * γ * e n ^ 2 * 2) = u n ^ 2 * 2 * (π * (gW n γ 0 0) (z n o - w n o) + 4 * e n * (π + Ar n * γ * e n)) -/ ring
    --> n : ℕ;  o : Om n
    --> ⊢ om γ (ss (r n o)) = 2 * γ / π * (2 * γ / π) * (π / (4 * γ) * (Polynomial.eval (r n o 0) (Hp γ 0) * Polynomial.eval (r n o 1) (Hp γ 0) * rexp (-γ * ss (r n o))) + 0)
    · simp [om, Hp]; field_simp; /-> ⊢ 4 = 2 ^ 2 -/ ring
  --> z : (n : ℕ) → Oy n → T2;  b : Fin 2
  --> ⊢ Ap (fun n o => ((D (bv b)) (a n)) (z n o)) fun n o => -4 * γ * nr n (z n o) b * om (2 * γ) (ss (nr n (z n o)))
  · refine ((hu _).mul ((rep_nr z).gw h2 (1-b) b)).eq (fun n o => ?_) fun n o => ?_
    --> n : ℕ;  o : Oy n  ⊢ ((D (bv b)) (a n)) (z n o) = u n * (gW n (2 * γ) (1 - ↑b) ↑b) (z n o)
    · fin_cases b <;> simp [a, D_gW0, D_gW1]
    --> n : ℕ;  o : Oy n
    --> ⊢ … = 2 * γ / π * (Polynomial.eval (nr n (z n o) 0) (Hp (2 * γ) (1 - ↑b)) * Polynomial.eval (nr n (z n o) 1) (Hp (2 * γ) ↑b) * rexp (-(2 * γ) * ss (nr n (z n o))))
    · fin_cases b <;> simp [om, Hp] <;> ring

def vv {N} (i j : Fin N) (a : Fin 2) := pv i (bv a) - pv j (bv a)
lemma vv_pt {N} (i j k : Fin N) (a) : pt (vv i j a) k = (if k = i then bv a else 0) - if k = j then bv a else 0 := by
  rw [← pt_pv, ← pt_pv]; /-> ⊢ pt (vv i j a) k = pt (pv i (bv a)) k - pt (pv j (bv a)) k -/ rfl
abbrev FY := ∀ n, Oy n → ℝ
def Oy.r {n} (o : Oy n) := rr n o.i o.j o.x
def CY (F : ∀ n, Fin (NP n) → Fin (NP n) → T2 → St n) := ∀ n i j v, (Continuous fun p : Cf _ × T2 => F n i j p.2 p.1) ∧ Continuous fun p : Cf _ × T2 => D v (F n i j p.2) p.1
macro "cy" : tactic => `(tactic| (simp only [Pi.add_apply, Pi.smul_apply, Pi.zero_apply, map_zero, ap_zero, map_add, map_smul, D_mul, D_ol, ap_add, ap_mul, ap_smul, ol_ap]; constructor <;> (repeat' with_reducible first | assumption | apply Continuous.fun_add | apply Continuous.fun_mul) <;> fun_prop))
def Jet (f : FY) (f' : Fin 2 → FY) := ∃ F, CY F ∧ Ap (fun n o => F n o.i o.j o.y o.x) f ∧
  ∀ b, Ap (fun n o => 1/2 * D (vv o.i o.j b) (F n o.i o.j o.y) o.x) (f' b)
variable {γ a0 β : ℝ} {a : ∀ n, Sm (ln n)} {U : ∀ n, St n}
def aa (a : ∀ n, Sm (ln n)) (n) (o : Oy n) := a n (pt o.x o.i - o.y) * a n (pt o.x o.j - o.y)
lemma far_ng (h : 0 < γ) (d e r : ∀ n, Oy n → R2) (hr : ∀ n o, Φ (ln n) (r n o) = Φ (ln n) (d n o - e n o) ∧ ∀ b, |r n o b| ≤ sd b * nn n) (b) :
    Ng fun n o => if d n o b - e n o b = r n o b then 0 else exp (-γ * (ss (d n o) + ss (e n o))) := .of fun p =>
  (pg_bd (α := γ * 5e-13) (by positivity) (.X^p)).imp fun C hC n o => by
    --> ⊢ |if d n o b - e n o b = r n o b then 0 else rexp (-γ * (ss (d n o) + ss (e n o)))| * nn n ^ p ≤ C
    refine le_trans ?_ (hC (nn n))
    --> ⊢ … ≤ |Polynomial.eval (nn n) (Polynomial.X ^ p)| * rexp (-(γ * 5e-13) * nn n ^ 2)
    split_ifs with ne
    --> ne : d n o b - e n o b = r n o b
    --> ⊢ |0| * nn n ^ p ≤ |Polynomial.eval (nn n) (Polynomial.X ^ p)| * rexp (-(γ * 5e-13) * nn n ^ 2)
    · rw [abs_zero, zero_mul]; /-> ⊢ 0 ≤ |Polynomial.eval (nn n) (Polynomial.X ^ p)| * rexp (-(γ * 5e-13) * nn n ^ 2) -/ positivity
    --> ne : ¬d n o b - e n o b = r n o b  ⊢ |…| * nn n ^ p ≤ …
    have : Φ (ln n) (d n o - e n o - r n o) = 0 := by rw [map_sub, (hr n o).1, sub_self]
    obtain ⟨m, hm⟩ := (AddCircle.coe_eq_zero_iff _).1 (congrFun this b)
    --> m : ℤ;  hm : m • 1 = (d n o - e n o - r n o) b / ↑(ln n b)
    have L := (ln n b).2
    --> L : 0 < ↑(ln n b)
    rw [eq_div_iff L.ne'] at hm; simp at hm
    --> hm : ↑m * ↑(ln n b) = d n o b - e n o b - r n o b
    have m1 : 1 ≤ |(m:ℝ)| := mod_cast Int.one_le_abs (by rintro rfl; simp at hm; /-> hm : 0 = d n o b - e n o b - r n o b  ⊢ False -/ exact ne (by linarith))
    have h1 := abs_sub (d n o b - e n o b) (r n o b)
    --> h1 : |d n o b - e n o b - r n o b| ≤ |d n o b - e n o b| + |r n o b|
    grw [← hm, abs_mul, abs_of_pos L, ← m1, (hr n o).2 b, ln_eq] at h1
    --> h1 : 1 * (1.000001 * (sd b * nn n)) ≤ |d n o b - e n o b| + sd b * nn n
    have n0 : 0 ≤ nn n := by linarith [nn1 n]
    have h2 : (1e-6 * nn n)^2 ≤ |d n o b - e n o b|^2 := by gcongr 1; /-> ⊢ 1e-6 * nn n ≤ |d n o b - e n o b| -/ nlinarith [sd1 b]
    have h3 (r : R2) : r b^2 ≤ ss r := by fin_cases b <;> simp [ss, sq_nonneg]
    rw [sq_abs] at h2
    --> h2 : (1e-6 * nn n) ^ 2 ≤ (d n o b - e n o b) ^ 2
    rw [abs_exp, mul_comm, Polynomial.eval_pow, Polynomial.eval_X, abs_pow, abs_of_nonneg n0]; gcongr _ * exp ?_
    --> ⊢ -γ * (ss (d n o) + ss (e n o)) ≤ -(γ * 5e-13) * nn n ^ 2
    linear_combination γ * (h2/2 + h3 (d n o) + h3 (e n o) + sq_nonneg (d n o b + e n o b)/2)
lemma Bump.jet (B : Bump γ a0 a) (h : 0 < γ) : Jet (aa a) fun b n o => -2*γ * o.r b * aa a n o := by
  let z n (o : Oy n) := pt o.x o.i - o.y
  let w n (o : Oy n) := pt o.x o.j - o.y
  have k := (B.ap z).mul (B.ap w)
  --> k : Ap (fun n o => (a n) (z n o) * (a n) (w n o)) fun n o => om (2 * γ) (ss (nr n (z n o))) * om (2 * γ) (ss (nr n (w n o)))
  refine ⟨fun n i j y => ol i y (a n) * ol j y (a n), fun _ _ _ _ => by cy, k.symm.2.ap, fun b => .trans ?_ (((repY.md b).ap.c _).mul k.symm)⟩
  --> b : Fin 2
  --> ⊢ Ap (fun n o => 1 / 2 * ((D (vv o.i o.j b)) ((fun n i j y => ol i y (a n) * ol j y (a n)) n o.i o.j o.y)) o.x) fun n o => -2 * γ * rr n o.i o.j o.x b * (om (2 * γ) (ss (nr n (z n o))) * om (2 * γ) (ss (nr n (w n o))))
  have f := far_ng (γ := 2*γ) (by linarith) (fun n o => nr n (z n o)) (fun n o => nr n (w n o)) (fun n o => o.r) (fun n o => ⟨by simp [nr1, Oy.r, rr_ok, z, w], (repY n o).2⟩) b
  --> f : Ng fun n o => if nr n (z n o) b - nr n (w n o) b = o.r b then 0 else rexp (-(2 * γ) * (ss (nr n (z n o)) + ss (nr n (w n o))))
  refine (((((B.d z b).mul (B.ap w)).c (1/2)).add (((B.ap z).mul (B.d w b)).c (-1/2))).add
    ((f.ap.symm.mul (((rep_nr z).md b).ap.add ((((rep_nr w).md b).add (repY.md b)).ap.c (-1)))).c (2*γ*(2*γ/π)^2))).eq (fun n o => ?_) fun n o => ?_
  --> n : ℕ;  o : Oy n
  --> ⊢ … = 1 / 2 * (((D (bv b)) (a n)) (z n o) * (a n) (w n o)) + -1 / 2 * ((a n) (z n o) * ((D (bv b)) (a n)) (w n o)) + 2 * γ * (2 * γ / π) ^ 2 * (0 * (nr n (z n o) b + -1 * (nr n (w n o) b + rr n o.i o.j o.x b)))
  · simp [vv_pt, o.ne, o.ne.symm, D_negv, z, w]; /-> ⊢ 2⁻¹ * (((D (bv b)) (a n)) (pt o.x o.i - o.y) * (a n) (pt o.x o.j - o.y) + -((a n) (pt o.x o.i - o.y) * ((D (bv b)) (a n)) (pt o.x o.j - o.y))) = 2⁻¹ * (((D (bv b)) (a n)) (pt o.x o.i - o.y) * (a n) (pt o.x o.j - o.y)) + -1 / 2 * ((a n) (pt o.x o.i - o.y) * ((D (bv b)) (a n)) (pt o.x o.j - o.y)) -/ ring
  --> n : ℕ;  o : Oy n
  --> ⊢ … = 1 / 2 * (-4 * γ * nr n (z n o) b * om (2 * γ) (ss (nr n (z n o))) * om (2 * γ) (ss (nr n (w n o)))) + -1 / 2 * (om (2 * γ) (ss (nr n (z n o))) * (-4 * γ * nr n (w n o) b * om (2 * γ) (ss (nr n (w n o))))) + 2 * γ * (2 * γ / π) ^ 2 * ((if nr n (z n o) b - nr n (w n o) b = o.r b then 0 else rexp (-(2 * γ) * (ss (nr n (z n o)) + ss (nr n (w n o))))) * (nr n (z n o) b + -1 * (nr n (w n o) b + rr n o.i o.j o.x b)))
  · simp only [om, mul_add (-(2*γ)), exp_add]; split_ifs with e
    --> e : nr n (z n o) b - nr n (w n o) b = o.r b  ⊢ (long)
    · rw [show rr n o.i o.j o.x b = _ from e.symm]; ring
    --> e : ¬nr n (z n o) b - nr n (w n o) b = o.r b  ⊢ (long)
    · ring
lemma Jet.mul {f f' g : _} {g' : Fin 2 → FY} (J : Jet f f') (h : 0 < β) (i j : ℕ)
    (e : ∀ n o, g n o = f n o * ((Hp β i).eval (o.r 0) * (Hp β j).eval (o.r 1) * exp (-β * ss o.r)))
    (e' : ∀ b n o, g' b n o = (f' b n o * (Hp β i).eval (o.r 0) * (Hp β j).eval (o.r 1) + f n o * (Hp β (i+(1-b))).eval (o.r 0) * (Hp β (j+b)).eval (o.r 1)) * exp (-β * ss o.r)) : Jet g g' := by
  obtain ⟨F, cF, k, k'⟩ := J
  --> F : (n : ℕ) → Fin (NP n) → Fin (NP n) → T2 → St n;  cF : CY F
  --> k : Ap (fun n o => (F n o.i o.j o.y) o.x) f
  --> k' : ∀ (b : Fin 2), Ap (fun n o => 1 / 2 * ((D (vv o.i o.j b)) (F n o.i o.j o.y)) o.x) (f' b)
  refine ⟨fun n p q y => F n p q y * pl p q (gW n β i j), fun n i j v => by obtain ⟨_, _⟩ := cF n i j v; cy, (k.mul (repY.gw h i j)).eq (by simp) e, fun b =>
    (((k' b).mul (repY.gw h i j)).add (k.mul (repY.gw h (i+(1-b)) (j+b)))).eq (fun n o => ?_) fun n o => by rw [e', Oy.r]; /-> b : Fin 2;  n : ℕ;  o : Oy n  ⊢ (long) -/ ring⟩
  --> b : Fin 2;  n : ℕ;  o : Oy n
  --> ⊢ 1 / 2 * ((D (vv o.i o.j b)) ((fun n p q y => F n p q y * pl p q (gW n β i j)) n o.i o.j o.y)) o.x = 1 / 2 * ((D (vv o.i o.j b)) (F n o.i o.j o.y)) o.x * (gW n β i j) (pt o.x o.i - pt o.x o.j) + (F n o.i o.j o.y) o.x * (gW n β (i + (1 - ↑b)) (j + ↑b)) (pt o.x o.i - pt o.x o.j)
  fin_cases b <;> simp [vv_pt, o.ne, o.ne.symm, D_addv, D_gW0, D_gW1] <;> ring
def JJ (γ : ℝ) (a : ∀ n, Sm (ln n)) (p : R2 → ℝ) (p' : Fin 2 → R2 → ℝ) := ∀ β > 0, Jet (fun n o => aa a n o * exp (-β * ss o.r) * p o.r)
  fun b n o => aa a n o * exp (-β * ss o.r) * (p' b o.r - 2*(β+γ) * o.r b * p o.r)
lemma JJ.r {p p'} (J : JJ γ a p p') (c) : JJ γ a (fun r => p r * r c) fun b r => p' b r * r c + p r * dl b c := fun β h => by
  --> ⊢ Jet (fun n o => aa a n o * rexp (-β * ss o.r) * (fun r => p r * r c) o.r) fun b n o => aa a n o * rexp (-β * ss o.r) * ((fun b r => p' b r * r c + p r * dl b c) b o.r - 2 * (β + γ) * o.r b * (fun r => p r * r c) o.r)
  have e s : exp (-β*s) = exp (-(β/2)*s) * exp (-(β/2)*s) := by rw [← exp_add]; /-> ⊢ rexp (-β * s) = rexp (-(β / 2) * s + -(β / 2) * s) -/ ring_nf
  obtain ⟨F, cF, k, k'⟩ := J _ (half_pos h)
  --> F : (n : ℕ) → Fin (NP n) → Fin (NP n) → T2 → St n;  cF : CY F
  --> k : Ap (fun n o => (F n o.i o.j o.y) o.x) fun n o => aa a n o * rexp (-(β / 2) * ss o.r) * p o.r
  --> k' : ∀ (b : Fin 2), Ap (fun n o => 1 / 2 * ((D (vv o.i o.j b)) (F n o.i o.j o.y)) o.x) ((fun b n o => aa a n o * rexp (-(β / 2) * ss o.r) * (p' b o.r - 2 * (β / 2 + γ) * o.r b * p o.r)) b)
  refine Jet.mul ⟨(-1/β) • F, fun n i j v => by obtain ⟨_, _⟩ := cF n i j v; cy, k.c (-1/β), fun b => ((k' b).c (-1/β)).eq (fun _ _ => by simp; ring) fun _ _ => rfl⟩ (half_pos h) (1-c) c (fun n o => ?_) fun b n o => ?_
  --> n : ℕ;  o : Oy n
  --> ⊢ … = -1 / β * (aa a n o * rexp (-(β / 2) * ss o.r) * p o.r) * (Polynomial.eval (o.r 0) (Hp (β / 2) (1 - ↑c)) * Polynomial.eval (o.r 1) (Hp (β / 2) ↑c) * rexp (-(β / 2) * ss o.r))
  · rw [e]; /-> ⊢ aa a n o * (rexp (-(β / 2) * ss o.r) * rexp (-(β / 2) * ss o.r)) * (fun r => p r * r c) o.r = … -/ fin_cases c <;> simp [Hp] <;> field_simp
  --> b : Fin 2;  n : ℕ;  o : Oy n
  --> ⊢ … = (-1 / β * (fun b n o => aa a n o * rexp (-(β / 2) * ss o.r) * (p' b o.r - 2 * (β / 2 + γ) * o.r b * p o.r)) b n o * Polynomial.eval (o.r 0) (Hp (β / 2) (1 - ↑c)) * Polynomial.eval (o.r 1) (Hp (β / 2) ↑c) + -1 / β * (aa a n o * rexp (-(β / 2) * ss o.r) * p o.r) * Polynomial.eval (o.r 0) (Hp (β / 2) (1 - ↑c + (1 - ↑b))) * Polynomial.eval (o.r 1) (Hp (β / 2) (↑c + ↑b))) * rexp (-(β / 2) * ss o.r)
  · rw [e]; /-> ⊢ aa a n o * (rexp (-(β / 2) * ss o.r) * rexp (-(β / 2) * ss o.r)) * … = … -/ fin_cases c <;> fin_cases b <;> simp [Hp, dl] <;> field_simp <;> ring
def DV (U : ∀ n, St n) (f : FY) := ∃ F : Fin 2 → ∀ n, Fin (NP n) → Fin (NP n) → T2 → St n, (∀ b, CY (F b)) ∧ AB (fun n o => Bd (U n) o.x)
  (fun n o => ∑ b, (D (vv o.i o.j b) (F b n o.i o.j o.y) o.x - 2 * D (vv o.i o.j b) (U n) o.x * F b n o.i o.j o.y o.x)) f
lemma DV.add {f g} (h : DV U f) (k : DV U g) : DV U fun n o => f n o + g n o := by
  obtain ⟨F, cF, h⟩ := h; obtain ⟨G, cG, k⟩ := k
  --> F : Fin 2 → (n : ℕ) → Fin (NP n) → Fin (NP n) → T2 → St n;  cF : ∀ (b : Fin 2), CY (F b)
  --> h : AB (fun n o => Bd (U n) o.x) (fun n o => ∑ b, (((D (vv o.i o.j b)) (F b n o.i o.j o.y)) o.x - 2 * ((D (vv o.i o.j b)) (U n)) o.x * (F b n o.i o.j o.y) o.x)) f
  --> G : Fin 2 → (n : ℕ) → Fin (NP n) → Fin (NP n) → T2 → St n;  cG : ∀ (b : Fin 2), CY (G b)
  --> k : AB (fun n o => Bd (U n) o.x) (fun n o => ∑ b, (((D (vv o.i o.j b)) (G b n o.i o.j o.y)) o.x - 2 * ((D (vv o.i o.j b)) (U n)) o.x * (G b n o.i o.j o.y) o.x)) g
  exact ⟨F+G, fun b => fun n i j v => by obtain ⟨_, _⟩ := cG b n i j v; obtain ⟨_, _⟩ := cF b n i j v; cy, (h.add k).eq (fun _ _ => by simp; ring) fun _ _ => rfl⟩
lemma DV.c {f} (h : DV U f) (c : ℝ) : DV U fun n o => c * f n o := by
  obtain ⟨F, cF, h⟩ := h
  --> F : Fin 2 → (n : ℕ) → Fin (NP n) → Fin (NP n) → T2 → St n;  cF : ∀ (b : Fin 2), CY (F b)
  --> h : AB (fun n o => Bd (U n) o.x) (fun n o => ∑ b, (((D (vv o.i o.j b)) (F b n o.i o.j o.y)) o.x - 2 * ((D (vv o.i o.j b)) (U n)) o.x * (F b n o.i o.j o.y) o.x)) f
  exact ⟨c • F, fun b => fun n i j v => by obtain ⟨_, _⟩ := cF b n i j v; cy, ((Ap.const c).ab h).eq (fun _ _ => by simp; ring) fun _ _ => rfl⟩
lemma DV.eq {f g} (h : DV U f) (e : ∀ n o, g n o = f n o) : DV U g := by rwa [funext₂ e]
lemma DV.zero : DV U fun _ _ => 0 := ⟨0, fun _ _ _ _ _ => by cy, by simpa [AB] using Ap.const 0⟩
lemma DV.sum {κ} (s : Finset κ) {f : κ → FY} (h : ∀ t ∈ s, DV U (f t)) : DV U fun n o => ∑ t ∈ s, f t n o := by
  induction s using Finset.cons_induction with
  --> h : ∀ t ∈ ∅, DV U (f t)  ⊢ DV U fun n o => ∑ t ∈ ∅, f t n o
  | empty => exact .zero
  --> a : κ;  h✝ : a ∉ s;  ih : (∀ t ∈ s, DV U (f t)) → DV U fun n o => ∑ t ∈ s, f t n o
  --> h : ∀ t ∈ cons a s h✝, DV U (f t)  ⊢ DV U fun n o => ∑ t ∈ cons a s h✝, f t n o
  | cons a s _ ih => simpa only [sum_cons] using (h a (by simp)).add (ih fun t ht => h t (by simp [ht]))
def Ww {n} (U : St n) (i j : Fin (NP n)) (x : Cf (NP n)) : M2 := fun a b => WW U i i x a b - WW U i j x a b + (WW U j j x a b - WW U j i x a b)
def ww {n} (U : St n) (i j : Fin (NP n)) (x : Cf (NP n)) : R2 := fun a => D (vv i j a) U x
lemma ab_Ww {Ω : ℕ → Type} (U : ∀ n, St n) (i j : ∀ n, Ω n → Fin (NP n)) (x : ∀ n, Ω n → Cf (NP n)) (a b) :
    AB (fun n o => Bd (U n) (x n o)) (fun n o => Ww (U n) (i n o) (j n o) (x n o) a b / 4) fun n o => Ww (U n) (i n o) (j n o) (x n o) a b / 4 := .of fun n o => by
  --> ⊢ |Ww (U n) (i n o) (j n o) (x n o) a b / 4| ≤ Bd (U n) (x n o)
  have k i j := abs_le.1 (BdW (U n) i j (x n o) a b).1
  --> k : ∀ (i j : Fin (NP n)), -Bd (U n) (x n o) ≤ WW (U n) i j (x n o) a b ∧ WW (U n) i j (x n o) a b ≤ Bd (U n) (x n o)
  simp only [abs_le, Ww]; /-> ⊢ -Bd (U n) (x n o) ≤ (WW (U n) (i n o) (i n o) (x n o) a b - WW (U n) (i n o) (j n o) (x n o) a b + (WW (U n) (j n o) (j n o) (x n o) a b - WW (U n) (j n o) (i n o) (x n o) a b)) / 4 ∧ (WW (U n) (i n o) (i n o) (x n o) a b - WW (U n) (i n o) (j n o) (x n o) a b + (WW (U n) (j n o) (j n o) (x n o) a b - WW (U n) (j n o) (i n o) (x n o) a b)) / 4 ≤ Bd (U n) (x n o) -/ constructor <;> linarith [k (i n o) (i n o), k (i n o) (j n o), k (j n o) (i n o), k (j n o) (j n o)]
lemma Jet.dv {f f'} (J : Jet f f') (U : ∀ n, St n) (b c) : (DV U fun n o => f' b n o - f n o * ww (U n) o.i o.j o.x b) ∧
    DV U fun n o => (f' b n o - f n o * ww (U n) o.i o.j o.x b) * ww (U n) o.i o.j o.x c + f n o * Ww (U n) o.i o.j o.x b c / 2 := by
  obtain ⟨F, cF, k, k'⟩ := J
  --> F : (n : ℕ) → Fin (NP n) → Fin (NP n) → T2 → St n;  cF : CY F
  --> k : Ap (fun n o => (F n o.i o.j o.y) o.x) f
  --> k' : ∀ (b : Fin 2), Ap (fun n o => 1 / 2 * ((D (vv o.i o.j b)) (F n o.i o.j o.y)) o.x) (f' b)
  have w1 b := AB.of (B := fun n (o : Oy n) => Bd (U n) o.x) (f := fun n o => ww (U n) o.i o.j o.x b / 2) fun n o => by
    --> n : ℕ;  o : Oy n  ⊢ |ww (U n) o.i o.j o.x b / 2| ≤ Bd (U n) o.x
    have k i := abs_le.1 (BdU (U n) i i o.x b b).1
    --> k : ∀ (i : Fin (NP n)), -Bd (U n) o.x ≤ ((D (pv i (bv b))) (U n)) o.x ∧ ((D (pv i (bv b))) (U n)) o.x ≤ Bd (U n) o.x
    simp only [abs_le, ww, vv, D_subv, ap_sub]; /-> ⊢ -Bd (U n) o.x ≤ (((D (pv o.i (bv b))) (U n)) o.x - ((D (pv o.j (bv b))) (U n)) o.x) / 2 ∧ (((D (pv o.i (bv b))) (U n)) o.x - ((D (pv o.j (bv b))) (U n)) o.x) / 2 ≤ Bd (U n) o.x -/ constructor <;> linarith [k o.i, k o.j]
  --> w1 : ∀ (b : Fin 2), AB (fun n o => Bd (U n) o.x) (fun n o => ww (U n) o.i o.j o.x b / 2) fun n o => ww (U n) o.i o.j o.x b / 2
  have w2 := AB.of (B := fun n (o : Oy n) => Bd (U n) o.x) (f := fun n o => ww (U n) o.i o.j o.x b * ww (U n) o.i o.j o.x c / 4) fun n o => by
    --> n : ℕ;  o : Oy n  ⊢ |ww (U n) o.i o.j o.x b * ww (U n) o.i o.j o.x c / 4| ≤ Bd (U n) o.x
    have k i j := abs_le.1 (BdU (U n) i j o.x b c).2
    --> k : ∀ (i j : Fin (NP n)), -Bd (U n) o.x ≤ ((D (pv i (bv b))) (U n)) o.x * ((D (pv j (bv c))) (U n)) o.x ∧ ((D (pv i (bv b))) (U n)) o.x * ((D (pv j (bv c))) (U n)) o.x ≤ Bd (U n) o.x
    simp only [abs_le, ww, vv, D_subv, ap_sub]; /-> ⊢ -Bd (U n) o.x ≤ (((D (pv o.i (bv b))) (U n)) o.x - ((D (pv o.j (bv b))) (U n)) o.x) * (((D (pv o.i (bv c))) (U n)) o.x - ((D (pv o.j (bv c))) (U n)) o.x) / 4 ∧ (((D (pv o.i (bv b))) (U n)) o.x - ((D (pv o.j (bv b))) (U n)) o.x) * (((D (pv o.i (bv c))) (U n)) o.x - ((D (pv o.j (bv c))) (U n)) o.x) / 4 ≤ Bd (U n) o.x -/ constructor <;> linarith [k o.i o.i, k o.j o.j, k o.i o.j, k o.j o.i]
  --> w2 : AB (fun n o => Bd (U n) o.x) (fun n o => ww (U n) o.i o.j o.x b * ww (U n) o.i o.j o.x c / 4) fun n o => ww (U n) o.i o.j o.x b * ww (U n) o.i o.j o.x c / 4
  constructor
  --> ⊢ DV U fun n o => f' b n o - f n o * ww (U n) o.i o.j o.x b
  · refine ⟨fun d => (dl d b / 2) • F, fun _ => fun n i j v => by obtain ⟨_, _⟩ := cF n i j v; cy, (((k' b).ab (.of fun n o => BdA _ _)).add ((k.c (-2)).ab (w1 b))).eq (fun n o => ?_) fun n o => by ring⟩
    --> n : ℕ;  o : Oy n
    --> ⊢ ∑ b_1, (((D (vv o.i o.j b_1)) ((fun d => (dl d b / 2) • F) b_1 n o.i o.j o.y)) o.x - 2 * ((D (vv o.i o.j b_1)) (U n)) o.x * ((fun d => (dl d b / 2) • F) b_1 n o.i o.j o.y) o.x) = 1 / 2 * ((D (vv o.i o.j b)) (F n o.i o.j o.y)) o.x * 1 + -2 * (F n o.i o.j o.y) o.x * (ww (U n) o.i o.j o.x b / 2)
    fin_cases b <;> simp [dl, ww] <;> ring
  --> ⊢ DV U fun n o => (f' b n o - f n o * ww (U n) o.i o.j o.x b) * ww (U n) o.i o.j o.x c + f n o * Ww (U n) o.i o.j o.x b c / 2
  · refine ⟨fun d n i j y => (dl d b / 2) • (F n i j y * D (vv i j c) (U n)), fun _ => fun n i j v => by obtain ⟨_, _⟩ := cF n i j v; cy, (((((k' b).c 2).ab (w1 c)).add ((k.c (-4)).ab w2)).add
      ((k.c 2).ab (ab_Ww U @Oy.i @Oy.j @Oy.x b c))).eq (fun n o => ?_) fun n o => by ring⟩
    --> n : ℕ;  o : Oy n  ⊢ (long)
    have : Ww (U n) o.i o.j o.x b c = D (vv o.i o.j b) (D (vv o.i o.j c) (U n)) o.x := by simp [Ww, WW, vv, D_subv]; ring
    rw [this]; fin_cases b <;> simp [dl, ww] <;> ring
def Dh (α m n F s : ℝ) := (2-2*α*s)*(2*F+3*m-n) - 2*α*m*s*(4-2*α*s)
def Mq (m n : ℝ) (r : R2) (W : M2) := (m-n) * qf r W + n * ss r * tr W
def PQ (α m n F : ℝ) (r w : R2) (W : M2) := Dh α m n F (ss r) + Mq m n r W / 2 - 2*F*(r 0*w 0+r 1*w 1) - m*(r 0*w 0+r 1*w 1)^2 - n*(r 0*w 1-r 1*w 0)^2
lemma Bump.dv (B : Bump γ a0 a) (h : 0 < γ) (U : ∀ n, St n) (α m k F) (hα : γ < α) :
    DV U fun n o => aa a n o * exp (-(α-γ) * ss o.r) * PQ α m k F o.r (ww (U n) o.i o.j o.x) (Ww (U n) o.i o.j o.x) := by
  have J : JJ γ a (fun _ => 1) fun _ _ => 0 := fun β hb => (B.jet h).mul hb 0 0 (by simp [Hp]) fun b n o => by fin_cases b <;> simp [Hp] <;> ring
  --> J : JJ γ a (fun x => 1) fun x x_1 => 0
  have p := sub_pos.2 hα
  --> p : 0 < α - γ
  refine (DV.sum univ fun b _ => (((J.r b _ p).dv U b b).1.c (2*F+3*m-k)).add <| DV.sum univ fun c _ =>
    ((((((J.r b).r c).r c _ p).dv U b b).1.c (-2*α*m)).add ((((J.r b).r c _ p).dv U b c).2.c (m-k))).add ((((J.r c).r c _ p).dv U b b).2.c k)).eq fun n o => ?_
  --> n : ℕ;  o : Oy n  ⊢ (long)
  generalize exp _ = e
  --> e : ℝ  ⊢ (long)
  simp [dl, PQ, Dh, Mq, ss, qf, tr]; ring

def dn (a : ∀ n, Sm (ln n)) (n) (x : Cf (NP n)) (y : T2) := ∑ k, a n (pt x k - y)
def cut (a : ∀ n, Sm (ln n)) (a0 : ℝ) (nm : Pos) (n i j x y) := nm.1 / max nm.1 (dn a n x y - (a n (pt x i - y) + a n (pt x j - y)) + a0)
variable {nm : Pos}
lemma cut0 (n i j x y) : 0 ≤ cut a a0 nm n i j x y := by have := nm.2; unfold cut; /-> this : 0 < ↑nm  ⊢ 0 ≤ ↑nm / max (↑nm) (dn a n x y - ((a n) (pt x i - y) + (a n) (pt x j - y)) + a0) -/ positivity
lemma cut1 (n i j x y) : cut a a0 nm n i j x y ≤ 1 := div_le_one_of_le₀ (le_max_left _ _) (le_max_of_le_left nm.2.le)

@[fun_prop] lemma cut_c (n i j) {X} [TopologicalSpace X] {x : X → _} {y : X → _} (_ : Continuous x) (_ : Continuous y) : Continuous fun p => cut a a0 nm n i j (x p) (y p) :=
  continuous_const.div (by unfold dn; fun_prop) fun _ => (lt_max_of_lt_left nm.2).ne'
def XX (a : ∀ n, Sm (ln n)) (a0 nm n i j x) := Ar n * ∫ y, cut a a0 nm n i j x y * (a n (pt x i - y) * a n (pt x j - y))
lemma Nn.par {n} {U : St n} {F g : Cf (NP n) → T2 → ℝ} (h : ∀ y, Nn U (F · y)) (k : ∀ x y, F x y ≤ g x y)
    (hF : Continuous fun p : _ × _ => F p.1 p.2) (hg : ∀ x, Continuous (g x)) : Nn U fun x => ∫ y, g x y :=
  (Nn.param hF h).mono fun x => integral_mono (ci (hF.comp (.prodMk_right x))) (ci (hg x)) (k x)
lemma DV.use {f} (h : DV U f) (Q : ∀ n, Fin (NP n) → Fin (NP n) → Cf (NP n) → ℝ) (k : ∀ n o, f n o ≤ aa a n o * Q n o.i o.j o.x) (p : ℕ) :
    ∀ᶠ n : ℕ in atTop, ∀ i j, i ≠ j → Nn (U n) fun x => XX a a0 nm n i j x * Q n i j x + Bd (U n) x / n^p := by
  obtain ⟨F, cF, h⟩ := h
  --> F : Fin 2 → (n : ℕ) → Fin (NP n) → Fin (NP n) → T2 → St n;  cF : ∀ (b : Fin 2), CY (F b)
  --> h : AB (fun n o => Bd (U n) o.x) (fun n o => ∑ b, (((D (vv o.i o.j b)) (F b n o.i o.j o.y)) o.x - 2 * ((D (vv o.i o.j b)) (U n)) o.x * (F b n o.i o.j o.y) o.x)) f
  obtain ⟨q, hq⟩ := md_Ar (Ω := fun _ => Unit)
  --> q : ℕ;  hq : ∀ᶠ (n : ℕ) in atTop, ∀ (o : (fun x => Unit) n), |(fun n x => Ar n) n o| ≤ ↑n ^ q
  filter_upwards [h.use (fun _ _ => Bd0 _ _) (p+q), hq, evn 1] with n h hq n1 i j ne
  --> n : ℕ;  h : ∀ (o : Oy n), … ≤ f n o + Bd (U n) o.x / ↑n ^ (p + q);  hq : ∀ (o : Unit), |Ar n| ≤ ↑n ^ q
  --> n1 : 1 ≤ ↑n;  i j : Fin (NP n);  ne : i ≠ j
  have inv b y x (t : ℝ) : cut a a0 nm n i j (x + Φ (LL (ln n) _) (t • vv i j b)) y = cut a a0 nm n i j x y := by
    have e x : dn a n x y - (a n (pt x i - y) + a n (pt x j - y)) = ∑ k ∈ univ \ {i,j}, a n (pt x k - y) := by simp [dn, ne]
    simp only [cut, e]; congr! 4 with k hk
    --> k : Fin (NP n);  hk : k ∈ univ \ {i, j}
    --> ⊢ (a n) (pt (x + (Φ (LL (ln n) (NP n))) (t • vv i j b)) k - y) = (a n) (pt x k - y)
    simp at hk; /-> hk : ¬k = i ∧ ¬k = j -/ simp [pt_sh, vv_pt, hk]
  --> inv : ∀ (b : Fin 2) (y : T2) (x : Cf (NP n)) (t : ℝ), cut a a0 nm n i j (x + (Φ (LL (ln n) (NP n))) (t • vv i j b)) y = cut a a0 nm n i j x y
  refine ((Nn.par (g := fun x y => cut a a0 nm n i j x y * (a n (pt x i - y) * a n (pt x j - y)) * Q n i j x + Bd (U n) x / n^(p+q))
    (fun y => Nn.sum univ fun b => ibp' (g := fun x => cut a a0 nm n i j x y) (U n) (F b n i j y) _ (by fun_prop) (inv b y)) (fun x y => ?_) ?_ (by fun_prop)).smul (Ar_pos n).le).mono fun x => ?_
  --> x : Cf (NP n);  y : T2
  --> ⊢ ∑ i_1, cut a a0 nm n i j x y * (((D (vv i j i_1)) (F i_1 n i j y)) x - 2 * ((D (vv i j i_1)) (U n)) x * (F i_1 n i j y) x) ≤ cut a a0 nm n i j x y * ((a n) (pt x i - y) * (a n) (pt x j - y)) * Q n i j x + Bd (U n) x / ↑n ^ (p + q)
  · have := Bd0 (U n) x
    --> this : 0 < Bd (U n) x
    have c0 := @cut0 a0 a nm n i j x y
    --> c0 : 0 ≤ cut a a0 nm n i j x y
    have h := h ⟨i,j,x,y,ne⟩; grw [k] at h
    rw [← mul_sum]; dsimp only [aa] at h
    --> h : ∑ b, (((D (vv i j b)) (F b n i j y)) x - 2 * ((D (vv i j b)) (U n)) x * (F b n i j y) x) ≤ (a n) (pt x i - y) * (a n) (pt x j - y) * Q n i j x + Bd (U n) x / ↑n ^ (p + q)
    --> ⊢ cut a a0 nm n i j x y * ∑ i_1, … ≤ …
    grw [h, mul_add, ← mul_assoc]; gcongr; /-> ⊢ cut a a0 nm n i j x y * (Bd (U n) x / ↑n ^ (p + q)) ≤ Bd (U n) x / ↑n ^ (p + q) -/ exact mul_le_of_le_one_left (by positivity) (cut1 ..)
  --> ⊢ Continuous fun p => ∑ i_1, cut a a0 nm n i j p.1 p.2 * (((D (vv i j i_1)) (F i_1 n i j p.2)) p.1 - 2 * ((D (vv i j i_1)) (U n)) p.1 * (F i_1 n i j p.2) p.1)
  · refine continuous_finset_sum _ fun b _ => .fun_mul (by fun_prop) ((cF b n i j _).2.sub (.fun_mul (by fun_prop) (cF b n i j 0).1))
  --> x : Tor (Fin (NP n) × Fin 2)
  --> ⊢ Ar n * ∫ (y : T2), cut a a0 nm n i j x y * ((a n) (pt x i - y) * (a n) (pt x j - y)) * Q n i j x + Bd (U n) x / ↑n ^ (p + q) ≤ …
  · have := Bd0 (U n) x
    --> this : 0 < Bd (U n) x
    rw [integral_add ci ci, integral_mul_const, mul_add, ← mul_assoc]; refine add_le_add le_rfl ?_
    --> ⊢ Ar n * ∫ (a : Tor (Fin 2)), Bd (U n) x / ↑n ^ (p + q) ≤ Bd (U n) x / ↑n ^ p
    simp; grw [le_of_abs_le (hq ()), pow_add]; field_simp; /-> ⊢ 1 ≤ 1 -/ rfl
end BL
end

/-! # One step along the path of potentials -/
noncomputable section
namespace BL
open MeasureTheory Real Filter Topology Finset UnitAddTorus
def dd {N} (i j : Fin N) : ℕ := (i.1+j.1)%2
lemma dd_sw {N} (i j : Fin N) : dd j i = dd i j := by simp [dd, add_comm]
lemma dd2 {N} (i j : Fin N) : dd i j < 2 := Nat.mod_lt _ two_pos
abbrev FS := ∀ n, Fin (NP n) → Cf (NP n) → ℝ
abbrev FP := ∀ n, Fin (NP n) → Fin (NP n) → Cf (NP n) → ℝ
/-- The one-body term `S` plus the pair term `P` has asymptotically nonnegative mean. -/
def NN (U : ∀ n, St n) (S : FS) (P : ℕ → FP) := ∀ p : ℕ, ∀ᶠ n : ℕ in atTop,
  N2 (U n) fun i j x => (if i = j then S n i x else P (dd i j) n i j x) + Bd (U n) x / n^p
variable {U U' : ∀ n, St n} {S S' : FS} {P P' : ℕ → FP} {γ a0 : ℝ} {a : ∀ n, Sm (ln n)} {nm : Pos}
lemma ev2 (U : ∀ n, St n) (p) : ∀ᶠ n : ℕ in atTop, ∀ x, 2 * (Bd (U n) x / n^(p+1)) ≤ Bd (U n) x / n^(p:ℕ) := (evn 2).mono fun n h x => by
  --> ⊢ 2 * (Bd (U n) x / ↑n ^ (p + 1)) ≤ Bd (U n) x / ↑n ^ p
  have := Bd0 (U n) x
  --> this : 0 < Bd (U n) x
  rw [pow_succ]; field_simp; /-> ⊢ 2 ≤ ↑n -/ exact h
lemma NN.of (h : ∀ᶠ n in atTop, N2 (U n) fun i j x => if i = j then S n i x else P (dd i j) n i j x) : NN U S P := fun p =>
  h.mono fun n h => h.mono fun i j x => le_add_of_nonneg_right (by have := Bd0 (U n) x; /-> this : 0 < Bd (U n) x  ⊢ 0 ≤ Bd (U n) x / ↑n ^ p -/ positivity)
lemma NN.add (h : NN U S P) (k : NN U S' P') : NN U (fun n i x => S n i x + S' n i x) fun d n i j x => P d n i j x + P' d n i j x := fun p => by
  --> ⊢ ∀ᶠ (n : ℕ) in atTop, N2 (U n) fun i j x => (if i = j then (fun n i x => S n i x + S' n i x) n i x else (fun d n i j x => P d n i j x + P' d n i j x) (dd i j) n i j x) + Bd (U n) x / ↑n ^ p
  filter_upwards [h (p+1), k (p+1), ev2 U p] with n h k e
  --> n : ℕ
  --> h : N2 (U n) fun i j x => (if i = j then S n i x else P (dd i j) n i j x) + Bd (U n) x / ↑n ^ (p + 1)
  --> k : N2 (U n) fun i j x => (if i = j then S' n i x else P' (dd i j) n i j x) + Bd (U n) x / ↑n ^ (p + 1)
  --> e : ∀ (x : Tor (Fin (NP n) × Fin 2)), 2 * (Bd (U n) x / ↑n ^ (p + 1)) ≤ Bd (U n) x / ↑n ^ p
  --> ⊢ N2 (U n) fun i j x => (if i = j then S n i x + S' n i x else P (dd i j) n i j x + P' (dd i j) n i j x) + Bd (U n) x / ↑n ^ p
  exact (h.add k).mono fun i j x => by split_ifs <;> linarith [e x]
lemma NN.mono (h : NN U S P) (a : ∀ᶠ n in atTop, ∀ i x, S n i x ≤ S' n i x) (b : ∀ d < 2, ∀ n i j x, P d n i j x ≤ P' d n i j x) : NN U S' P' := fun p => by
  --> ⊢ ∀ᶠ (n : ℕ) in atTop, N2 (U n) fun i j x => (if i = j then S' n i x else P' (dd i j) n i j x) + Bd (U n) x / ↑n ^ p
  filter_upwards [h p, a] with n h a
  --> n : ℕ
  --> h : N2 (U n) fun i j x => (if i = j then S n i x else P (dd i j) n i j x) + Bd (U n) x / ↑n ^ p
  --> a : ∀ (i : Fin (NP n)) (x : Cf (NP n)), S n i x ≤ S' n i x
  exact h.mono fun i j x => by split_ifs <;> linarith [a i x, b _ (dd2 i j) n i j x]
lemma NN.ab (h : NN U S P) (a : AB (fun n (o : Om n) => Bd (U n) o.x) (fun n o => S n o.i o.x) fun n o => S' n o.i o.x)
    (b : ∀ d < 2, AB (fun n (o : Om n) => Bd (U n) o.x) (fun n o => P d n o.i o.j o.x) fun n o => P' d n o.i o.j o.x) : NN U S' P' := fun p => by
  --> ⊢ ∀ᶠ (n : ℕ) in atTop, N2 (U n) fun i j x => (if i = j then S' n i x else P' (dd i j) n i j x) + Bd (U n) x / ↑n ^ p
  have B n (o : Om n) := Bd0 (U n) o.x
  --> B : ∀ (n : ℕ) (o : Om n), 0 < Bd (U n) o.x
  filter_upwards [h (p+1), a.use B (p+1), eventually_all.2 fun d : Fin 2 => (b d d.2).use B (p+1), ev2 U p] with n h a b e
  --> n : ℕ
  --> h : N2 (U n) fun i j x => (if i = j then S n i x else P (dd i j) n i j x) + Bd (U n) x / ↑n ^ (p + 1)
  --> a : ∀ (o : Om n), S n o.i o.x ≤ S' n o.i o.x + Bd (U n) o.x / ↑n ^ (p + 1)
  --> b : ∀ (i : Fin 2) (o : Om n), P (↑i) n o.i o.j o.x ≤ P' (↑i) n o.i o.j o.x + Bd (U n) o.x / ↑n ^ (p + 1)
  --> e : ∀ (x : Tor (Fin (NP n) × Fin 2)), 2 * (Bd (U n) x / ↑n ^ (p + 1)) ≤ Bd (U n) x / ↑n ^ p
  exact h.mono fun i j x => by split_ifs <;> linarith [e x, a ⟨i,j,x⟩, b ⟨_, dd2 i j⟩ ⟨i,j,x⟩]
lemma Ap.b {f g} (h : Ap f g) (U : ∀ n, St n) : AB (fun n (o : Om n) => Bd (U n) o.x) f g := (h.ab (.of fun n o => BdA _ _)).eq (by simp) (by simp)
lemma apW {f g : Fin 2 → Fin 2 → _} (h : ∀ a b, Ap (f a b) (g a b)) (U : ∀ n, St n) (i j : ∀ n, Om n → Fin (NP n)) : AB (fun n (o : Om n) => Bd (U n) o.x)
    (fun n o => ∑ a, ∑ b, f a b n o * WW (U n) (i n o) (j n o) o.x a b) fun n o => ∑ a, ∑ b, g a b n o * WW (U n) (i n o) (j n o) o.x a b := by
  have k a b := (h a b).ab (.of fun n o => (BdW (U n) (i n o) (j n o) o.x a b).1)
  --> k : ∀ (a b : Fin 2), AB (fun n o => Bd (U n) o.x) (fun n o => f a b n o * WW (U n) (i n o) (j n o) o.x a b) fun n o => g a b n o * WW (U n) (i n o) (j n o) o.x a b
  simpa using ((k 0 0).add (k 0 1)).add ((k 1 0).add (k 1 1))
def rho : ℝ := 4/(√3*1.000001^2)
lemma rho_pos : 0 < rho := by unfold rho; positivity
lemma ev_rho : ∀ᶠ n in atTop, NP n = rho * Ar n := nn_ev.mono fun n h => by
  --> ⊢ ↑(NP n) = rho * Ar n
  simp only [NP, rho, Ar, ln_eq, h]; simp [sd]; /-> ⊢ 4 * ↑n ^ 2 = 4 / (√3 * 1.000001 ^ 2) * (1.000001 * ↑n * (1.000001 * (√3 * ↑n))) -/ field_simp
lemma sum_if {N} (i : Fin N) (a : ℝ) (f : Fin N → ℝ) : ∑ j, (if i = j then a else f j) = a + ∑ j ∈ univ.erase i, f j := by
  rw [sum_ite, Finset.filter_eq, filter_ne]; /-> ⊢ ∑ x ∈ if i ∈ univ then {i} else ∅, a + ∑ x ∈ univ.erase i, f x = a + ∑ j ∈ univ.erase i, f j -/ simp
lemma Bump.X0 (B : Bump γ a0 a) (n i j x) : 0 ≤ XX a a0 nm n i j x :=
  mul_nonneg (Ar_pos n).le (integral_nonneg fun _ => mul_nonneg (cut0 ..) (mul_nonneg (B.nn ..) (B.nn ..)))
lemma Bump.Xap (B : Bump γ a0 a) (h : 0 < γ) : Ap (fun n (o : Om n) => XX a a0 nm n o.i o.j o.x) fun n o => min (XX a a0 nm n o.i o.j o.x) (om γ (ss (rr n o.i o.j o.x))) := by
  refine ⟨B.cv.1.le fun n o => ?_, B.cv.2.le fun n o => by rw [abs_of_nonneg (le_min (B.X0 ..) (om_pos h _).le)]; /-> n : ℕ;  o : Om n  ⊢ min (XX a a0 nm n o.i o.j o.x) (om γ (ss (rr n o.i o.j o.x))) ≤ om γ (ss (rr n o.i o.j o.x)) -/ simp⟩
  --> n : ℕ;  o : Om n
  --> ⊢ |XX a a0 nm n o.i o.j o.x - …| ≤ |(Ar n * ∫ (y : Tor (Fin 2)), (a n) (pt o.x o.i - y) * (a n) (pt o.x o.j - y)) - om γ (ss (rr n o.i o.j o.x))|
  rw [min_def]; split_ifs with k
  --> k : XX a a0 nm n o.i o.j o.x ≤ om γ (ss (rr n o.i o.j o.x))
  --> ⊢ |XX a a0 nm n o.i o.j o.x - XX a a0 nm n o.i o.j o.x| ≤ …
  · simp
  --> k : ¬XX a a0 nm n o.i o.j o.x ≤ om γ (ss (rr n o.i o.j o.x))
  --> ⊢ |XX a a0 nm n o.i o.j o.x - om γ (ss (rr n o.i o.j o.x))| ≤ …
  rw [abs_of_pos (by linarith)]; refine le_trans (sub_le_sub_right ?_ _) (le_abs_self _)
  --> ⊢ XX a a0 nm n o.i o.j o.x ≤ Ar n * ∫ (y : Tor (Fin 2)), (a n) (pt o.x o.i - y) * (a n) (pt o.x o.j - y)
  exact mul_le_mul_of_nonneg_left (integral_mono ci ci fun y => mul_le_of_le_one_left (mul_nonneg (B.nn ..) (B.nn ..)) (cut1 ..)) (Ar_pos n).le
lemma Bump.row (B : Bump γ a0 a) : ∀ᶠ n in atTop, ∀ i x, ∑ j ∈ univ.erase i, XX a a0 nm n i j x ≤ nm := B.le.mono fun n h i x => by
  --> ⊢ ∑ j ∈ univ.erase i, XX a a0 nm n i j x ≤ ↑nm
  have A := Ar_pos n; have p := nm.2
  --> A : 0 < Ar n;  p : 0 < ↑nm
  simp only [XX, ← mul_sum]; rw [← integral_finset_sum _ fun _ _ => ci]
  --> ⊢ Ar n * ∫ (a_1 : Tor (Fin 2)), ∑ i_1 ∈ univ.erase i, cut a a0 nm n i i_1 x a_1 * ((a n) (pt x i - a_1) * (a n) (pt x i_1 - a_1)) ≤ ↑nm
  trans Ar n * ∫ y, nm * a n (pt x i - y)
  swap; /-> ⊢ Ar n * ∫ (y : Tor (Fin 2)), ↑nm * (a n) (pt x i - y) ≤ ↑nm -/ · rw [integral_const_mul, B.one]; field_simp; rfl
  --> ⊢ … ≤ Ar n * ∫ (y : Tor (Fin 2)), ↑nm * (a n) (pt x i - y)
  refine mul_le_mul_of_nonneg_left (integral_mono ci ci fun y => ?_) A.le
  --> y : Tor (Fin 2)
  --> ⊢ ∑ i_1 ∈ univ.erase i, cut a a0 nm n i i_1 x y * ((a n) (pt x i - y) * (a n) (pt x i_1 - y)) ≤ ↑nm * (a n) (pt x i - y)
  have := B.nn n (pt x i - y)
  --> this : 0 ≤ (a n) (pt x i - y)
  trans ∑ j ∈ univ.erase i, nm / max nm.1 (dn a n x y - a n (pt x i - y)) * (a n (pt x i - y) * a n (pt x j - y))
  --> ⊢ … ≤ ∑ j ∈ univ.erase i, ↑nm / max (↑nm) (dn a n x y - (a n) (pt x i - y)) * ((a n) (pt x i - y) * (a n) (pt x j - y))
  · refine sum_le_sum fun j _ => ?_
    --> j : Fin (NP n);  x✝ : j ∈ univ.erase i
    --> ⊢ cut a a0 nm n i j x y * … ≤ ↑nm / max (↑nm) (dn a n x y - (a n) (pt x i - y)) * ((a n) (pt x i - y) * (a n) (pt x j - y))
    have := B.nn n (pt x j - y)
    --> this : 0 ≤ (a n) (pt x j - y)
    unfold cut; gcongr _ / max _ ?_ * _; /-> ⊢ dn a n x y - (a n) (pt x i - y) ≤ dn a n x y - ((a n) (pt x i - y) + (a n) (pt x j - y)) + a0 -/ linarith [h (pt x j - y)]
  --> ⊢ ∑ j ∈ univ.erase i, ↑nm / max (↑nm) (dn a n x y - (a n) (pt x i - y)) * ((a n) (pt x i - y) * (a n) (pt x j - y)) ≤ ↑nm * (a n) (pt x i - y)
  · rw [← mul_sum, ← mul_sum, sum_erase_eq_sub (mem_univ _), ← dn, div_mul_eq_mul_div, div_le_iff₀ (by positivity), ← mul_assoc]
    --> ⊢ ↑nm * (a n) (pt x i - y) * (dn a n x y - (a n) (pt x i - y)) ≤ ↑nm * (a n) (pt x i - y) * …
    gcongr; /-> ⊢ dn a n x y - (a n) (pt x i - y) ≤ max (↑nm) (dn a n x y - (a n) (pt x i - y)) -/ exact le_max_right _ _
lemma Bump.bad (B : Bump γ a0 a) (h : 0 < γ) (h0 : 0 ≤ a0) (U) {C Q2 Q1 Q0 : ℝ} (hC : 0 ≤ C) (hQ : ∀ m, C * (m * max (m+a0-nm) 0) ≤ Q2*m^2+2*Q1*m+Q0) :
    NN U (fun _ _ _ => Q2 * (γ/π) + (2*Q1 + Q0/rho)) fun _ n i j x => (Q2-C) * om γ (ss (rr n i j x)) + C * min (XX a a0 nm n i j x) (om γ (ss (rr n i j x))) := by
  refine NN.ab (S := fun n i x => Q2 * (Ar n * ∫ y, a n (pt x i - y) * a n (pt x i - y)) + (2*Q1 + Q0/rho))
    (P := fun _ n i j x => (Q2-C) * (Ar n * ∫ y, a n (pt x i - y) * a n (pt x j - y)) + C * XX a a0 nm n i j x) (.of ?_)
    (((((B.cv' (fun n o => pt o.x o.i) (fun n o => pt o.x o.i) (fun _ _ => 0) (by simpa using rep0)).c Q2).add (.const (2*Q1 + Q0/rho))).b U).eq (by simp) (by simp [om])) fun _ _ => ((B.cv.c _).add ((B.Xap h).c _)).b U
  --> ⊢ ∀ᶠ (n : ℕ) in atTop, N2 (U n) fun i j x => if i = j then Q2 * (Ar n * ∫ (y : Tor (Fin 2)), (a n) (pt x i - y) * (a n) (pt x i - y)) + (2 * Q1 + Q0 / rho) else (Q2 - C) * (Ar n * ∫ (y : Tor (Fin 2)), (a n) (pt x i - y) * (a n) (pt x j - y)) + C * XX a a0 nm n i j x
  refine ev_rho.mono fun n hn => Nn.of fun x => ?_
  --> n : ℕ;  hn : ↑(NP n) = rho * Ar n;  x : Tor (Fin (NP n) × Fin 2)
  --> ⊢ 0 ≤ ∑ i, ∑ j, (fun i j x => …) i j x
  have A := Ar_pos n; have R := rho_pos
  --> A : 0 < Ar n;  R : 0 < rho
  trans ∑ i, ∑ j, Ar n * ∫ y, Q2 * (a n (pt x i - y) * a n (pt x j - y)) + dl i j * (2*Q1 * a n (pt x i - y) + Q0/NP n)
    - C * (1 - dl i j) * (a n (pt x i - y) * a n (pt x j - y) - cut a a0 nm n i j x y * (a n (pt x i - y) * a n (pt x j - y)))
  --> ⊢ 0 ≤ ∑ i, ∑ j, Ar n * ∫ (y : Tor (Fin 2)), Q2 * ((a n) (pt x i - y) * (a n) (pt x j - y)) + dl i j * (2 * Q1 * (a n) (pt x i - y) + Q0 / ↑(NP n)) - C * (1 - dl i j) * (… - cut a a0 nm n i j x y * ((a n) (pt x i - y) * (a n) (pt x j - y)))
  · rw [← Fintype.sum_prod_type', ← mul_sum, ← integral_finset_sum _ fun _ _ => ci]
    --> ⊢ 0 ≤ Ar n * ∫ (a_1 : Tor (Fin 2)), ∑ i, (Q2 * ((a n) (pt x i.1 - a_1) * (a n) (pt x i.2 - a_1)) + dl i.1 i.2 * (2 * Q1 * (a n) (pt x i.1 - a_1) + Q0 / ↑(NP n)) - C * (1 - dl i.1 i.2) * ((a n) (pt x i.1 - a_1) * (a n) (pt x i.2 - a_1) - cut a a0 nm n i.1 i.2 x a_1 * ((a n) (pt x i.1 - a_1) * (a n) (pt x i.2 - a_1))))
    refine mul_nonneg A.le (integral_nonneg fun y => ?_)
    --> y : Tor (Fin 2)
    --> ⊢ 0 y ≤ ∑ i, (Q2 * ((a n) (pt x i.1 - y) * (a n) (pt x i.2 - y)) + dl i.1 i.2 * (2 * Q1 * (a n) (pt x i.1 - y) + Q0 / ↑(NP n)) - C * (1 - dl i.1 i.2) * ((a n) (pt x i.1 - y) * (a n) (pt x i.2 - y) - cut a a0 nm n i.1 i.2 x y * ((a n) (pt x i.1 - y) * (a n) (pt x i.2 - y))))
    have m0 : 0 ≤ dn a n x y := sum_nonneg fun _ _ => B.nn ..
    have p := nm.2
    --> p : 0 < ↑nm
    obtain ⟨t, t0, t1, t2⟩ : ∃ t, 0 ≤ t ∧ t * dn a n x y ≤ max (dn a n x y+a0-nm) 0 ∧ ∀ i j, 1 - t ≤ cut a a0 nm n i j x y := by
      refine ⟨1 - nm / max nm.1 (dn a n x y + a0), sub_nonneg.2 (div_le_one_of_le₀ (by simp) (by positivity)), ?_, fun i j => ?_⟩
      --> ⊢ (1 - ↑nm / max (↑nm) (dn a n x y + a0)) * dn a n x y ≤ max (dn a n x y + a0 - ↑nm) 0
      · rw [max_def nm.1]; split_ifs with k
        --> k : ↑nm ≤ dn a n x y + a0
        --> ⊢ (1 - ↑nm / (dn a n x y + a0)) * dn a n x y ≤ max (dn a n x y + a0 - ↑nm) 0
        · have := p.trans_le k
          --> this : 0 < dn a n x y + a0
          refine le_max_of_le_left ?_; field_simp; /-> ⊢ dn a n x y * (dn a n x y + a0 - ↑nm) ≤ (dn a n x y + a0) * (dn a n x y + a0 - ↑nm) -/ nlinarith
        --> k : ¬↑nm ≤ dn a n x y + a0  ⊢ (1 - ↑nm / ↑nm) * dn a n x y ≤ max (dn a n x y + a0 - ↑nm) 0
        · simp [p.ne']
      --> i j : Fin (NP n)  ⊢ 1 - (1 - ↑nm / max (↑nm) (dn a n x y + a0)) ≤ cut a a0 nm n i j x y
      · rw [sub_sub_cancel, cut]; gcongr; /-> ⊢ dn a n x y - ((a n) (pt x i - y) + (a n) (pt x j - y)) ≤ dn a n x y -/ linarith [B.nn n (pt x i - y), B.nn n (pt x j - y)]
    simp only [Fintype.sum_prod_type, Pi.zero_apply]
    --> ⊢ 0 ≤ ∑ x_1, ∑ x_2, (Q2 * ((a n) (pt x x_1 - y) * (a n) (pt x x_2 - y)) + dl x_1 x_2 * (2 * Q1 * (a n) (pt x x_1 - y) + Q0 / ↑(NP n)) - C * (1 - dl x_1 x_2) * ((a n) (pt x x_1 - y) * (a n) (pt x x_2 - y) - cut a a0 nm n x_1 x_2 x y * ((a n) (pt x x_1 - y) * (a n) (pt x x_2 - y))))
    trans ∑ i, ∑ j, ((Q2-C*t) * (a n (pt x i - y) * a n (pt x j - y)) + dl i j * (2*Q1 * a n (pt x i - y) + Q0/NP n))
    --> ⊢ 0 ≤ ∑ i, ∑ j, ((Q2 - C * t) * ((a n) (pt x i - y) * (a n) (pt x j - y)) + dl i j * (2 * Q1 * (a n) (pt x i - y) + Q0 / ↑(NP n)))
    · have k := hQ (dn a n x y); grw [← t1] at k
      --> k : C * (dn a n x y * (t * dn a n x y)) ≤ Q2 * dn a n x y ^ 2 + 2 * Q1 * dn a n x y + Q0
      simp [sum_add_distrib, dl, ← mul_sum, ← sum_mul, hn, mul_div_cancel₀ _ (mul_pos R A).ne']; unfold dn at k; /-> k : C * ((∑ k, (a n) (pt x k - y)) * (t * ∑ k, (a n) (pt x k - y))) ≤ Q2 * (∑ k, (a n) (pt x k - y)) ^ 2 + 2 * Q1 * ∑ k, (a n) (pt x k - y) + Q0  ⊢ 0 ≤ (Q2 - C * t) * ((∑ i, (a n) (pt x i - y)) * ∑ i, (a n) (pt x i - y)) + (2 * Q1 * ∑ i, (a n) (pt x i - y) + Q0) -/ linarith
    --> ⊢ ∑ i, ∑ j, ((Q2 - C * t) * ((a n) (pt x i - y) * (a n) (pt x j - y)) + dl i j * (2 * Q1 * (a n) (pt x i - y) + Q0 / ↑(NP n))) ≤ …
    · refine sum_le_sum fun i _ => sum_le_sum fun j _ => ?_
      --> i : Fin (NP n);  x✝¹ : i ∈ univ;  j : Fin (NP n);  x✝ : j ∈ univ
      --> ⊢ … + … ≤ Q2 * ((a n) (pt x i - y) * (a n) (pt x j - y)) + dl i j * (2 * Q1 * (a n) (pt x i - y) + Q0 / ↑(NP n)) - C * (1 - dl i j) * ((a n) (pt x i - y) * (a n) (pt x j - y) - cut a a0 nm n i j x y * ((a n) (pt x i - y) * (a n) (pt x j - y)))
      have := mul_nonneg hC (mul_nonneg (B.nn n (pt x i - y)) (B.nn n (pt x j - y)))
      --> this : 0 ≤ C * ((a n) (pt x i - y) * (a n) (pt x j - y))
      unfold dl; /-> ⊢ … + (if i = j then 1 else 0) * … ≤ … + (if i = j then 1 else 0) * … - C * (1 - if i = j then 1 else 0) * … -/ split_ifs <;> linarith [mul_nonneg this t0, mul_le_mul_of_nonneg_left (t2 i j) this]
  · refine sum_le_sum fun i _ => sum_le_sum fun j _ => le_of_eq ?_
    --> i : Fin (NP n);  x✝¹ : i ∈ univ;  j : Fin (NP n);  x✝ : j ∈ univ  ⊢ (long)
    rw [integral_sub ci ci, integral_add ci ci]; simp only [integral_const_mul]
    --> ⊢ Ar n * (((Q2 * ∫ (a_1 : Tor (Fin 2)), (a n) (pt x i - a_1) * (a n) (pt x j - a_1)) + dl i j * ∫ (a_1 : Tor (Fin 2)), 2 * Q1 * (a n) (pt x i - a_1) + Q0 / ↑(NP n)) - C * (1 - dl i j) * ∫ (a_1 : Tor (Fin 2)), (a n) (pt x i - a_1) * (a n) (pt x j - a_1) - cut a a0 nm n i j x a_1 * ((a n) (pt x i - a_1) * (a n) (pt x j - a_1))) = …
    rw [integral_sub ci ci, integral_add ci ci, integral_const_mul, B.one]
    --> ⊢ Ar n * (… + dl i j * (2 * Q1 * (1 / Ar n) + ∫ (a : Tor (Fin 2)), Q0 / ↑(NP n)) - C * (1 - dl i j) * ((∫ (a_1 : Tor (Fin 2)), …) - ∫ (a_1 : Tor (Fin 2)), …)) = …
    rcases eq_or_ne i j with rfl | e
    --> ⊢ Ar n * ((Q2 * ∫ (a_1 : Tor (Fin 2)), (a n) (pt x i - a_1) * (a n) (pt x i - a_1)) + dl i i * … - C * (1 - dl i i) * ((∫ (a_1 : Tor (Fin 2)), (a n) (pt x i - a_1) * (a n) (pt x i - a_1)) - ∫ (a_1 : Tor (Fin 2)), cut a a0 nm n i i x a_1 * ((a n) (pt x i - a_1) * (a n) (pt x i - a_1)))) = if i = i then … else (Q2 - C) * (Ar n * ∫ (y : Tor (Fin 2)), (a n) (pt x i - y) * (a n) (pt x i - y)) + C * XX a a0 nm n i i x
    · simp [dl, hn]; /-> ⊢ Ar n * (… + (2 * Q1 * (Ar n)⁻¹ + Q0 / (rho * Ar n))) = Q2 * (Ar n * ∫ (a_1 : Tor (Fin 2)), …) + (2 * Q1 + Q0 / rho) -/ field_simp
    --> e : i ≠ j
    · simp [dl, e, XX]; /-> ⊢ Ar n * (… - C * …) = (Q2 - C) * (Ar n * ∫ (a_1 : Tor (Fin 2)), (a n) (pt x i - a_1) * (a n) (pt x j - a_1)) + C * (Ar n * ∫ (y : T2), cut a a0 nm n i j x y * ((a n) (pt x i - y) * (a n) (pt x j - y))) -/ ring
lemma abMq {m k : ∀ n, Om n → ℝ} (hm : Md m) (hk : Md k) (U : ∀ n, St n) (i j : ∀ n, Om n → Fin (NP n)) : AB (fun n (o : Om n) => Bd (U n) o.x)
    (fun n o => Mq (m n o) (k n o) (rr n o.i o.j o.x) (WW (U n) (i n o) (j n o) o.x)) fun n o => Mq (m n o) (k n o) (rr n o.i o.j o.x) (WW (U n) (i n o) (j n o) o.x) := by
  refine (apW (fun a b => ((((hm.add (hk.mul (.const (-1)))).mul (repM.md a)).mul (repM.md b)).add ((hk.mul repM.mds).mul (.const (dl a b)))).ap) U i j).eq ?_ ?_ <;>
    intro n o <;> simp [Mq, qf, tr, dl] <;> ring
lemma abFr (U : ∀ n, St n) : AB (fun n (o : Om n) => Bd (U n) o.x) (fun _ _ => 0) fun _ _ => 0 := (Ap.const 0).b U
def RS (a b c d : ℝ) := ∀ x y : ℝ, 0 ≤ a + b*(x^2+y^2) + c*x + d*y
variable [Bas]
open Bas
def DH (c m n F : ℕ → ℝ) (s : ℝ) := Gs (fun t => c t + Dh (al t) (m t) (n t) (F t) s) s
lemma mdG (c : ℕ → ℝ) (h : ∀ t < J, γ ≤ al t ∨ c t = 0) : Md fun n (o : Om n) => Gs c (ss (rr n o.i o.j o.x)) / om γ (ss (rr n o.i o.j o.x)) :=
  (Md.const (∑ t ∈ range J, |c t / (γ/π)|)).le fun n o => by
    --> ⊢ |Gs c (ss (rr n o.i o.j o.x)) / om γ (ss (rr n o.i o.j o.x))| ≤ ∑ t ∈ range J, |c t / (γ / π)|
    grw [Gs, sum_div, abs_sum_le_sum_abs]; refine sum_le_sum fun t ht => ?_
    --> t : ℕ;  ht : t ∈ range J
    --> ⊢ |c t * rexp (-al t * ss (rr n o.i o.j o.x)) / om γ (ss (rr n o.i o.j o.x))| ≤ |c t / (γ / π)|
    rcases h t (mem_range.1 ht) with h | h
    --> h : γ ≤ al t
    · rw [om, mul_div_mul_comm, abs_mul, ← exp_sub, abs_exp]
      --> ⊢ |c t / (γ / π)| * rexp (-al t * ss (rr n o.i o.j o.x) - -γ * ss (rr n o.i o.j o.x)) ≤ |c t / (γ / π)|
      exact mul_le_of_le_one_right (abs_nonneg _) (exp_le_one_iff.2 (by nlinarith [ss_nn (rr n o.i o.j o.x)]))
    --> h : c t = 0
    · simp [h]
lemma Bump.pair (B : Bump γ a0 a) (h : 0 < γ) (U) (c m k F : ℕ → ℕ → ℝ)
    (h1 : ∀ d < 2, ∀ t < J, (γ ≤ al t ∨ c d t = 0) ∧ (γ < al t ∨ m d t = 0 ∧ k d t = 0 ∧ F d t = 0))
    (h2 : ∀ d < 2, ∀ s ≥ 0, RS (Gs (c d) s) (Gs (m d) s) (2 * Gs (F d) s) 0 ∧ 0 ≤ Gs (k d) s) :
    NN U (fun _ _ _ => 0) fun d n i j x => let s := ss (rr n i j x); min (XX a a0 nm n i j x) (om γ s) *
      ((DH (c d) (m d) (k d) (F d) s + Mq (Gs (m d) s) (Gs (k d) s) (rr n i j x) (WW (U n) i i x - WW (U n) i j x)) / om γ s) := by
  let Q d r W := (DH (c d) (m d) (k d) (F d) (ss r) + Mq (Gs (m d) (ss r)) (Gs (k d) (ss r)) r W) / om γ (ss r)
  refine NN.ab (S := fun _ _ _ => 0) (P := fun d n i j x => XX a a0 nm n i j x * Q d (rr n i j x) (WW (U n) i i x - WW (U n) i j x)) (fun p => ?_) (abFr U) fun d hd => (B.Xap h).ab ?_
  --> p : ℕ
  --> ⊢ ∀ᶠ (n : ℕ) in atTop, N2 (U n) fun i j x => (if i = j then (fun x x_1 x_2 => 0) n i x else (fun d n i j x => XX a a0 nm n i j x * Q d (rr n i j x) (WW (U n) i i x - WW (U n) i j x)) (dd i j) n i j x) + Bd (U n) x / ↑n ^ p
  · have K (d : Fin 2) := DV.use (a := a) (a0 := a0) (nm := nm) (U := U) (DV.c (.sum (range J)
      (f := fun t n o => aa a n o * exp (-(al t-γ) * ss o.r) * PQ (al t) (m d t) (k d t) (F d t) o.r (ww (U n) o.i o.j o.x) (Ww (U n) o.i o.j o.x))
      fun t ht => (h1 d d.2 t (mem_range.1 ht)).2.elim (B.dv h U _ _ _ _) fun e => DV.zero.eq (by simp [e, PQ, Dh, Mq])) (π/γ))
      (fun n i j x => Q d (rr n i j x) ((1/2:ℝ) • Ww (U n) i j x)) (fun n o => by
        --> d : Fin 2;  n : ℕ;  o : Oy n
        --> ⊢ π / γ * ∑ t ∈ range J, aa a n o * rexp (-(al t - γ) * ss o.r) * PQ (al t) (m (↑d) t) (k (↑d) t) (F (↑d) t) o.r (ww (U n) o.i o.j o.x) (Ww (U n) o.i o.j o.x) ≤ aa a n o * Q (↑d) (rr n o.i o.j o.x) ((1 / 2) • Ww (U n) o.i o.j o.x)
        have a0 : 0 ≤ aa a n o / om γ (ss o.r) := div_nonneg (mul_nonneg (B.nn ..) (B.nn ..)) (om_pos h _).le
        rw [← Oy.r]; generalize ww _ _ _ _ = w
        --> w : R2
        --> ⊢ π / γ * ∑ t ∈ range J, … * PQ (al t) (m (↑d) t) (k (↑d) t) (F (↑d) t) o.r w (Ww (U n) o.i o.j o.x) ≤ aa a n o * Q (↑d) o.r ((1 / 2) • Ww (U n) o.i o.j o.x)
        obtain ⟨k1, k2⟩ := h2 d d.2 _ (ss_nn o.r)
        --> k1 : RS (Gs (c ↑d) (ss o.r)) (Gs (m ↑d) (ss o.r)) (2 * Gs (F ↑d) (ss o.r)) 0
        --> k2 : 0 ≤ Gs (k ↑d) (ss o.r)
        refine sub_nonneg.1 ((mul_nonneg a0 (add_nonneg (k1 (o.r 0*w 0+o.r 1*w 1) 0) (mul_nonneg k2 (sq_nonneg (o.r 0*w 1-o.r 1*w 0))))).trans_eq ?_)
        --> ⊢ aa a n o / om γ (ss o.r) * (Gs (c ↑d) (ss o.r) + Gs (m ↑d) (ss o.r) * ((o.r 0 * w 0 + o.r 1 * w 1) ^ 2 + 0 ^ 2) + 2 * Gs (F ↑d) (ss o.r) * (o.r 0 * w 0 + o.r 1 * w 1) + 0 * 0 + Gs (k ↑d) (ss o.r) * (o.r 0 * w 1 - o.r 1 * w 0) ^ 2) = … - π / γ * ∑ t ∈ range J, aa a n o * rexp (-(al t - γ) * ss o.r) * PQ (al t) (m (↑d) t) (k (↑d) t) (F (↑d) t) o.r w (Ww (U n) o.i o.j o.x)
        simp only [Q, DH, PQ, Mq, mul_zero, add_zero]; gs
        --> x✝ : x✝¹ ∈ range J  ⊢ (long)
        simp only [om, neg_sub, sub_mul _ _ (ss _), neg_mul, exp_neg, exp_sub, qf, tr, Pi.smul_apply, smul_eq_mul]; field_simp; ring) p
    --> K : ∀ (d : Fin 2), ∀ᶠ (n : ℕ) in atTop, ∀ (i j : Fin (NP n)), i ≠ j → Nn (U n) fun x => XX a a0 nm n i j x * Q (↑d) (rr n i j x) ((1 / 2) • Ww (U n) i j x) + Bd (U n) x / ↑n ^ p
    filter_upwards [eventually_all.2 K] with n K
    --> n : ℕ
    --> K : ∀ (i : Fin 2) (i_1 j : Fin (NP n)), i_1 ≠ j → Nn (U n) fun x => XX a a0 nm n i_1 j x * Q (↑i) (rr n i_1 j x) ((1 / 2) • Ww (U n) i_1 j x) + Bd (U n) x / ↑n ^ p
    --> ⊢ N2 (U n) fun i j x => (if i = j then 0 else XX a a0 nm n i j x * Q (dd i j) (rr n i j x) (WW (U n) i i x - WW (U n) i j x)) + Bd (U n) x / ↑n ^ p
    refine (N2.of (F := fun i j x => (if i = j then 0 else XX a a0 nm n i j x * Q (dd i j) (rr n i j x) ((1/2:ℝ) • Ww (U n) i j x)) + Bd (U n) x / n^p) fun i j => ?_).sym (by simp) fun i j x e => le_of_eq ?_
    --> i j : Fin (NP n)
    --> ⊢ Nn (U n) fun x => (if i = j then 0 else XX a a0 nm n i j x * Q (dd i j) (rr n i j x) ((1 / 2) • Ww (U n) i j x)) + Bd (U n) x / ↑n ^ p
    · split_ifs with e
      --> e : i = j  ⊢ Nn (U n) fun x => 0 + Bd (U n) x / ↑n ^ p
      · exact .of fun x => by have := Bd0 (U n) x; /-> x : Tor (Fin (NP n) × Fin 2);  this : 0 < Bd (U n) x  ⊢ 0 ≤ 0 + Bd (U n) x / ↑n ^ p -/ positivity
      --> e : ¬i = j  ⊢ Nn (U n) fun x => … + Bd (U n) x / ↑n ^ p
      · exact K ⟨_, dd2 i j⟩ i j e
    --> i j : Fin (NP n);  x : Cf (NP n);  e : i ≠ j
    --> ⊢ (if i = j then 0 else XX a a0 nm n i j x * Q (dd i j) (rr n i j x) ((1 / 2) • Ww (U n) i j x)) + Bd (U n) x / ↑n ^ p + ((if j = i then 0 else XX a a0 nm n j i x * Q (dd j i) (rr n j i x) ((1 / 2) • Ww (U n) j i x)) + Bd (U n) x / ↑n ^ p) = … + ((if j = i then 0 else XX a a0 nm n j i x * Q (dd j i) (rr n j i x) (WW (U n) j j x - WW (U n) j i x)) + Bd (U n) x / ↑n ^ p)
    · have : XX a a0 nm n j i x = XX a a0 nm n i j x := by simp only [XX, cut, add_comm, mul_comm]
      simp [e, e.symm, this, dd_sw i j, rr_sw e, Q, Mq, qf, tr, Ww]; ring
  --> d : ℕ;  hd : d < 2
  --> ⊢ AB (fun n o => Bd (U n) o.x) (fun n o => Q d (rr n o.i o.j o.x) (WW (U n) o.i o.i o.x - WW (U n) o.i o.j o.x)) fun n o => (DH (c d) (m d) (k d) (F d) (ss (rr n o.i o.j o.x)) + Mq (Gs (m d) (ss (rr n o.i o.j o.x))) (Gs (k d) (ss (rr n o.i o.j o.x))) (rr n o.i o.j o.x) (WW (U n) o.i o.i o.x - WW (U n) o.i o.j o.x)) / om γ (ss (rr n o.i o.j o.x))
  · have g (x y z : ℕ → ℝ) := mdG (γ := γ) (fun t => x t * m d t + y t * k d t + z t * F d t) fun t ht => (h1 d hd t ht).2.imp le_of_lt fun e => by simp [e]
    --> g : ∀ (x y z : ℕ → ℝ), Md fun n o => Gs (fun t => x t * m d t + y t * k d t + z t * F d t) (ss (rr n o.i o.j o.x)) / om γ (ss (rr n o.i o.j o.x))
    have w := abMq (g 1 0 0) (g 0 1 0) U @Om.i
    have e s : DH (c d) (m d) (k d) (F d) s = Gs (c d) s + Gs (fun t => 6 * m d t + -2 * k d t + 4 * F d t) s + s * (Gs (fun t => -14*al t * m d t + 2*al t * k d t + -4*al t * F d t) s
      + s * Gs (fun t => 4*al t^2 * m d t + 0 * k d t + 0 * F d t) s) := by unfold DH Dh; gs; /-> x✝ : x✝¹ ∈ range J  ⊢ (long) -/ ring
    refine ((((((mdG (c d) fun t ht => (h1 d hd t ht).1).add (g 6 (-2) 4)).add (repM.mds.mul ((g (-14*al ·) (2*al ·) (-4*al ·)).add (repM.mds.mul (g (4*al ·^2) 0 0))))).ap.b U).add
      (w @Om.i)).add ((Ap.const (-1)).ab (w @Om.j))).eq ?_ ?_ <;> intro n o <;> simp [Q, e, Mq, qf, tr] <;> ring

def TG (n : ℕ) (c : ℕ → ℝ) := TT n fun k => Gk c (ss k)
def Pw (v : ℕ → ℕ → ℝ) (n) (i j : Fin (NP n)) := if i = j then 0 else TG n (v (dd i j))
lemma Pw_pp (v n) : PP (Pw v n) := ⟨by simp [Pw], fun i j => by
  --> ⊢ pl j i (Pw v n j i) = pl i j (Pw v n i j)
  rcases eq_or_ne i j with rfl | e
  --> ⊢ pl i i (Pw v n i i) = pl i i (Pw v n i i)
  · rfl
  --> e : i ≠ j
  ext x; /-> x : Tor (Fin (NP n) × Fin 2)  ⊢ (pl j i (Pw v n j i)) x = (pl i j (Pw v n i j)) x -/ simp [Pw, e, e.symm, dd_sw i j, TG, TT, Co_sub, mul_comm]⟩
lemma Pw_tp (v n) : Pot (Pw v n) ∈ TP _ := Submodule.smul_mem _ _ <| sum_mem fun i _ => sum_mem fun j _ => by
  --> ⊢ pl i j (Pw v n i j) ∈ TP (LL (ln n) (NP n))
  unfold Pw; split_ifs
  --> h✝ : i = j  ⊢ pl i j 0 ∈ TP (LL (ln n) (NP n))
  · exact (TP _).zero_mem
  --> h✝ : ¬i = j  ⊢ pl i j (TG n (v (dd i j))) ∈ TP (LL (ln n) (NP n))
  convert (TP (LL (ln n) (NP n))).sum_mem fun m (_ : m ∈ Z2 n) => Submodule.smul_mem _ (Gk (v (dd i j)) (ss (kv (ln n) m)) / Ar n)
    (TP_Co fun p : Fin (NP n) × Fin 2 => (if p.1 = i then m p.2 else 0) - if p.1 = j then m p.2 else 0)
  --> ⊢ pl i j (TG n (v (dd i j))) = ∑ i_1 ∈ Z2 n, (Gk (v (dd i j)) (ss (kv (ln n) i_1)) / Ar n) • Co (LL (ln n) (NP n)) fun p => (if p.1 = i then i_1 p.2 else 0) - if p.1 = j then i_1 p.2 else 0
  refine Sm.ext' fun x => ?_
  --> x : Fin (NP n) × Fin 2 → ℝ
  --> ⊢ (pl i j (TG n (v (dd i j)))) ((Φ (LL (ln n) (NP n))) x) = (∑ i_1 ∈ Z2 n, …) ((Φ (LL (ln n) (NP n))) x)
  simp only [pl_ap, TG, TT, ap_sum, ap_smul, pt_Φ, ← map_sub, Co_ap, mF_Φ]; congr! 6
  --> x✝ : Fin 2 → ℤ;  a✝ : x✝ ∈ Z2 n
  --> ⊢ kv (ln n) x✝ ⬝ᵥ (pt x i - pt x j) = (kv (LL (ln n) (NP n)) fun p => (if p.1 = i then x✝ p.2 else 0) - if p.1 = j then x✝ p.2 else 0) ⬝ᵥ x
  simp [dotProduct, Fintype.sum_prod_type_right, kv, LL, pt, mul_sub, sub_div, sub_mul, ite_div]
def GSs (v : ℕ → ℕ → ℝ) (U : ∀ n, St n) (E : ℕ → ℝ) := ∀ n, GS (Pot (Pw v n)) (U n) (E n)
def LB (v : ℕ → ℕ → ℝ) (e : ℝ) := ∃ U E, GSs v U E ∧ ∀ᶠ n in atTop, e ≤ E n / NP n
def Tn (A B : ℕ → ℝ) (r : R2) (W : M2) := (Gs A (ss r) + G1 B (ss r)) * tr W + G2 B (ss r) * qf r W
def T2G (n : ℕ) (B : ℕ → ℝ) (a b) := TT n fun k => k a * k b * Gk B (ss k)
def TM (n A B a b z) := dl a b * TG n A z + T2G n B a b z
variable {v v' : ℕ → ℕ → ℝ} {E E' : ℕ → ℝ}
lemma evN : ∀ᶠ n in atTop, 0 < NP n := (eventually_gt_atTop 0).mono fun n h => by unfold NP; /-> ⊢ 0 < 4 * n ^ 2 -/ positivity
lemma chan (h : GSs v U E) (σ : ℝ) (hσ : σ = 1 ∨ σ = -1) (f A B a b e) (hk : ∀ q ≥ 0, KOK q (Gk f q) (Gk A q) (Gk B q) (Gk a q) (Gk b q) (Gk e q)) :
    NN U (fun n i x => Gs f 0 + Gs e 0 - (1+σ)/2 * rho * Gk f 0 + (Gs a 0 + G1 b 0 + 3 * G1 A 0 - 6 * G2 B 0) * tr (WW (U n) i i x))
    fun d n i j x => σ^d * (Gs f (ss (rr n i j x)) + Tn a b (rr n i j x) (WW (U n) i j x) + Tn A B (rr n i j x) (GG (v d) (rr n i j x))) - Tn A B 0 (GG (v d) (rr n i j x)) := by
  have tm {z r} (h : Rep (Ω := Om) z r) A B a b := ((h.t0 A).c (dl a b)).add (h.t2 B a b)
  --> tm : ∀ {z : (n : ℕ) → Om n → T2} {r : (n : ℕ) → Om n → R2}, Rep z r → ∀ (A B : ℕ → ℝ) (a b : Fin 2), Ap (fun n o => dl a b * (TT n fun k => Gk A (ss k)) (z n o) + (TT n fun k => k a * k b * Gk B (ss k)) (z n o)) fun n o => dl a b * Gs A (ss (r n o)) + GG B (r n o) a b
  refine NN.ab (S := fun n i x => TG n f 0 + TG n e 0 + -((1+σ)/2 * rho * Gk f 0) + ∑ p, ∑ q, (TM n a b p q 0 + dl p q * (T2G n A 0 0 0 + T2G n A 1 1 0) + T2G n A p q 0
      + 3/2 * ∑ d, TT n (fun k => k d^2 * k p * k q * Gk B (ss k)) 0) * WW (U n) i i x p q)
    (P := fun d n i j x => σ^d * TG n f (pt x i - pt x j) + ∑ p, ∑ q, (TM n A B p q 0 + -σ^d * TM n A B p q (pt x i - pt x j)) * HH (TG n (v d)) (pt x i - pt x j) p q
      + ∑ p, ∑ q, σ^d * TM n a b p q (pt x i - pt x j) * WW (U n) i j x p q) (.of ?_) ?_ fun d _ => ?_
  · filter_upwards [evN, ev_rho] with n hn hr
    --> n : ℕ;  hn : 0 < NP n;  hr : ↑(NP n) = rho * Ar n  ⊢ (long)
    have s1 (i j : Fin (NP n)) : σ^i.1 * σ^j.1 = σ^dd i j := by rw [← pow_add]; /-> ⊢ σ ^ (↑i + ↑j) = σ ^ dd i j -/ exact pow_eq_pow_mod _ (sq_eq_one_iff.2 hσ)
    have s2 (i : Fin (NP n)) : dd i i = 0 := by unfold dd; /-> ⊢ (↑i + ↑i) % 2 = 0 -/ omega
    have A0 := Ar_pos n
    --> A0 : 0 < Ar n  ⊢ (long)
    have z : N2 (U n) fun i j _ => σ^dd i j - dl i j * ((1+σ)/2 * NP n) := by
      rcases hσ with rfl | rfl
      --> s1 : ∀ (i j : Fin (NP n)), 1 ^ ↑i * 1 ^ ↑j = 1 ^ dd i j
      --> ⊢ N2 (U n) fun i j x => 1 ^ dd i j - dl i j * ((1 + 1) / 2 * ↑(NP n))
      · exact Nn.of (by simp [dl])
      --> s1 : ∀ (i j : Fin (NP n)), (-1) ^ ↑i * (-1) ^ ↑j = (-1) ^ dd i j
      --> ⊢ N2 (U n) fun i j x => (-1) ^ dd i j - dl i j * ((1 + -1) / 2 * ↑(NP n))
      · exact (N2.sq _ fun i _ => (-1)^i.1).mono (by simp [s1])
    --> z : N2 (U n) fun i j x => σ ^ dd i j - dl i j * ((1 + σ) / 2 * ↑(NP n))  ⊢ (long)
    refine (N2.sum (Z2 n) fun m => ((mode (σ := fun i => σ^i.1) hn (Pw_pp v n) (h n) (fun i => mul_self_eq_one_iff.1 (by simp [s1, s2])) m (hk _ (qq_nn m))).add
      (z.smul (c := (if m = 0 then 1 else 0) * Gk f (qq (ln n) m)) (mul_nonneg (by positivity) (hk _ (qq_nn m)).1))).smul (inv_pos.2 A0).le).mono fun i j x => le_of_eq ?_
    --> i j : Fin (NP n);  x : Cf (NP n)  ⊢ (long)
    have f0 : Gk f 0 = ∑ m ∈ Z2 n, (if m = 0 then 1 else 0) * Gk f (ss (kv (ln n) m)) * (Ar n / Ar n) := by
      have : 0 ∈ Z2 n := Fintype.mem_piFinset.2 fun a => by simpa [ZZ] using Int.ceil_nonneg (sq_nonneg (ln n a : ℝ))
      simp [this, A0.ne', ss, kv]
    simp only [s1, qq_ss, Pw, f0, hr]
    generalize TG n (v _) = w
    --> w : Sm (ln n)  ⊢ (long)
    rcases eq_or_ne i j with rfl | ne
    all_goals first | simp only [ne, if_false] | simp only [if_true, s2, HH, map_zero, ap_zero, sub_self]
    all_goals
      simp only [Fin.sum_univ_two, TM, TG, T2G, TT, ap_sum, ap_smul]
      simp only [mul_sum, sum_mul, ← sum_add_distrib, ← sum_neg_distrib]
      refine sum_congr rfl fun m _ => ?_
      generalize (if m = 0 then 1 else 0 : ℝ) = t
    --> m : Fin 2 → ℤ;  x✝ : m ∈ Z2 n;  t : ℝ  ⊢ (long)
    · simp [dl, qf, tr, ss, HH]; ring
    --> ne : i ≠ j;  m : Fin 2 → ℤ;  x✝ : m ∈ Z2 n;  t : ℝ  ⊢ (long)
    · simp [dl, qf, tr, ne]; ring
  --> ⊢ AB (fun n o => Bd (U n) o.x) (fun n o => (TG n f) 0 + (TG n e) 0 + -((1 + σ) / 2 * rho * Gk f 0) + ∑ p, ∑ q, (TM n a b p q 0 + dl p q * ((T2G n A 0 0) 0 + (T2G n A 1 1) 0) + (T2G n A p q) 0 + 3 / 2 * ∑ d, (TT n fun k => k d ^ 2 * k p * k q * Gk B (ss k)) 0) * WW (U n) o.i o.i o.x p q) fun n o => … + … * tr (WW (U n) o.i o.i o.x)
  · refine (((((rep0.t0 f).add (rep0.t0 e)).add (.const _)).b U).add (apW (fun p q => (((tm rep0 a b p q).add (((rep0.t2 A 0 0).add (rep0.t2 A 1 1)).c (dl p q))).add (rep0.t2 A p q)).add
      ((Ap.sum univ fun d _ => t4 B p q d).c (3/2))) U @Om.i @Om.i)).eq (fun _ _ => rfl) fun n o => ?_
    --> n : ℕ;  o : Om n
    --> ⊢ … = Gs f (ss 0) + Gs e (ss 0) + -((1 + σ) / 2 * rho * Gk f 0) + ∑ a_1, ∑ b_1, (dl a_1 b_1 * Gs a (ss 0) + GG b 0 a_1 b_1 + dl a_1 b_1 * (GG A 0 0 0 + GG A 0 1 1) + GG A 0 a_1 b_1 + 3 / 2 * ∑ t, -dl a_1 b_1 * (1 + 2 * dl a_1 t) * G2 B 0) * WW (U n) o.i o.i o.x a_1 b_1
    simp [dl, GG, tr]; /-> ⊢ … + … * (WW (U n) o.i o.i o.x 0 0 + WW (U n) o.i o.i o.x 1 1) = Gs f 0 + Gs e 0 + -((1 + σ) / 2 * rho * Gk f 0) + ((Gs a 0 + G1 b 0 + (G1 A 0 + G1 A 0) + G1 A 0 + -(3 / 2 * ((1 + 2) * G2 B 0 + G2 B 0))) * WW (U n) o.i o.i o.x 0 0 + (Gs a 0 + G1 b 0 + (G1 A 0 + G1 A 0) + G1 A 0 + -(3 / 2 * (G2 B 0 + (1 + 2) * G2 B 0))) * WW (U n) o.i o.i o.x 1 1) -/ ring
  --> d : ℕ;  x✝ : d < 2  ⊢ (long)
  · refine (((((repM.t0 f).c (σ^d)).add (.sum univ fun p _ => .sum univ fun q _ => ((tm rep0 A B p q).add ((tm repM A B p q).c (-σ^d))).mul (repM.hh (v d) p q))).b U).add
      (apW (fun p q => (tm repM a b p q).c (σ^d)) U @Om.i @Om.j)).eq (fun _ _ => rfl) fun n o => ?_
    --> n : ℕ;  o : Om n  ⊢ (long)
    generalize GG (v d) _ = w
    --> w : M2  ⊢ (long)
    simp [dl, GG, tr, Tn, qf]; ring
lemma enerN (h : GSs v U E) (h' : GSs v' U' E') {τ : ℝ} (hτ : 0 ≤ τ) : NN U (fun n i x => E n / NP n - τ * (E' n / NP n) - (1-τ)/4 * tr (WW (U n) i i x))
    fun d n i j x => -1/2 * Gs (v d) (ss (rr n i j x)) + τ/2 * Gs (v' d) (ss (rr n i j x)) := fun p => by
  --> ⊢ ∀ᶠ (n : ℕ) in atTop, N2 (U n) fun i j x => (if i = j then (fun n i x => E n / ↑(NP n) - τ * (E' n / ↑(NP n)) - (1 - τ) / 4 * tr (WW (U n) i i x)) n i x else (fun d n i j x => -1 / 2 * Gs (v d) (ss (rr n i j x)) + τ / 2 * Gs (v' d) (ss (rr n i j x))) (dd i j) n i j x) + Bd (U n) x / ↑n ^ p
  filter_upwards [evN, eventually_all.2 fun d : Fin 2 => ((((repM.t0 (v d)).c (-1/2)).add ((repM.t0 (v' d)).c (τ/2))).b U).use (fun _ _ => Bd0 ..) p] with n hn k
  --> n : ℕ;  hn : 0 < NP n
  --> k : ∀ (i : Fin 2) (o : Om n), -1 / 2 * (TT n fun k => Gk (v ↑i) (ss k)) (pt o.x o.i - pt o.x o.j) + τ / 2 * (TT n fun k => Gk (v' ↑i) (ss k)) (pt o.x o.i - pt o.x o.j) ≤ -1 / 2 * Gs (v ↑i) (ss (rr n o.i o.j o.x)) + τ / 2 * Gs (v' ↑i) (ss (rr n o.i o.j o.x)) + Bd (U n) o.x / ↑n ^ p
  --> ⊢ N2 (U n) fun i j x => (if i = j then … else -1 / 2 * Gs (v (dd i j)) (ss (rr n i j x)) + τ / 2 * Gs (v' (dd i j)) (ss (rr n i j x))) + Bd (U n) x / ↑n ^ p
  refine (ener (h n) (h' n) hτ (e := E n / NP n - τ * (E' n / NP n)) (by field_simp; rfl)).mono fun i j x => ?_
  --> i j : Fin (NP n);  x : Cf (NP n)
  --> ⊢ dl i j * (… - (1 - τ) / 4 * tr (WW (U n) i j x)) - 1 / 2 * ((Pw v n i j) (pt x i - pt x j) - τ * (Pw v' n i j) (pt x i - pt x j)) ≤ (if i = j then E n / ↑(NP n) - τ * (E' n / ↑(NP n)) - (1 - τ) / 4 * tr (WW (U n) i i x) else …) + Bd (U n) x / ↑n ^ p
  rcases eq_or_ne i j with rfl | e
  --> ⊢ dl i i * (… - (1 - τ) / 4 * tr (WW (U n) i i x)) - 1 / 2 * ((Pw v n i i) (pt x i - pt x i) - τ * (Pw v' n i i) (pt x i - pt x i)) ≤ (if i = i then … else -1 / 2 * Gs (v (dd i i)) (ss (rr n i i x)) + τ / 2 * Gs (v' (dd i i)) (ss (rr n i i x))) + Bd (U n) x / ↑n ^ p
  · have := Bd0 (U n) x; simp [dl, Pw]; positivity
  --> e : i ≠ j
  · simp only [dl, Pw, e, if_false, TG]; /-> ⊢ 0 * … - 1 / 2 * ((TT n fun k => Gk (v (dd i j)) (ss k)) (pt x i - pt x j) - τ * (TT n fun k => Gk (v' (dd i j)) (ss k)) (pt x i - pt x j)) ≤ … + Bd (U n) x / ↑n ^ p -/ linarith [k ⟨_, dd2 i j⟩ ⟨i,j,x⟩]
lemma NN.fin (h : GSs v U E) {c : ℕ → ℝ} (k : NN U (fun n _ _ => c n) fun _ _ _ _ _ => 0) {ε : ℝ} (hε : 0 < ε) : ∀ᶠ n in atTop, -ε ≤ c n := by
  have m d : Md fun n (o : Om n) => tr (HH (TG n (v d)) (pt o.x o.i - pt o.x o.j)) := (repM.hh _ 0 0).symm.2.add (repM.hh _ 1 1).symm.2
  obtain ⟨p, hp⟩ := m 0; obtain ⟨q, hq⟩ := m 1
  --> p : ℕ
  --> hp : ∀ᶠ (n : ℕ) in atTop, ∀ (o : Om n), |(fun n o => tr (HH (TG n (v 0)) (pt o.x o.i - pt o.x o.j))) n o| ≤ ↑n ^ p
  --> q : ℕ
  --> hq : ∀ᶠ (n : ℕ) in atTop, ∀ (o : Om n), |(fun n o => tr (HH (TG n (v 1)) (pt o.x o.i - pt o.x o.j))) n o| ≤ ↑n ^ q
  have mp (p : ℕ) : Md fun n (_ : Unit) => (n:ℝ)^p := ⟨p, by simp⟩
  --> mp : ∀ (p : ℕ), Md fun n x => ↑n ^ p
  have mN : Md fun n (_ : Unit) => NP n := ((Md.const 4).mul (mp 2)).eq (by simp [NP])
  --> mN : Md fun n x => ↑(NP n)
  obtain ⟨r, hr⟩ := ((Md.const 1).add (mN.mul (.const 2))).add ((Md.const 2).mul (mN.mul (mN.mul ((mp p).add (mp q)))))
  --> r : ℕ
  --> hr : ∀ᶠ (n : ℕ) in atTop, ∀ (o : (fun n => Unit) n), |(fun n o => 1 + ↑(NP n) * 2 + 2 * (↑(NP n) * (↑(NP n) * (↑n ^ p + ↑n ^ q)))) n o| ≤ ↑n ^ r
  filter_upwards [k (r+3), hp, hq, hr, evN, evn (4/ε), evn 1] with n k hp hq hr hn he n1
  --> n : ℕ;  k : N2 (U n) fun i j x => (if i = j then c n else 0) + Bd (U n) x / ↑n ^ (r + 3)
  --> hp : ∀ (o : Om n), |tr (HH (TG n (v 0)) (pt o.x o.i - pt o.x o.j))| ≤ ↑n ^ p
  --> hq : ∀ (o : Om n), |tr (HH (TG n (v 1)) (pt o.x o.i - pt o.x o.j))| ≤ ↑n ^ q
  --> hr : ∀ (o : Unit), |1 + ↑(NP n) * 2 + 2 * (↑(NP n) * (↑(NP n) * (↑n ^ p + ↑n ^ q)))| ≤ ↑n ^ r
  --> hn : 0 < NP n;  he : 4 / ε ≤ ↑n;  n1 : 1 ≤ ↑n
  have b : Nn (U n) fun x => n^r - Bd (U n) x := (h n).bd.mono fun x => by
    --> x : Tor (Fin (NP n) × Fin 2)
    --> ⊢ 1 + ↑(Fintype.card (Fin (NP n) × Fin 2)) + 2 * (Lap (Pot (Pw v n))) x - Bd (U n) x ≤ ↑n ^ r - Bd (U n) x
    have t i j : tr (HH (Pw v n i j) (pt x i - pt x j)) ≤ n^p+n^q := by
      unfold Pw; split_ifs
      --> h✝ : i = j  ⊢ tr (HH 0 (pt x i - pt x j)) ≤ ↑n ^ p + ↑n ^ q
      · simp [tr, HH]; /-> ⊢ 0 ≤ ↑n ^ p + ↑n ^ q -/ positivity
      --> h✝ : ¬i = j  ⊢ tr (HH (TG n (v (dd i j))) (pt x i - pt x j)) ≤ ↑n ^ p + ↑n ^ q
      have := dd2 i j; interval_cases dd i j
      --> this : 0 < 2  ⊢ tr (HH (TG n (v 0)) (pt x i - pt x j)) ≤ ↑n ^ p + ↑n ^ q
      exacts [le_add_of_le_of_nonneg (le_of_abs_le (hp ⟨i,j,x⟩)) (by positivity), le_add_of_nonneg_of_le (by positivity) (le_of_abs_le (hq ⟨i,j,x⟩))]
    grw [← le_of_abs_le (hr ()), (Pw_pp v n).lap, sum_le_sum fun i _ => sum_le_sum fun j _ => t i j]; simp; /-> ⊢ ↑(NP n) * (↑(NP n) * ↑n ^ p) + ↑(NP n) * (↑(NP n) * ↑n ^ q) ≤ ↑(NP n) * (↑(NP n) * (↑n ^ p + ↑n ^ q)) -/ linarith
  have := (Nn.mono (g := fun _ => NP n * (c n + NP n * (n^r/n^(r+3)))) (k.add (.of fun _ _ => b.smul (c := 1/n^(r+3)) (by positivity))) fun x => by
    --> x : Tor (Fin (NP n) × Fin 2)
    --> ⊢ ∑ i, ∑ j, (fun i j x => (if i = j then c n else 0) + Bd (U n) x / ↑n ^ (r + 3) + 1 / ↑n ^ (r + 3) * (↑n ^ r - Bd (U n) x)) i j x ≤ ↑(NP n) * (c n + ↑(NP n) * (↑n ^ r / ↑n ^ (r + 3)))
    simp [sum_add_distrib]; apply le_of_eq; ring).const
  --> this : 0 ≤ ↑(NP n) * (c n + ↑(NP n) * (↑n ^ r / ↑n ^ (r + 3)))
  have := nonneg_of_mul_nonneg_right this (by positivity)
  --> this : 0 ≤ c n + ↑(NP n) * (↑n ^ r / ↑n ^ (r + 3))
  suffices NP n * ((n:ℝ)^r/n^(r+3)) ≤ ε by linarith
  simp [NP, pow_add]; field_simp at he ⊢; /-> he : 4 ≤ ε * ↑n  ⊢ 4 ≤ ε * ↑n -/ linarith
omit [Bas] in
lemma RS.mat {a b T R : ℝ} {r} (h : RS a b (T + ss r * R) T) (hb : 0 ≤ b) (W) : T * tr W + R * qf r W ≤ a + b * fr W := by
  obtain ⟨κ, c, s, cs, rfl⟩ : ∃ κ c s : ℝ, s^2 = 1-c^2 ∧ r = ![κ*c, κ*s] := by
    let z : ℂ := ⟨r 0, r 1⟩
    exact ⟨‖z‖, _, _, sin_sq z.arg, by ext a; /-> h : RS a✝ b (T + ss r * R) T;  a : Fin 2  ⊢ r a = ![‖z‖ * cos z.arg, ‖z‖ * sin z.arg] a -/ fin_cases a <;> simp [z]⟩
  --> ⊢ T * tr W + R * qf ![κ * c, κ * s] W ≤ a + b * fr W
  have e1 : tr W = qf ![c,s] W + qf ![-s,c] W := by simp [tr, qf, cs]; /-> ⊢ W 0 0 + W 1 1 = c ^ 2 * W 0 0 + c * s * (W 0 1 + W 1 0) + (1 - c ^ 2) * W 1 1 + ((1 - c ^ 2) * W 0 0 + -(s * c * (W 0 1 + W 1 0)) + c ^ 2 * W 1 1) -/ ring
  have e2 : qf ![κ*c, κ*s] W = ss ![κ*c, κ*s] * qf ![c,s] W := by simp [ss, qf, mul_pow, cs]; /-> ⊢ κ ^ 2 * c ^ 2 * W 0 0 + κ * c * (κ * s) * (W 0 1 + W 1 0) + κ ^ 2 * (1 - c ^ 2) * W 1 1 = (κ ^ 2 * c ^ 2 + κ ^ 2 * (1 - c ^ 2)) * (c ^ 2 * W 0 0 + c * s * (W 0 1 + W 1 0) + (1 - c ^ 2) * W 1 1) -/ ring
  have e3 : fr W = qf ![c,s] W^2 + qf ![-s,c] W^2 + ((c^2*W 0 1-s^2*W 1 0+c*s*(W 1 1-W 0 0))^2 + (c^2*W 1 0-s^2*W 0 1+c*s*(W 1 1-W 0 0))^2) := by simp [fr, qf]; /-> ⊢ W 0 0 ^ 2 + W 0 1 ^ 2 + W 1 0 ^ 2 + W 1 1 ^ 2 = (c ^ 2 * W 0 0 + c * s * (W 0 1 + W 1 0) + s ^ 2 * W 1 1) ^ 2 + (s ^ 2 * W 0 0 + -(s * c * (W 0 1 + W 1 0)) + c ^ 2 * W 1 1) ^ 2 + … -/ grind
  grw [e1, e2, e3, ← le_add_of_nonneg_right (a := qf _ _^2 + _) (by positivity)]
  --> ⊢ T * (qf ![c, s] W + qf ![-s, c] W) + R * (ss ![κ * c, κ * s] * qf ![c, s] W) ≤ a + b * (qf ![c, s] W ^ 2 + qf ![-s, c] W ^ 2)
  linarith [h (-qf ![c,s] W) (-qf ![-s,c] W)]

def cb (X : ℕ → ℕ → ℕ → ℝ) (k d t : ℕ) := X k 0 t + (-1)^d * X k 1 t
def GT (A B) (s) := Gs A s + G1 B s
def GL' (A B) (s) := GT A B s + s * G2 B s
def P0 (v v' : ℕ → ℝ) (X) (τ l : ℝ) (d s) := 1/2 * Gs v s - τ/2 * Gs v' s - Gs (cb X 0 d) s + (GT (cb X 1 0) (cb X 2 0) 0 + l) * (2 * G1 v s + s * G2 v s)
def P1 (v : ℕ → ℝ) (X) (d s) := GL' (cb X 1 d) (cb X 2 d) s * (G1 v s + s * G2 v s) + GT (cb X 1 d) (cb X 2 d) s * G1 v s
/-- One step along the path of potentials. -/
theorem step (X : ℕ → ℕ → ℕ → ℝ) {τ l l2 c0 C Q2 Q1 Q0 e e' nm : ℝ} (h' : LB v' e')
    (hs : 0 < γ ∧ 2*γ/π < a0 ∧ 0 < nm ∧ 0 ≤ τ ∧ 0 ≤ l2 ∧ nm*l2 < l ∧ 0 ≤ C) (q1 : RS Q0 Q2 (2*Q1) 0) (q2 : RS Q0 (Q2-C) (2*Q1+C*(nm-a0)) 0)
    (hk : ∀ d < 2, ∀ q ≥ 0, KOK q (Gk (X 0 d) q) (Gk (X 1 d) q) (Gk (X 2 d) q) (Gk (X 3 d) q) (Gk (X 4 d) q) (Gk (X 5 d) q))
    (h1 : ∀ d < 2, ∀ t < J, (γ ≤ al t ∨ X 6 d t = 0) ∧ (γ < al t ∨ X 8 d t = 0 ∧ X 9 d t = 0 ∧ X 10 d t = 0))
    (h2 : ∀ d < 2, ∀ s ≥ 0, (RS (Gs (X 6 d) s) (Gs (X 8 d) s) (2 * Gs (X 10 d) s) 0 ∧ 0 ≤ Gs (X 9 d) s) ∧ RS (Gs (X 7 d) s - c0*s*(Gs (X 8 d) s + Gs (X 9 d) s)) (l2 * om γ s) (s * Gs (X 8 d) s) (s * Gs (X 9 d) s))
    (h3 : ∀ d < 2, ∀ g : ℕ, g < 2 → ∀ s ≥ 0, RS (P0 (v d) (v' d) X τ l d s + ((1-g)*C-Q2) * om γ s
      - g * (Gs (X 7 d) s + DH (X 6 d) (X 8 d) (X 9 d) (X 10 d) s) - P1 (v d) X d s) l
      (GL' (cb X 3 d) (cb X 4 d) s - g * s * Gs (X 8 d) s) (GT (cb X 3 d) (cb X 4 d) s - g * s * Gs (X 9 d) s))
    (he : e < τ*e' + rho * Gk (X 0 0) 0 - Gs (cb X 0 0) 0 - Gs (cb X 5 0) 0 - (Q2*(γ/π) + 2*Q1 + Q0/rho + 2*nm*l2*c0^2)
      - (1 - τ - 4 * GT (cb X 3 0) (cb X 4 0) 0 - 12 * G1 (cb X 1 0) 0 + 24 * G2 (cb X 2 0) 0 + 8*nm*l2*c0)^2 / (32*(l-nm*l2))) : LB v e := by
  obtain ⟨hγ, ha, hn, hτ, hl2, hl, hC⟩ := hs
  --> hγ : 0 < γ;  ha : 2 * γ / π < a0;  hn : 0 < nm;  hτ : 0 ≤ τ;  hl2 : 0 ≤ l2;  hl : nm * l2 < l
  --> hC : 0 ≤ C
  obtain ⟨U', E', h', hE⟩ := h'
  --> U' : (n : ℕ) → St n;  E' : ℕ → ℝ;  h' : GSs v' U' E';  hE : ∀ᶠ (n : ℕ) in atTop, e' ≤ E' n / ↑(NP n)
  choose U E h using fun n => ground _ (Pw_tp v n)
  --> U : (n : ℕ) → Sm (LL (ln n) (NP n));  E : ℕ → ℝ;  h : ∀ (n : ℕ), GS (Pot (Pw v n)) (U n) (E n)
  obtain ⟨a, B⟩ := exBump hγ ha
  --> a : (n : ℕ) → Sm (ln n);  B : Bump γ a0 a
  have l0 : 0 ≤ l := by nlinarith
  have bo : NN U (fun n i x => -l * fr (WW (U n) i i x)) fun d n i j x => -l * (tr (GG (v d) (rr n i j x)) + fr (WW (U n) i j x)) := fun p => by
    --> p : ℕ
    --> ⊢ ∀ᶠ (n : ℕ) in atTop, N2 (U n) fun i j x => (if i = j then (fun n i x => -l * fr (WW (U n) i i x)) n i x else (fun d n i j x => -l * (tr (GG (v d) (rr n i j x)) + fr (WW (U n) i j x))) (dd i j) n i j x) + Bd (U n) x / ↑n ^ p
    filter_upwards [eventually_all.2 fun d : Fin 2 => ((((repM.hh (v d) 0 0).add (repM.hh (v d) 1 1)).c l).b U).use (fun _ _ => Bd0 ..) p] with n k
    --> n : ℕ
    --> k : ∀ (i : Fin 2) (o : Om n), l * (HH (TT n fun k => Gk (v ↑i) (ss k)) (pt o.x o.i - pt o.x o.j) 0 0 + HH (TT n fun k => Gk (v ↑i) (ss k)) (pt o.x o.i - pt o.x o.j) 1 1) ≤ l * (-GG (v ↑i) (rr n o.i o.j o.x) 0 0 + -GG (v ↑i) (rr n o.i o.j o.x) 1 1) + Bd (U n) o.x / ↑n ^ p
    --> ⊢ N2 (U n) fun i j x => (if i = j then -l * fr (WW (U n) i i x) else -l * (tr (GG (v (dd i j)) (rr n i j x)) + fr (WW (U n) i j x))) + Bd (U n) x / ↑n ^ p
    refine ((bochner (Pw_pp v n) (h n)).smul l0).mono fun i j x => ?_
    --> i j : Fin (NP n);  x : Cf (NP n)
    --> ⊢ l * (tr (HH (Pw v n i j) (pt x i - pt x j)) - fr (WW (U n) i j x)) ≤ …
    rcases eq_or_ne i j with rfl | e
    --> ⊢ l * (tr (HH (Pw v n i i) (pt x i - pt x i)) - fr (WW (U n) i i x)) ≤ (if i = i then -l * fr (WW (U n) i i x) else -l * (tr (GG (v (dd i i)) (rr n i i x)) + fr (WW (U n) i i x))) + Bd (U n) x / ↑n ^ p
    · have := Bd0 (U n) x; simp [Pw, tr, HH]; positivity
    --> he : e✝ < τ * e' + rho * Gk (X 0 0) 0 - Gs (cb X 0 0) 0 - Gs (cb X 5 0) 0 - (Q2 * (γ / π) + 2 * Q1 + Q0 / rho + 2 * nm * l2 * c0 ^ 2) - (1 - τ - 4 * GT (cb X 3 0) (cb X 4 0) 0 - 12 * G1 (cb X 1 0) 0 + 24 * G2 (cb X 2 0) 0 + 8 * nm * l2 * c0) ^ 2 / (32 * (l - nm * l2))
    --> e : i ≠ j
    · simp only [Pw, e, if_false, TG, tr]; /-> ⊢ l * (HH (TT n fun k => Gk (v (dd i j)) (ss k)) (pt x i - pt x j) 0 0 + HH (TT n fun k => Gk (v (dd i j)) (ss k)) (pt x i - pt x j) 1 1 - fr (WW (U n) i j x)) ≤ -l * (GG (v (dd i j)) (rr n i j x) 0 0 + GG (v (dd i j)) (rr n i j x) 1 1 + fr (WW (U n) i j x)) + Bd (U n) x / ↑n ^ p -/ linarith only [k ⟨_, dd2 i j⟩ ⟨i,j,x⟩]
  have ro : NN U (fun n i x => nm * (l2 * fr (WW (U n) i i x - c0 • dl))) fun _ n i j x => -(min (XX a a0 ⟨nm, hn⟩ n i j x) (om γ (ss (rr n i j x))) * (l2 * fr (WW (U n) i i x - c0 • dl))) :=
    .of <| (B.row (nm := ⟨nm, hn⟩)).mono fun n k => Nn.of fun x => sum_nonneg fun i _ => by
      --> n : ℕ
      --> k : ∀ (i : Fin (NP n)) (x : Cf (NP n)), ∑ j ∈ univ.erase i, XX a a0 ⟨nm, hn⟩ n i j x ≤ ↑⟨nm, hn⟩
      --> x : Tor (Fin (NP n) × Fin 2);  i : Fin (NP n);  x✝ : i ∈ univ
      --> ⊢ 0 ≤ ∑ j, (fun i j x => if i = j then nm * (l2 * fr (WW (U n) i i x - c0 • dl)) else -(min (XX a a0 ⟨nm, hn⟩ n i j x) (om γ (ss (rr n i j x))) * (l2 * fr (WW (U n) i i x - c0 • dl)))) i j x
      rw [sum_if, sum_neg_distrib, ← sum_mul, le_add_neg_iff_le]
      --> ⊢ (∑ i_1 ∈ univ.erase i, min (XX a a0 ⟨nm, hn⟩ n i i_1 x) (om γ (ss (rr n i i_1 x)))) * … ≤ nm * …
      exact mul_le_mul_of_nonneg_right ((sum_le_sum fun _ _ => min_le_left _ _).trans (k i x)) (by unfold fr; /-> ⊢ 0 ≤ l2 * ((WW (U n) i i x - c0 • dl) 0 0 ^ 2 + (WW (U n) i i x - c0 • dl) 0 1 ^ 2 + (WW (U n) i i x - c0 • dl) 1 0 ^ 2 + (WW (U n) i i x - c0 • dl) 1 1 ^ 2) -/ positivity)
  --> ro : NN U (fun n i x => nm * (l2 * fr (WW (U n) i i x - c0 • dl))) fun x n i j x_1 => -(min (XX a a0 ⟨nm, hn⟩ n i j x_1) (om γ (ss (rr n i j x_1))) * (l2 * fr (WW (U n) i i x_1 - c0 • dl)))
  have ba := B.bad (nm := ⟨nm, hn⟩) (Q2 := Q2) (Q1 := Q1) (Q0 := Q0) hγ (le_trans (by positivity) ha.le) U hC fun m => by
    --> m : ℝ  ⊢ C * (m * max (m + a0 - ↑⟨nm, hn⟩) 0) ≤ Q2 * m ^ 2 + 2 * Q1 * m + Q0
    dsimp only; rw [max_def]; /-> ⊢ C * (m * if m + a0 - nm ≤ 0 then 0 else m + a0 - nm) ≤ Q2 * m ^ 2 + 2 * Q1 * m + Q0 -/ split_ifs <;> linarith only [q1 m 0, q2 m 0]
  --> ba : NN U (fun x x_1 x_2 => Q2 * (γ / π) + (2 * Q1 + Q0 / rho)) fun x n i j x_1 => (Q2 - C) * om γ (ss (rr n i j x_1)) + C * min (XX a a0 ⟨nm, hn⟩ n i j x_1) (om γ (ss (rr n i j x_1)))
  have T := ((((((enerN h h' hτ).add (chan h 1 (.inl rfl) _ _ _ _ _ _ (hk 0 two_pos))).add (chan h (-1) (.inr rfl) _ _ _ _ _ _ (hk 1 one_lt_two))).add bo).add ro).add ba).add
    (B.pair (nm := ⟨nm, hn⟩) hγ U _ _ _ _ h1 fun d hd s hs => (h2 d hd s hs).1)
  have c k d s : Gs (cb X k d) s = Gs (X k 0) s + (-1)^d * Gs (X k 1) s ∧ G1 (cb X k d) s = G1 (X k 0) s + (-1)^d * G1 (X k 1) s ∧ G2 (cb X k d) s = G2 (X k 0) s + (-1)^d * G2 (X k 1) s := by
    unfold cb; /-> ⊢ Gs (fun t => X k 0 t + (-1) ^ d * X k 1 t) s = … ∧ G1 (fun t => X k 0 t + (-1) ^ d * X k 1 t) s = … ∧ G2 (fun t => X k 0 t + (-1) ^ d * X k 1 t) s = … -/ refine ⟨?_, ?_, ?_⟩ <;> gs <;> ring
  set b := 1 - τ - 4 * GT (cb X 3 0) (cb X 4 0) 0 - 12 * G1 (cb X 1 0) 0 + 24 * G2 (cb X 2 0) 0 + 8*nm*l2*c0 with hb
  have sq x : -b/4*x - (l-nm*l2)*x^2 ≤ b^2/(32*(l-nm*l2))/2 := by
    rw [div_div, le_div_iff₀ (by linarith only [hl])]; /-> ⊢ (-b / 4 * x - (l - nm * l2) * x ^ 2) * (32 * (l - nm * l2) * 2) ≤ b ^ 2 -/ linarith only [sq_nonneg (b+8*(l-nm*l2)*x)]
  generalize b^2/(32*(l-nm*l2)) = w at *
  --> w : ℝ
  --> he : e < τ * e' + rho * Gk (X 0 0) 0 - Gs (cb X 0 0) 0 - Gs (cb X 5 0) 0 - (Q2 * (γ / π) + 2 * Q1 + Q0 / rho + 2 * nm * l2 * c0 ^ 2) - w
  --> sq : ∀ (x : ℝ), -b / 4 * x - (l - nm * l2) * x ^ 2 ≤ w / 2
  generalize hz : _ - w = z at he
  --> z : ℝ
  --> hz : τ * e' + rho * Gk (X 0 0) 0 - Gs (cb X 0 0) 0 - Gs (cb X 5 0) 0 - (Q2 * (γ / π) + 2 * Q1 + Q0 / rho + 2 * nm * l2 * c0 ^ 2) - w = z
  --> he : e < z
  refine ⟨U, E, h, (NN.fin (c := fun n => E n / NP n - z) h (T.mono (hE.mono fun n hE i x => ?_) fun d hd n i j x => ?_) (sub_pos.2 he)).mono fun n h => by linarith only [h]⟩
  --> n : ℕ;  hE : e' ≤ E' n / ↑(NP n);  i : Fin (NP n);  x : Cf (NP n)  ⊢ (long)
  all_goals clear T ba ro bo
  · generalize WW _ _ _ _ = W
    --> W : M2  ⊢ (long)
    linear_combination (norm := skip) sq (W 0 0) + sq (W 1 1) + τ * hE - hz + (W 0 1^2 + W 1 0^2) * hl.le
    apply le_of_eq; simp [hb, GT, c, fr, tr, dl]; ring
  --> hE : ∀ᶠ (n : ℕ) in atTop, e' ≤ E' n / ↑(NP n);  d : ℕ;  hd : d < 2;  j : Fin (NP n)  ⊢ (long)
  · dsimp only
    generalize rr n i j x = r; generalize WW _ i i _ = Y; generalize WW _ i j _ = W
    --> r : R2;  Y W : M2  ⊢ (long)
    have o := om_pos hγ (ss r)
    --> o : 0 < om γ (ss r)  ⊢ (long)
    obtain ⟨χ, x0, x1, e⟩ : ∃ χ, 0 ≤ χ ∧ 0 ≤ 1-χ ∧ min (XX a a0 ⟨nm, hn⟩ n i j x) (om γ (ss r)) = χ * om γ (ss r) :=
      ⟨_, div_nonneg (le_min (B.X0 ..) o.le) o.le, sub_nonneg.2 (div_le_one_of_le₀ (min_le_right _ _) o.le), (div_mul_cancel₀ _ o.ne').symm⟩
    rw [e, mul_assoc χ _ (_ / _), mul_div_cancel₀ _ o.ne']
    have tr' {a b c T} (R) (h : RS a b c T) (e : c = T + ss r * R) := RS.mat (e ▸ h)
    --> tr' : ∀ {a b c T : ℝ} (R : ℝ), RS a b c T → c = T + ss r * R → 0 ≤ b → ∀ (W : M2), T * tr W + R * qf r W ≤ a + b * fr W
    --> ⊢ (long)
    have k (g : ℕ) hg := tr' (G2 (cb X 4 d) (ss r) - g * (Gs (X 8 d) (ss r) - Gs (X 9 d) (ss r))) (h3 d hd g hg _ (ss_nn r)) (by unfold GL'; ring) l0 W
    --> k : ∀ g < 2, (GT (cb X 3 d) (cb X 4 d) (ss r) - ↑g * ss r * Gs (X 9 d) (ss r)) * tr W + (G2 (cb X 4 d) (ss r) - ↑g * (Gs (X 8 d) (ss r) - Gs (X 9 d) (ss r))) * qf r W ≤ P0 (v d) (v' d) X τ l d (ss r) + ((1 - ↑g) * C - Q2) * om γ (ss r) - ↑g * (Gs (X 7 d) (ss r) + DH (X 6 d) (X 8 d) (X 9 d) (X 10 d) (ss r)) - P1 (v d) X d (ss r) + l * fr W
    --> ⊢ (long)
    have k2 := tr' (Gs (X 8 d) (ss r) - Gs (X 9 d) (ss r)) (h2 d hd _ (ss_nn r)).2 (by ring) (by positivity) (Y - c0 • dl)
    --> k2 : ss r * Gs (X 9 d) (ss r) * tr (Y - c0 • dl) + (Gs (X 8 d) (ss r) - Gs (X 9 d) (ss r)) * qf r (Y - c0 • dl) ≤ Gs (X 7 d) (ss r) - c0 * ss r * (Gs (X 8 d) (ss r) + Gs (X 9 d) (ss r)) + l2 * om γ (ss r) * fr (Y - c0 • dl)
    --> ⊢ (long)
    linear_combination (norm := skip) (1-χ) * k 0 two_pos + χ * k 1 one_lt_two + χ * k2
    apply le_of_eq; simp [P0, P1, GL', GT, c, Tn, Mq, GG, qf, tr, dl, ss]; ring
lemma LB0 (h : ∀ d < 2, ∀ t < J, v d t = 0) : LB v 0 := ⟨0, 0, fun n => by
  --> ⊢ GS (Pot (Pw v n)) (0 n) (0 n)
  have k i j q : Gk (v (@dd (NP n) i j)) q = 0 := sum_eq_zero fun t ht => by simp [h _ (dd2 i j) t (mem_range.1 ht)]
  unfold GS; ext; simp [Gam, Lap, Pot, Pw, TG, TT, k], by simp⟩
end BL
end

/-! # From the torus and Gaussians to the box and Coulomb -/
noncomputable section
namespace BL
open MeasureTheory Real Filter Topology Finset
lemma glasser {k : ℝ} (hk : 0 < k) : ∫ t in Set.Ioi 0, exp (-(1/4) * t^2) * gk (t^2) (k^2) = π * √π * (exp (-k/2) / k) := by
  let u (t : ℝ) := t/2 - k/2 * t⁻¹
  have d t (ht : t ∈ Set.Ioi (0:ℝ)) : HasDerivWithinAt u (1/2 + k/t^2/2) (Set.Ioi 0) t :=
    ((((hasDerivAt_id' t).div_const 2).fun_sub ((hasDerivAt_inv ht.out.ne').const_mul _)).congr_deriv (by ring)).hasDerivWithinAt
  have i : Set.InjOn u (Set.Ioi 0) := StrictMonoOn.injOn fun a ha b _ h => by have := ha.out; dsimp [u]; /-> a : ℝ;  ha : a ∈ Set.Ioi 0;  b : ℝ;  x✝ : b ∈ Set.Ioi 0;  h : a < b;  this : 0 < a  ⊢ a / 2 - k / 2 * a⁻¹ < b / 2 - k / 2 * b⁻¹ -/ gcongr
  have s : u '' Set.Ioi 0 = .univ := Set.eq_univ_of_forall fun y => by
    --> y : ℝ  ⊢ y ∈ u '' Set.Ioi 0
    have p : 0 < y + √(y^2+k) := by linarith [lt_sqrt_of_sq_lt (x := -y) (y := y^2+k) (by linarith)]
    exact ⟨_, p, by dsimp [u]; field_simp; /-> ⊢ (y + √(y ^ 2 + k)) ^ 2 - k = y * (y + √(y ^ 2 + k)) * 2 -/ linarith [sq_sqrt (x := y^2+k) (by positivity)]⟩
  have a := integral_image_eq_integral_abs_deriv_smul measurableSet_Ioi d i fun y => exp (-1*y^2)
  --> a : ∫ (x : ℝ) in u '' Set.Ioi 0, rexp (-1 * x ^ 2) = ∫ (x : ℝ) in Set.Ioi 0, |1 / 2 + k / x ^ 2 / 2| • rexp (-1 * u x ^ 2)
  have b := (integrableOn_image_iff_integrableOn_abs_deriv_smul measurableSet_Ioi d i fun y => exp (-1*y^2)).1 (integrable_exp_neg_mul_sq one_pos).integrableOn
  --> b : IntegrableOn (fun x => |1 / 2 + k / x ^ 2 / 2| • rexp (-1 * u x ^ 2)) (Set.Ioi 0) volume
  have c := integral_image_eq_integral_abs_deriv_smul (measurableSet_Ioi (a := 0)) (fun t ht => ((hasDerivAt_inv ht.out.ne').const_mul k).hasDerivWithinAt)
    (fun _ _ _ _ => by simp [hk.ne']) fun t => exp (-1*u t^2)
  --> c : ∫ (x : ℝ) in (fun y => k * y⁻¹) '' Set.Ioi 0, rexp (-1 * u x ^ 2) = ∫ (x : ℝ) in Set.Ioi 0, |k * -(x ^ 2)⁻¹| • rexp (-1 * u (k * x⁻¹) ^ 2)
  rw [show (fun y => k*y⁻¹) '' Set.Ioi 0 = Set.Ioi 0 from Set.ext fun y => ⟨by rintro ⟨x, h, rfl⟩; simpa [hk] using h, fun h => ⟨k/y, div_pos hk h, by field_simp⟩⟩] at c
  --> c : ∫ (x : ℝ) in Set.Ioi 0, rexp (-1 * u x ^ 2) = …
  have p (t : ℝ) : 0 ≤ k/t^2 := by positivity
  have p1 (t : ℝ) : |1/2 + k/t^2/2| = 1/2 + k/t^2/2 := abs_of_pos (by positivity)
  have e t : u (k*t⁻¹) = -u t := by simp [u]; /-> ⊢ k * t⁻¹ / 2 - k / 2 * (t * k⁻¹) = k / 2 * t⁻¹ - t / 2 -/ field_simp
  simp only [e, neg_sq] at c
  --> c : ∫ (x : ℝ) in Set.Ioi 0, rexp (-1 * u x ^ 2) = ∫ (x : ℝ) in Set.Ioi 0, |k * -(x ^ 2)⁻¹| • rexp (-1 * u x ^ 2)
  simp only [s, Measure.restrict_univ, integral_gaussian, p1, mul_neg, abs_neg, ← div_eq_mul_inv, abs_of_nonneg (p _), smul_eq_mul, div_one] at a b c
  --> a : √π = ∫ (x : ℝ) in Set.Ioi 0, (1 / 2 + k / x ^ 2 / 2) * rexp (-1 * u x ^ 2)
  --> b : IntegrableOn (fun x => (1 / 2 + k / x ^ 2 / 2) * rexp (-1 * u x ^ 2)) (Set.Ioi 0) volume
  --> c : ∫ (x : ℝ) in Set.Ioi 0, rexp (-1 * u x ^ 2) = ∫ (x : ℝ) in Set.Ioi 0, k / x ^ 2 * rexp (-1 * u x ^ 2)
  have I (f : ℝ → ℝ) (m : Measurable f) (h : ∀ t, |f t| ≤ 1/2 + k/t^2/2) : Integrable (fun t => f t * exp (-1*u t^2)) (volume.restrict (Set.Ioi 0)) :=
    Integrable.mono' b (Measurable.aestronglyMeasurable (by fun_prop)) (.of_forall fun t => by grw [norm_eq_abs, abs_mul, abs_exp, h])
  simp only [add_mul] at a
  --> a : √π = ∫ (x : ℝ) in Set.Ioi 0, 1 / 2 * rexp (-1 * u x ^ 2) + k / x ^ 2 / 2 * rexp (-1 * u x ^ 2)
  rw [integral_add (I _ (by fun_prop) fun t => by simp; positivity) (I _ (by fun_prop) fun t => by rw [abs_of_nonneg] <;> linarith [p t]), integral_const_mul, c] at a
  --> a : √π = (1 / 2 * ∫ (x : ℝ) in Set.Ioi 0, k / x ^ 2 * rexp (-1 * u x ^ 2)) + ∫ (a : ℝ) in Set.Ioi 0, k / a ^ 2 / 2 * rexp (-1 * u a ^ 2)
  simp only [div_mul_eq_mul_div _ (2:ℝ), integral_div, one_mul, add_halves] at a
  --> a : √π = ∫ (x : ℝ) in Set.Ioi 0, k / x ^ 2 * rexp (-1 * u x ^ 2)
  rw [a, ← integral_const_mul, ← integral_mul_const]
  --> ⊢ … = ∫ (a : ℝ) in Set.Ioi 0, π * (k / a ^ 2 * rexp (-1 * u a ^ 2)) * (rexp (-k / 2) / k)
  refine setIntegral_congr_fun measurableSet_Ioi fun t (ht : 0 < t) => ?_
  --> t : ℝ;  ht : 0 < t
  --> ⊢ rexp (-(1 / 4) * t ^ 2) * gk (t ^ 2) (k ^ 2) = π * (k / t ^ 2 * rexp (-1 * u t ^ 2)) * (rexp (-k / 2) / k)
  simp only [gk]; field_simp; rw [← exp_add, ← exp_add]; congr 1; dsimp [u]; field_simp; /-> ⊢ (-t ^ 4 + -k ^ 2) * 2 ^ 2 = 4 * (-(t ^ 2 - k) ^ 2 + -(t ^ 2 * k * 2)) -/ ring
def FT (F : R2 → ℝ) (r : R2) (c : ℝ) := Integrable (fun k => F k * cos (k ⬝ᵥ r)) ∧ ∫ k, F k * cos (k ⬝ᵥ r) = 4*π^2 * c
lemma FT.add {F G r a b} (h : FT F r a) (k : FT G r b) : FT (fun k => F k + G k) r (a+b) := by
  simp only [FT, add_mul]; /-> ⊢ Integrable (fun k => F k * cos (k ⬝ᵥ r) + G k * cos (k ⬝ᵥ r)) volume ∧ ∫ (k : R2), F k * cos (k ⬝ᵥ r) + G k * cos (k ⬝ᵥ r) = 4 * π ^ 2 * (a + b) -/ exact ⟨h.1.add k.1, by rw [integral_add h.1 k.1, h.2, k.2]; /-> ⊢ 4 * π ^ 2 * a + 4 * π ^ 2 * b = 4 * π ^ 2 * (a + b) -/ ring⟩
lemma FT.c {F r a} (h : FT F r a) (c) : FT (fun k => c * F k) r (c*a) := by
  simp only [FT, mul_assoc]; /-> ⊢ Integrable (fun k => c * (F k * cos (k ⬝ᵥ r))) volume ∧ ∫ (k : R2), c * (F k * cos (k ⬝ᵥ r)) = 4 * (π ^ 2 * (c * a)) -/ exact ⟨h.1.const_mul c, by rw [integral_const_mul, h.2]; /-> ⊢ c * (4 * π ^ 2 * a) = 4 * (π ^ 2 * (c * a)) -/ ring⟩
lemma FT.g {α} (h : 0 < α) (r) : FT (fun k => gk α (ss k)) r (exp (-α * ss r)) := by
  have p : 0 < ((1/(4*α) : ℝ) : ℂ).re := by rw [Complex.ofReal_re]; /-> ⊢ 0 < 1 / (4 * α) -/ positivity
  have a := integral_re (GaussianFourier.integrable_cexp_neg_mul_sum_add p fun i => r i * Complex.I)
  --> a : ∫ (x : Fin 2 → ℝ), RCLike.re (Complex.exp (-↑(1 / (4 * α)) * ∑ i, ↑(x i) ^ 2 + ∑ i, ↑(r i) * Complex.I * ↑(x i))) = RCLike.re (∫ (x : Fin 2 → ℝ), Complex.exp (-↑(1 / (4 * α)) * ∑ i, ↑(x i) ^ 2 + ∑ i, ↑(r i) * Complex.I * ↑(x i)))
  rw [GaussianFourier.integral_cexp_neg_mul_sum_add p] at a
  --> a : … = RCLike.re ((↑π / ↑(1 / (4 * α))) ^ (↑(Fintype.card (Fin 2)) / 2) * Complex.exp ((∑ i, (↑(r i) * Complex.I) ^ 2) / (4 * ↑(1 / (4 * α)))))
  have : ∫ k, gk α (ss k) * cos (k ⬝ᵥ r) = 4*π^2 * exp (-α * ss r) := by
    simp only [gk, mul_assoc, integral_const_mul]
    --> ⊢ π / α * ∫ (a : R2), rexp (-(1 / (4 * α)) * ss a) * cos (a ⬝ᵥ r) = 4 * (π ^ 2 * rexp (-α * ss r))
    convert congr(π/α * $a) using 1
    --> ⊢ … = π / α * ∫ (x : Fin 2 → ℝ), RCLike.re (Complex.exp (-↑(1 / (4 * α)) * ∑ i, ↑(x i) ^ 2 + ∑ i, ↑(r i) * Complex.I * ↑(x i)))
    · congr! 3; generalize 1/(4*α) = b; /-> b : ℝ  ⊢ rexp (-b * ss x✝) * cos (x✝ ⬝ᵥ r) = RCLike.re (Complex.exp (-↑b * ∑ i, ↑(x✝ i) ^ 2 + ∑ i, ↑(r i) * Complex.I * ↑(x✝ i))) -/ simp [Complex.exp_re, ss, dotProduct, sq, mul_comm]
    --> ⊢ 4 * (π ^ 2 * rexp (-α * ss r)) = π / α * RCLike.re ((↑π / ↑(1 / (4 * α))) ^ (↑(Fintype.card (Fin 2)) / 2) * Complex.exp ((∑ i, (↑(r i) * Complex.I) ^ 2) / (4 * ↑(1 / (4 * α)))))
    · trans π/α * RCLike.re ((4*π*α * exp (-α * ss r) : ℝ) : ℂ)
      --> ⊢ 4 * (π ^ 2 * rexp (-α * ss r)) = π / α * RCLike.re ↑(4 * π * α * rexp (-α * ss r))
      · rw [RCLike.re_to_complex, Complex.ofReal_re]; /-> ⊢ 4 * (π ^ 2 * rexp (-α * ss r)) = π / α * (4 * π * α * rexp (-α * ss r)) -/ field_simp
      --> ⊢ π / α * RCLike.re ↑(4 * π * α * rexp (-α * ss r)) = …
      · congr 2; simp [ss, mul_pow]; ring_nf; simp; ring_nf; /-> ⊢ True ∨ α = 0 -/ simp
  exact ⟨.of_integral_ne_zero (by rw [this]; positivity), this⟩
lemma FT.v (r) : FT (fun k => ∫ t in Set.Ioi 0, exp (-(1/4) * t^2) * gk (t^2) (ss k)) r (√(π/(ss r+1/4))/2) := by
  have g r : ∀ᵐ t ∂volume.restrict (Set.Ioi (0:ℝ)), FT (fun k => exp (-(1/4) * t^2) * gk (t^2) (ss k)) r (exp (-(ss r+1/4) * t^2)) :=
    (ae_restrict_mem measurableSet_Ioi).mono fun t ht => by
      --> t : ℝ;  ht : t ∈ Set.Ioi 0
      --> ⊢ FT (fun k => rexp (-(1 / 4) * t ^ 2) * gk (t ^ 2) (ss k)) r (rexp (-(ss r + 1 / 4) * t ^ 2))
      convert (FT.g (pow_pos ht.out 2) r).c (exp (-(1/4) * t^2)) using 1; rw [← exp_add]; /-> ⊢ rexp (-(ss r + 1 / 4) * t ^ 2) = rexp (-(1 / 4) * t ^ 2 + -t ^ 2 * ss r) -/ ring_nf
  have I : Integrable (fun p : ℝ × R2 => exp (-(1/4) * p.1^2) * gk (p.1^2) (ss p.2)) ((volume.restrict (Set.Ioi 0)).prod volume) := by
    refine (integrable_prod_iff (Measurable.aestronglyMeasurable (by unfold gk ss; fun_prop))).2 ⟨(g 0).mono fun t h => by simpa using h.1,
      ((integrable_exp_neg_mul_sq (b := ss 0+1/4) (by simp)).const_mul (4*π^2)).restrict.congr ((g 0).mono fun t h => h.2.symm.trans ?_)⟩
    --> t : ℝ
    --> h : FT (fun k => rexp (-(1 / 4) * t ^ 2) * gk (t ^ 2) (ss k)) 0 (rexp (-(ss 0 + 1 / 4) * t ^ 2))
    --> ⊢ ∫ (k : R2), (fun k => rexp (-(1 / 4) * t ^ 2) * gk (t ^ 2) (ss k)) k * cos (k ⬝ᵥ 0) = (fun x => ∫ (y : R2), ‖rexp (-(1 / 4) * (x, y).1 ^ 2) * gk ((x, y).1 ^ 2) (ss (x, y).2)‖) t
    dsimp only; congr! 2; rw [norm_of_nonneg (by unfold gk; positivity)]; /-> ⊢ rexp (-(1 / 4) * t ^ 2) * gk (t ^ 2) (ss x✝) * cos (x✝ ⬝ᵥ 0) = rexp (-(1 / 4) * t ^ 2) * gk (t ^ 2) (ss x✝) -/ simp
  replace I := I.mul_bdd (g := fun p => cos (p.2 ⬝ᵥ r)) (by fun_prop) (.of_forall fun _ => abs_cos_le_one _)
  --> I : Integrable (fun x => rexp (-(1 / 4) * x.1 ^ 2) * gk (x.1 ^ 2) (ss x.2) * cos (x.2 ⬝ᵥ r)) …
  simp only [FT, ← integral_mul_const]
  --> ⊢ Integrable (fun k => ∫ (a : ℝ) in Set.Ioi 0, rexp (-(1 / 4) * a ^ 2) * gk (a ^ 2) (ss k) * cos (k ⬝ᵥ r)) volume ∧ ∫ (k : R2), ∫ (a : ℝ) in Set.Ioi 0, rexp (-(1 / 4) * a ^ 2) * gk (a ^ 2) (ss k) * cos (k ⬝ᵥ r) = 4 * π ^ 2 * (√(π / (ss r + 1 / 4)) / 2)
  refine ⟨I.integral_prod_right, ?_⟩
  --> ⊢ ∫ (k : R2), ∫ (a : ℝ) in Set.Ioi 0, rexp (-(1 / 4) * a ^ 2) * gk (a ^ 2) (ss k) * cos (k ⬝ᵥ r) = 4 * π ^ 2 * (√(π / (ss r + 1 / 4)) / 2)
  rw [← integral_integral_swap I, integral_congr_ae ((g r).mono fun t h => h.2), integral_const_mul, integral_gaussian_Ioi]
lemma int_fd {N} {f : (Fin N → Space) → ℝ} (h : ContDiff ℝ (⊤:ℕ∞) f) (c : HasCompactSupport f) (v) : Integrable (fderiv ℝ f · v) ∧ ∫ x, fderiv ℝ f x v = 0 := by
  have I : Integrable (fderiv ℝ f · v) := ((h.continuous_fderiv (by simp)).clm_apply continuous_const).integrable_of_hasCompactSupport (c.fderiv_apply ℝ v)
  exact ⟨I, by simpa using integral_mul_fderiv_eq_neg_fderiv_mul_of_integrable (μ := volume) (f := fun _ => (1:ℝ)) (g := f) (v := v) (by simp) (by simpa) (by simpa using h.continuous.integrable_of_hasCompactSupport c) (by simp) fun x _ => h.differentiable (by simp) x⟩
lemma kin_int {N} {f : (Fin N → Space) → ℝ} (h : ContDiff ℝ (⊤:ℕ∞) f) (c : HasCompactSupport f) :
    Integrable fun x => ∑ i, ∑ k, fderiv ℝ f x (Pi.single i (EuclideanSpace.single k 1)) ^ 2 := …  -- left out, as it's much like another proof
def Lam {N} (x : Fin N → Space) (p : Fin N × Fin 2) := x p.1 p.2 / 80
lemma barta {N l} {V U : Sm (LL l N)} {E e} (h : GS V U E) {ψ} (s : IsState N ψ) (I : Integrable fun x => coulomb x * ψ x^2)
    (k : ∀ᵐ x, ψ x ≠ 0 → e ≤ coulomb x + (E - V (Φ (LL l N) (Lam x)))/6400) : e ≤ energy coulomb ψ := by
  obtain ⟨s, c, -, n⟩ := s
  --> s : ContDiff ℝ (↑⊤) ψ;  c : HasCompactSupport ψ;  n : ∫ (x : Fin N → Space), ψ x ^ 2 = 1
  let G p x := 1/160 * D (bv p) U (Φ (LL l N) (Lam x)) * ψ x^2
  let v (p : Fin N × Fin 2) : Fin N → Space := Pi.single p.1 (EuclideanSpace.single p.2 1)
  have sG p : ContDiff ℝ (⊤:ℕ∞) (G p) := (contDiff_const.mul ((D (bv p) U).sm.comp (by unfold Lam; fun_prop))).mul (s.pow 2)
  have z p := int_fd (sG p) (c.mono fun x h e => h (by simp [G, e])) (v p)
  --> z : ∀ (p : Fin N × Fin 2), Integrable (fun x => (fderiv ℝ (G p) x) (v p)) volume ∧ ∫ (x : Fin N → Space), (fderiv ℝ (G p) x) (v p) = 0
  have I2 := integrable_finset_sum univ fun p _ => (z p).1
  --> I2 : Integrable (fun a => ∑ i, (fderiv ℝ (G i) a) (v i)) volume
  have I1 := (kin_int s c).const_mul (1/2)
  --> I1 : Integrable (fun x => 1 / 2 * ∑ i, ∑ k, (fderiv ℝ ψ x) (Pi.single i (EuclideanSpace.single k 1)) ^ 2) volume
  have := integral_mono_ae ((integrable_of_integral_eq_one n).const_mul e) ((I1.add I).add I2) <| k.mono fun x hx => by
    --> x : Fin N → Space;  hx : ψ x ≠ 0 → e ≤ coulomb x + (E - V ((Φ (LL l N)) (Lam x))) / 6400
    --> ⊢ (fun x => e * ψ x ^ 2) x ≤ (((fun x => 1 / 2 * ∑ i, ∑ k, (fderiv ℝ ψ x) (Pi.single i (EuclideanSpace.single k 1)) ^ 2) + fun x => coulomb x * ψ x ^ 2) + fun a => ∑ i, (fderiv ℝ (G i) a) (v i)) x
    have d p : fderiv ℝ (G p) x (v p) = D (bv p) (D (bv p) U) (Φ (LL l N) (Lam x))/12800 * ψ x^2 + D (bv p) U (Φ (LL l N) (Lam x))/80 * ψ x * fderiv ℝ ψ x (v p) := by
      refine ((sG p).differentiable (by simp) x).hasFDerivAt.hasLineDerivAt _ |>.unique ?_
      --> ⊢ HasLineDerivAt ℝ (G p) (… + …) x (v p)
      have e (t : ℝ) : Lam (x + t • v p) = Lam x + t • (1/80:ℝ) • bv p := by
        ext q; by_cases a : q.1 = p.1 <;> by_cases b : q.2 = p.2 <;> simp [Lam, v, bv, Pi.single_apply, Prod.ext_iff, a, b]; /-> q : Fin N × Fin 2;  a : q.1 = p.1;  b : q.2 = p.2  ⊢ ((x p.1).ofLp p.2 + t) / 80 = (x p.1).ofLp p.2 / 80 + t * 80⁻¹ -/ ring
      simp only [HasLineDerivAt, G, e, map_add]
      --> ⊢ HasDerivAt (fun t => 1 / 160 * ((D (bv p)) U) ((Φ (LL l N)) (Lam x) + (Φ (LL l N)) (t • (1 / 80) • bv p)) * ψ (x + t • v p) ^ 2) … 0
      exact (((hd _ _ _).const_mul _).fun_mul (HasDerivAt.fun_pow ((s.differentiable (by simp) x).hasFDerivAt.hasLineDerivAt _) 2)).congr_deriv (by simp [D_smulv]; /-> ⊢ 160⁻¹ * (80⁻¹ * …) * ψ x ^ 2 + 160⁻¹ * … * (2 * ψ x * (fderiv ℝ ψ x) (v p)) = ((D (bv p)) ((D (bv p)) U)) ((Φ (LL l N)) (Lam x)) / 12800 * ψ x ^ 2 + ((D (bv p)) U) ((Φ (LL l N)) (Lam x)) / 80 * ψ x * (fderiv ℝ ψ x) (v p) -/ ring)
    show _ ≤ _ * _ + _ + ∑ p, fderiv ℝ (G p) x (v p)
    --> ⊢ (fun x => e * ψ x ^ 2) x ≤ … + (fun x => coulomb x * ψ x ^ 2) x + ∑ p, (fderiv ℝ (G p) x) (v p)
    have a : e * ψ x^2 ≤ (coulomb x + (E - V (Φ (LL l N) (Lam x)))/6400) * ψ x^2 := by
      by_cases e : ψ x = 0
      --> k : ∀ᵐ (x : Fin N → Space), ψ x ≠ 0 → e✝ ≤ coulomb x + (E - V ((Φ (LL l N)) (Lam x))) / 6400
      --> hx : ψ x ≠ 0 → e✝ ≤ coulomb x + (E - V ((Φ (LL l N)) (Lam x))) / 6400;  e : ψ x = 0
      --> ⊢ e✝ * ψ x ^ 2 ≤ (coulomb x + (E - V ((Φ (LL l N)) (Lam x))) / 6400) * ψ x ^ 2
      · simp [e]
      --> k : ∀ᵐ (x : Fin N → Space), ψ x ≠ 0 → e✝ ≤ coulomb x + (E - V ((Φ (LL l N)) (Lam x))) / 6400
      --> hx : ψ x ≠ 0 → e✝ ≤ coulomb x + (E - V ((Φ (LL l N)) (Lam x))) / 6400;  e : ¬ψ x = 0
      --> ⊢ e✝ * ψ x ^ 2 ≤ (coulomb x + (E - V ((Φ (LL l N)) (Lam x))) / 6400) * ψ x ^ 2
      · grw [hx e]
    have b : -ψ x^2/12800 * (Gam U U - Lap U) (Φ (LL l N) (Lam x)) ≤ 1/2 * ∑ p, fderiv ℝ ψ x (v p)^2 + ∑ p, fderiv ℝ (G p) x (v p) := by
      simp only [Gam, Lap, ← sum_sub_distrib, ap_sum, mul_sum, ← sum_add_distrib, d, ap_sub, ap_mul]
      --> ⊢ ∑ i, -ψ x ^ 2 / 12800 * (((D (bv i)) U) ((Φ (LL l N)) (Lam x)) * ((D (bv i)) U) ((Φ (LL l N)) (Lam x)) - ((D (bv i)) ((D (bv i)) U)) ((Φ (LL l N)) (Lam x))) ≤ ∑ x_1, (1 / 2 * (fderiv ℝ ψ x) (v x_1) ^ 2 + (((D (bv x_1)) ((D (bv x_1)) U)) ((Φ (LL l N)) (Lam x)) / 12800 * ψ x ^ 2 + ((D (bv x_1)) U) ((Φ (LL l N)) (Lam x)) / 80 * ψ x * (fderiv ℝ ψ x) (v x_1)))
      exact sum_le_sum fun p _ => by linarith only [sq_nonneg (fderiv ℝ ψ x (v p) + D (bv p) U (Φ (LL l N) (Lam x))/80 * ψ x)]
    rw [h, Fintype.sum_prod_type] at b; simp only [ap_smul, ap_sub, ap_one, v] at b ⊢; /-> b : -ψ x ^ 2 / 12800 * (2 * (V ((Φ (LL l N)) (Lam x)) - E * 1)) ≤ 1 / 2 * ∑ x_1, ∑ x_2, (fderiv ℝ ψ x) (Pi.single x_1 (EuclideanSpace.single x_2 1)) ^ 2 + ∑ x_1, (fderiv ℝ (G x_1) x) (Pi.single x_1.1 (EuclideanSpace.single x_1.2 1))  ⊢ e * ψ x ^ 2 ≤ … + coulomb x * ψ x ^ 2 + ∑ x_1, (fderiv ℝ (G x_1) x) (Pi.single x_1.1 (EuclideanSpace.single x_1.2 1)) -/ linarith only [a, b]
  --> this : ∫ (x : Fin N → Space), e * ψ x ^ 2 ≤ ∫ (x : Fin N → Space), (((fun x => 1 / 2 * ∑ i, ∑ k, (fderiv ℝ ψ x) (Pi.single i (EuclideanSpace.single k 1)) ^ 2) + fun x => coulomb x * ψ x ^ 2) + fun a => ∑ i, (fderiv ℝ (G i) a) (v i)) x
  rw [integral_add' (I1.add I) I2, integral_add' I1 I, integral_finset_sum _ fun p _ => (z p).1] at this
  --> this : ∫ (x : Fin N → Space), e * ψ x ^ 2 ≤ ((∫ (a : Fin N → Space), 1 / 2 * ∑ i, ∑ k, (fderiv ℝ ψ a) … ^ 2) + ∫ (a : Fin N → Space), coulomb a * ψ a ^ 2) + ∑ i, ∫ (a : Fin N → Space), (fderiv ℝ (G i) a) (v i)
  simpa only [integral_const_mul, n, (z _).2, sum_const_zero, add_zero, mul_one, energy, kinetic] using this
lemma half_sum {N} (f : Fin N → Fin N → ℝ) (h : ∀ i j, f i j = f j i) : ∑ i, ∑ j ∈ Iio i, f i j = 1/2 * ∑ i, ∑ j, if i = j then 0 else f i j := …  -- left out, as it's much like another proof
lemma coul_eq {N} (x : Fin N → Space) : coulomb x = 1/2 * ∑ i : Fin N, ∑ j : Fin N, if i = j then 0 else
    if i.val % 2 = j.val % 2 then 1 / ‖x i - x j‖ else -1 / √(‖x i - x j‖ ^ 2 + 40 ^ 2) := half_sum _ fun i j => by simp only [norm_sub_rev, eq_comm]
lemma ae_ne (N) : ∀ᵐ x : Fin N → Space, ∀ i j, i ≠ j → x i - x j ≠ 0 := by
  simp only [ae_all_iff]; intro i j h
  --> i j : Fin N;  h : i ≠ j  ⊢ ∀ᵐ (a : Fin N → Space), a i - a j ≠ 0
  let L : (Fin N → Space) →ₗ[ℝ] Space := ⟨⟨fun x => x i - x j, fun _ _ => add_sub_add_comm ..⟩, fun _ _ => by simp [smul_sub]⟩
  have := Measure.addHaar_submodule volume L.ker fun e => by
    --> e : L.ker = ⊤  ⊢ False
    simpa [L, h.symm] using congr($(LinearMap.ker_eq_top.1 e) (Pi.single i (EuclideanSpace.single 0 1)))
  --> this : volume ↑L.ker = 0
  exact measure_eq_zero_iff_ae_notMem.1 this
variable [Bas]
open Bas
lemma posdef {u} (h : ∀ q > 0, -Gk u q ≤ 160*π * (exp (-√q/2) / √q)) {N} (σ : Fin N → ℝ) (x : Fin N → R2) :
    0 ≤ ∑ i, ∑ j, σ i * σ j * (80/√(ss (x i - x j)+1/4) + Gs u (ss (x i - x j))) := by
  have a r : FT (fun k => Gk u (ss k)) r (Gs u (ss r)) := by
    have k t (ht : t ∈ range J) := (FT.g (pos t (mem_range.1 ht)) r).c (u t)
    --> k : ∀ t ∈ range J, FT (fun k => u t * gk (al t) (ss k)) r (u t * rexp (-al t * ss r))
    simp only [FT, Gk, Gs, sum_mul, mul_sum]
    --> ⊢ Integrable (fun k => ∑ i ∈ range J, u i * gk (al i) (ss k) * cos (k ⬝ᵥ r)) volume ∧ ∫ (k : R2), ∑ i ∈ range J, u i * gk (al i) (ss k) * cos (k ⬝ᵥ r) = ∑ i ∈ range J, 4 * π ^ 2 * (u i * rexp (-al i * ss r))
    exact ⟨integrable_finset_sum _ fun t h => (k t h).1, (integral_finset_sum _ fun t h => (k t h).1).trans (sum_congr rfl fun t h => (k t h).2)⟩
  have b (p : Fin N × Fin N) := (((FT.v (x p.1 - x p.2)).c (160/√π)).add (a _)).c (σ p.1 * σ p.2)
  --> b : ∀ (p : Fin N × Fin N), FT (fun k => σ p.1 * σ p.2 * ((160 / √π * ∫ (t : ℝ) in Set.Ioi 0, rexp (-(1 / 4) * t ^ 2) * gk (t ^ 2) (ss k)) + Gk u (ss k))) (x p.1 - x p.2) (σ p.1 * σ p.2 * (160 / √π * (√(π / (ss (x p.1 - x p.2) + 1 / 4)) / 2) + Gs u (ss (x p.1 - x p.2))))
  refine nonneg_of_mul_nonneg_right (a := 4*π^2) (le_of_le_of_eq (integral_nonneg_of_ae ?_) ((integral_finset_sum univ fun p _ => (b p).1).trans ?_)) (by positivity)
  --> ⊢ 0 ≤ᵐ[volume] fun x_1 => ∑ i, (fun k => σ i.1 * σ i.2 * ((160 / √π * ∫ (t : ℝ) in Set.Ioi 0, rexp (-(1 / 4) * t ^ 2) * gk (t ^ 2) (ss k)) + Gk u (ss k))) x_1 * cos (x_1 ⬝ᵥ (x i.1 - x i.2))
  · filter_upwards [(volume : Measure R2).ae_ne 0] with k hk
    --> k : R2;  hk : k ≠ 0  ⊢ 0 k ≤ ∑ i, … * cos (k ⬝ᵥ (x i.1 - x i.2))
    have p : 0 < ss k := (ss_nn k).lt_of_ne' fun e => hk (dotProduct_self_eq_zero.1 (by simpa [ss, dotProduct, sq] using e))
    have g := glasser (sqrt_pos.2 p); rw [sq_sqrt p.le] at g
    --> g : ∫ (t : ℝ) in Set.Ioi 0, rexp (-(1 / 4) * t ^ 2) * gk (t ^ 2) (ss k) = π * √π * (rexp (-√(ss k) / 2) / √(ss k))
    refine (mul_nonneg (sub_nonneg.2 (h _ p)) (add_nonneg (mul_self_nonneg (∑ i, σ i * cos (k ⬝ᵥ x i))) (mul_self_nonneg (∑ i, σ i * sin (k ⬝ᵥ x i))))).trans_eq ?_
    --> ⊢ (160 * π * (rexp (-√(ss k) / 2) / √(ss k)) - -Gk u (ss k)) * ((∑ i, σ i * cos (k ⬝ᵥ x i)) * ∑ i, σ i * cos (k ⬝ᵥ x i) + (∑ i, σ i * sin (k ⬝ᵥ x i)) * ∑ i, σ i * sin (k ⬝ᵥ x i)) = …
    rw [sum_mul_sum, sum_mul_sum, g]
    --> ⊢ … * (∑ i, ∑ j, σ i * cos (k ⬝ᵥ x i) * (σ j * cos (k ⬝ᵥ x j)) + ∑ i, ∑ j, σ i * sin (k ⬝ᵥ x i) * (σ j * sin (k ⬝ᵥ x j))) = ∑ i, σ i.1 * σ i.2 * (160 / √π * (π * √π * (rexp (-√(ss k) / 2) / √(ss k))) + Gk u (ss k)) * cos (k ⬝ᵥ (x i.1 - x i.2))
    simp only [Fintype.sum_prod_type, ← sum_add_distrib, mul_sum, dotProduct_sub, cos_sub]; congr! 2; field_simp; /-> x✝¹ : Fin N;  a✝¹ : x✝¹ ∈ univ;  x✝ : Fin N;  a✝ : x✝ ∈ univ  ⊢ (160 * π * rexp (-(√(ss k) / 2)) - -(√(ss k) * Gk u (ss k))) * σ x✝¹ * σ x✝ * (cos (k ⬝ᵥ x x✝¹) * cos (k ⬝ᵥ x x✝) + sin (k ⬝ᵥ x x✝¹) * sin (k ⬝ᵥ x x✝)) = σ x✝¹ * σ x✝ * (cos (k ⬝ᵥ x x✝¹) * cos (k ⬝ᵥ x x✝) + sin (k ⬝ᵥ x x✝¹) * sin (k ⬝ᵥ x x✝)) * (160 * π * rexp (-(√(ss k) / 2)) + √(ss k) * Gk u (ss k)) -/ ring
  --> ⊢ ∑ i, ∫ (a : R2), (fun k => σ i.1 * σ i.2 * ((160 / √π * ∫ (t : ℝ) in Set.Ioi 0, rexp (-(1 / 4) * t ^ 2) * gk (t ^ 2) (ss k)) + Gk u (ss k))) a * cos (a ⬝ᵥ (x i.1 - x i.2)) = 4 * π ^ 2 * …
  · simp only [(b _).2]; simp only [Fintype.sum_prod_type, mul_sum, sqrt_div pi_pos.le]; congr! 3; field_simp; /-> x✝¹ : Fin N;  a✝¹ : x✝¹ ∈ univ;  x✝ : Fin N;  a✝ : x✝ ∈ univ  ⊢ σ x✝¹ * σ x✝ * (160 / √((ss (x x✝¹ - x x✝) * 4 + 1) / 4) + 2 * Gs u (ss (x x✝¹ - x x✝))) = σ x✝¹ * σ x✝ * 2 * (80 / √((ss (x x✝¹ - x x✝) * 4 + 1) / 4) + Gs u (ss (x x✝¹ - x x✝))) -/ ring
theorem lower {v e b} (h : LB v e) (hr : ∀ s > 0, Gs (v 0) s + Gs (v 1) s ≤ 80/√s - 80/√(s+1/4))
    (hk : ∀ q > 0, -Gk (v 1) q ≤ 160*π * (exp (-√q/2) / √q)) (b0 : b ≤ 0) (hb : 3200*b < e - (160 + Gs (v 1) 0)/2) : Claim b := by
  obtain ⟨U, E, h, hE⟩ := h
  --> U : (n : ℕ) → St n;  E : ℕ → ℝ;  h : GSs v U E;  hE : ∀ᶠ (n : ℕ) in atTop, e ≤ E n / ↑(NP n)
  obtain ⟨ε, e0, he⟩ := exists_pos_add_of_lt' hb
  --> ε : ℝ;  e0 : 0 < ε;  he : 3200 * b + ε = e - (160 + Gs (v 1) 0) / 2
  have R : Rep (Ω := fun n => {r : R2 // ∀ a, |r a| ≤ sd a * nn n}) (fun n r => Φ (ln n) r.1) fun _ r => r.1 := fun n o => ⟨rfl, o.2⟩
  unfold Claim
  --> ⊢ ∀ᶠ (n : ℕ) in atTop, ∀ (ψ : (Fin (4 * n ^ 2) → Space) → ℝ), IsState (4 * n ^ 2) ψ → Function.support ψ ⊆ _root_.box (4 * n ^ 2) !₂[80 * ↑n, 80 * √3 * ↑n] → 2 * ↑n ^ 2 * b ≤ energy coulomb ψ
  filter_upwards [hE, nn_ev, evN, evn (2/ε), eventually_all.2 fun d : Fin 2 => (R.t0 (v d)).1 3] with n hE hn N0 ne ap ψ s sup
  --> n : ℕ;  hE : e ≤ E n / ↑(NP n);  hn : nn n = ↑n;  N0 : 0 < NP n;  ne : 2 / ε ≤ ↑n
  --> ap : ∀ (i : Fin 2) (o : { r // ∀ (a : Fin 2), |r a| ≤ sd a * nn n }), |(TT n fun k => Gk (v ↑i) (ss k)) ((Φ (ln n)) ↑o) - Gs (v ↑i) (ss ↑o)| * ↑n ^ 3 ≤ 1
  --> ψ : (Fin (4 * n ^ 2) → Space) → ℝ;  s : IsState (4 * n ^ 2) ψ
  --> sup : Function.support ψ ⊆ _root_.box (4 * n ^ 2) !₂[80 * ↑n, 80 * √3 * ↑n]
  have n0 : (0:ℝ) < n := by linarith [nn1 n]
  by_cases I : Integrable fun x => coulomb x * ψ x^2
  swap; /-> I : ¬Integrable (fun x => coulomb x * ψ x ^ 2) volume -/ · rw [energy, integral_undef I, kinetic]; grw [b0, mul_zero]; /-> ⊢ 0 ≤ (1 / 2 * ∫ (x : Fin (4 * n ^ 2) → Space), ∑ i, ∑ k, (fderiv ℝ ψ x) (Pi.single i (EuclideanSpace.single k 1)) ^ 2) + 0 -/ positivity
  --> I : Integrable (fun x => coulomb x * ψ x ^ 2) volume
  refine barta (N := 4*n^2) (h n) s I ((ae_ne _).mono fun x hx p => ?_)
  --> x : Fin (4 * n ^ 2) → Space;  hx : ∀ (i j : Fin (4 * n ^ 2)), i ≠ j → x i - x j ≠ 0;  p : ψ x ≠ 0
  --> ⊢ 2 * ↑n ^ 2 * b ≤ coulomb x + (E n - (Pot (Pw v n)) ((Φ (LL (ln n) (4 * n ^ 2))) (Lam x))) / 6400
  let y := pt (Lam x)
  have a (i j : Fin (4*n^2)) : Pw v n i j (Φ (ln n) (y i - y j)) + (-1)^i.1 * (-1)^j.1 * (80/√(ss (y i - y j)+1/4) + Gs (v 1) (ss (y i - y j))) ≤
      6400 * (if i = j then 0 else if i.val % 2 = j.val % 2 then 1 / ‖x i - x j‖ else -1 / √(‖x i - x j‖ ^ 2 + 40 ^ 2)) + (if i = j then 160 + Gs (v 1) 0 else 0) + 1/n^3 := by
    rw [show Pw v n i j = if i = j then 0 else TG n (v (dd i j)) from rfl, ← pow_add, neg_one_pow_eq_pow_mod_two, ← dd]
    --> ⊢ (if i = j then 0 else TG n (v (dd i j))) ((Φ (ln n)) (y i - y j)) + (-1) ^ dd i j * … ≤ …
    rcases eq_or_ne i j with rfl | e
    --> ⊢ (if i = i then 0 else TG n (v (dd i i))) ((Φ (ln n)) (y i - y i)) + (-1) ^ dd i i * (80 / √(ss (y i - y i) + 1 / 4) + Gs (v 1) (ss (y i - y i))) ≤ ((6400 * if i = i then 0 else if ↑i % 2 = ↑i % 2 then 1 / ‖x i - x i‖ else -1 / √(‖x i - x i‖ ^ 2 + 40 ^ 2)) + if i = i then 160 + Gs (v 1) 0 else 0) + 1 / ↑n ^ 3
    · rw [show dd i i = 0 by unfold dd; omega]; /-> ⊢ (if i = i then 0 else TG n (v 0)) ((Φ (ln n)) (y i - y i)) + (-1) ^ 0 * … ≤ … -/ norm_num
    --> hb : 3200 * b < e✝ - (160 + Gs (v 1) 0) / 2;  hE✝ : ∀ᶠ (n : ℕ) in atTop, e✝ ≤ E n / ↑(NP n)
    --> he : 3200 * b + ε = e✝ - (160 + Gs (v 1) 0) / 2;  hE : e✝ ≤ E n / ↑(NP n);  e : i ≠ j
    have k := ap ⟨_, dd2 i j⟩ ⟨y i - y j, fun a => by
      --> a : Fin 2  ⊢ |(y i - y j) a| ≤ sd a * nn n
      have a1 := sup p i a; have a2 := sup p j a
      --> a1 : (x i).ofLp a ∈ Set.Icc 0 (!₂[80 * ↑n, 80 * √3 * ↑n].ofLp a)
      --> a2 : (x j).ofLp a ∈ Set.Icc 0 (!₂[80 * ↑n, 80 * √3 * ↑n].ofLp a)
      fin_cases a <;> simp [hn, sd, y, pt, Lam, abs_le] at a1 a2 ⊢ <;> constructor <;> linarith only [a1.1, a1.2, a2.1, a2.2]⟩
    --> k : |(TT n fun k => Gk (v ↑⟨dd i j, ⋯⟩) (ss k)) ((Φ (ln n)) ↑⟨y i - y j, ⋯⟩) - Gs (v ↑⟨dd i j, ⋯⟩) (ss ↑⟨y i - y j, ⋯⟩)| * ↑n ^ 3 ≤ 1
    rw [← le_div_iff₀ (by positivity)] at k
    --> k : … ≤ 1 / ↑n ^ 3
    replace k := le_of_abs_le k
    --> k : … ≤ 1 / ↑n ^ 3
    have q := norm_pos_iff.2 (hx i j e)
    --> q : 0 < ‖x i - x j‖
    have e1 : ss (y i - y j) = (‖x i - x j‖/80)^2 := by simp [div_pow, EuclideanSpace.norm_sq_eq, ss, y, pt, Lam]; /-> ⊢ ((x i).ofLp 0 / 80 - (x j).ofLp 0 / 80) ^ 2 + ((x i).ofLp 1 / 80 - (x j).ofLp 1 / 80) ^ 2 = (((x i).ofLp 0 - (x j).ofLp 0) ^ 2 + ((x i).ofLp 1 - (x j).ofLp 1) ^ 2) / 80 ^ 2 -/ ring
    have e2 : 80/√(ss (y i - y j)+1/4) = 6400 * (1/√(‖x i - x j‖ ^ 2 + 40 ^ 2)) := by
      rw [show ss (y i - y j)+1/4 = (‖x i - x j‖ ^ 2 + 40 ^ 2)/80^2 by rw [e1]; ring, sqrt_div' _ (by simp), sqrt_sq (by simp)]; field_simp; /-> ⊢ 80 ^ 2 = 6400 -/ norm_num
    have e3 : 80/√(ss (y i - y j)) = 6400 * (1/‖x i - x j‖) := by rw [e1, sqrt_sq (by positivity)]; field_simp; norm_num
    have r := hr (ss (y i - y j)) (by rw [e1]; /-> ⊢ (‖x i - x j‖ / 80) ^ 2 > 0 -/ positivity)
    --> r : Gs (v 0) (ss (y i - y j)) + Gs (v 1) (ss (y i - y j)) ≤ 80 / √(ss (y i - y j)) - 80 / √(ss (y i - y j) + 1 / 4)
    simp only [e, if_false, TG, neg_div] at k ⊢; split_ifs
    --> k : (TT n fun k => Gk (v (dd i j)) (ss k)) ((Φ (ln n)) (y i - y j)) - Gs (v (dd i j)) (ss (y i - y j)) ≤ 1 / ↑n ^ 3
    --> h✝ : ↑i % 2 = ↑j % 2
    --> ⊢ (TT n fun k => Gk (v (dd i j)) (ss k)) ((Φ (ln n)) (y i - y j)) + … ≤ 6400 * (1 / ‖x i - x j‖) + 0 + 1 / ↑n ^ 3
    · rw [show dd i j = 0 by unfold dd; omega] at k ⊢; /-> k : (TT n fun k => Gk (v 0) (ss k)) ((Φ (ln n)) (y i - y j)) - Gs (v 0) (ss (y i - y j)) ≤ 1 / ↑n ^ 3  ⊢ (TT n fun k => Gk (v 0) (ss k)) ((Φ (ln n)) (y i - y j)) + (-1) ^ 0 * … ≤ … -/ linarith only [k, r, e3]
    --> k : (TT n fun k => Gk (v (dd i j)) (ss k)) ((Φ (ln n)) (y i - y j)) - Gs (v (dd i j)) (ss (y i - y j)) ≤ 1 / ↑n ^ 3
    --> h✝ : ¬↑i % 2 = ↑j % 2
    --> ⊢ (TT n fun k => Gk (v (dd i j)) (ss k)) ((Φ (ln n)) (y i - y j)) + … ≤ 6400 * -(1 / √(‖x i - x j‖ ^ 2 + 40 ^ 2)) + 0 + 1 / ↑n ^ 3
    · rw [show dd i j = 1 by unfold dd; omega] at k ⊢; /-> k : (TT n fun k => Gk (v 1) (ss k)) ((Φ (ln n)) (y i - y j)) - Gs (v 1) (ss (y i - y j)) ≤ 1 / ↑n ^ 3  ⊢ (TT n fun k => Gk (v 1) (ss k)) ((Φ (ln n)) (y i - y j)) + (-1) ^ 1 * … ≤ … -/ linarith only [k, e2]
  have a := sum_le_sum fun i (_ : i ∈ univ) => sum_le_sum fun j (_ : j ∈ univ) => a i j
  --> a : ∑ i, ∑ i_1, ((Pw v n i i_1) ((Φ (ln n)) (y i - y i_1)) + (-1) ^ ↑i * (-1) ^ ↑i_1 * (80 / √(ss (y i - y i_1) + 1 / 4) + Gs (v 1) (ss (y i - y i_1)))) ≤ ∑ i, ∑ i_1, (((6400 * if i = i_1 then 0 else if ↑i % 2 = ↑i_1 % 2 then 1 / ‖x i - x i_1‖ else -1 / √(‖x i - x i_1‖ ^ 2 + 40 ^ 2)) + if i = i_1 then 160 + Gs (v 1) 0 else 0) + 1 / ↑n ^ 3)
  simp only [sum_add_distrib, ← mul_sum, sum_ite_eq, mem_univ, if_true, sum_const, card_univ, Fintype.card_fin, nsmul_eq_mul] at a
  --> a : ∑ x, ∑ x_1, (Pw v n x x_1) ((Φ (ln n)) (y x - y x_1)) + ∑ x, ∑ x_1, (-1) ^ ↑x * (-1) ^ ↑x_1 * (80 / √(ss (y x - y x_1) + 1 / 4) + Gs (v 1) (ss (y x - y x_1))) ≤ (6400 * ∑ i, ∑ i_1, …) + (↑(4 * n ^ 2) * 160 + ↑(4 * n ^ 2) * Gs (v 1) 0) + ↑(4 * n ^ 2) * (↑(4 * n ^ 2) * (1 / ↑n ^ 3))
  have e : Pot (Pw v n) (Φ (LL (ln n) (4*n^2)) (Lam x)) = 1/2 * ∑ i : Fin (4*n^2), ∑ j : Fin (4*n^2), Pw v n i j (Φ (ln n) (y i - y j)) := by
    have k z : Pot (Pw v n) z = 1/2 * ∑ i, ∑ j, Pw v n i j (pt z i - pt z j) := by simp [Pot]
    simp only [map_sub]; /-> ⊢ … = 1 / 2 * ∑ x, ∑ x_1, (Pw v n x x_1) ((Φ (ln n)) (y x) - (Φ (ln n)) (y x_1)) -/ exact k _
  erw [e]; rw [coul_eq]; rw [le_div_iff₀ (by positivity), NP] at hE
  --> hE : e✝ * ↑(4 * n ^ 2) ≤ E n
  --> ⊢ 2 * ↑n ^ 2 * b ≤ (1 / 2 * ∑ i, ∑ j, if i = j then 0 else if ↑i % 2 = ↑j % 2 then 1 / ‖x i - x j‖ else -1 / √(‖x i - x j‖ ^ 2 + 40 ^ 2)) + (E n - 1 / 2 * ∑ i, ∑ j, (Pw v n i j) ((Φ (ln n)) (y i - y j))) / 6400
  have : (4*n^2 * (4*n^2 * (1/n^3)) : ℝ) ≤ 8*n^2*ε := by field_simp at ne ⊢; /-> ne : 2 ≤ ε * ↑n  ⊢ 4 ^ 2 ≤ ε * ↑n * 8 -/ linarith only [ne]
  push_cast at a hE
  --> a : … ≤ … + (4 * ↑n ^ 2 * 160 + 4 * ↑n ^ 2 * Gs (v 1) 0) + 4 * ↑n ^ 2 * (4 * ↑n ^ 2 * (1 / ↑n ^ 3))
  --> hE : e✝ * (4 * ↑n ^ 2) ≤ E n
  linear_combination (a + this + posdef hk (fun i => (-1)^i.1) y)/12800 + hE/6400 + (n:ℝ)^2/1600 * he
end BL
end

/-! # Soundness of the numerical checks, and the lower bound -/
noncomputable section
namespace BL
open Real Finset
open Numerics hiding cb rho
lemma taylor (b c h y : ℝ) (hy : |y| ≤ 1) (p : ℕ) : |(c+h*y)^p * exp (-b*(c+h*y)) - ∑ m ∈ range 10, tay b c h p m * y^m| ≤ rem b c h p := by
  induction p with
  | zero =>
    --> ⊢ |(c + h * y) ^ 0 * rexp (-b * (c + h * y)) - ∑ m ∈ range 10, tay b c h 0 m * y ^ m| ≤ rem b c h 0
    have e (x : ℝ) : |exp x - ∑ m ∈ range 10, x^m/m.factorial| ≤ |x|^10 * exp |x| := by
      exact_mod_cast Complex.norm_exp_sub_sum_le_norm_mul_exp x 10
    have e := e (-b*h*y)
    --> e : |rexp (-b * h * y) - ∑ m ∈ range 10, (-b * h * y) ^ m / ↑m.factorial| ≤ |-b * h * y| ^ 10 * rexp |-b * h * y|
    have : |-b*h*y| ≤ |b*h| := by grw [abs_mul _ y, hy]; /-> ⊢ |-b * h| * 1 ≤ |b * h| -/ simp
    rw [rem, if_pos rfl]; grw [← this, ← this, ← e, ← abs_exp (-b*c), ← abs_mul]
    --> ⊢ … ≤ |rexp (-b * c) * (rexp (-b * h * y) - ∑ m ∈ range 10, (-b * h * y) ^ m / ↑m.factorial)|
    unfold tay; rw [mul_sub, mul_sum, ← exp_add]; apply le_of_eq; congr! 2
    --> ⊢ (c + h * y) ^ 0 * rexp (-b * (c + h * y)) = rexp (-b * c + -b * h * y)
    · ring_nf
    --> ⊢ ∑ x ∈ range 10, (if 0 = 0 then rexp (-b * c) * (-b * h) ^ x / ↑x.factorial else c * tay b c h (0 - 1) x + if x = 0 then 0 else h * tay b c h (0 - 1) (x - 1)) * y ^ x = ∑ i ∈ range 10, rexp (-b * c) * ((-b * h * y) ^ i / ↑i.factorial)
    · congr! 1; rw [if_pos rfl]; /-> a✝ : x✝ ∈ range 10  ⊢ rexp (-b * c) * (-b * h) ^ x✝ / ↑x✝.factorial * y ^ x✝ = rexp (-b * c) * ((-b * h * y) ^ x✝ / ↑x✝.factorial) -/ ring
  | succ p ih =>
    --> ih : |(c + h * y) ^ p * rexp (-b * (c + h * y)) - ∑ m ∈ range 10, tay b c h p m * y ^ m| ≤ rem b c h p
    --> ⊢ |(c + h * y) ^ (p + 1) * rexp (-b * (c + h * y)) - ∑ m ∈ range 10, tay b c h (p + 1) m * y ^ m| ≤ rem b c h (p + 1)
    have e m : tay b c h (p+1) m = c * tay b c h p m + if m = 0 then 0 else h * tay b c h p (m-1) := by rw [tay]; /-> ⊢ (if p + 1 = 0 then rexp (-b * c) * (-b * h) ^ m / ↑m.factorial else c * tay b c h (p + 1 - 1) m + if m = 0 then 0 else h * tay b c h (p + 1 - 1) (m - 1)) = … -/ simp
    rw [rem, if_neg p.succ_ne_zero, Nat.add_sub_cancel]
    --> ⊢ … ≤ (|c| + |h|) * rem b c h p + |h * tay b c h p 9|
    trans |(c+h*y) * ((c+h*y)^p * exp (-b*(c+h*y)) - ∑ m ∈ range 10, tay b c h p m * y^m) + h * tay b c h p 9 * y^10|
    --> ⊢ … ≤ |(c + h * y) * ((c + h * y) ^ p * rexp (-b * (c + h * y)) - ∑ m ∈ range 10, tay b c h p m * y ^ m) + h * tay b c h p 9 * y ^ 10|
    · apply le_of_eq; congr 1; generalize exp _ = E; simp [sum_range_succ, e]; /-> E : ℝ  ⊢ (long) -/ ring
    --> ⊢ |(c + h * y) * ((c + h * y) ^ p * rexp (-b * (c + h * y)) - ∑ m ∈ range 10, tay b c h p m * y ^ m) + h * tay b c h p 9 * y ^ 10| ≤ …
    · grw [abs_add_le, abs_mul, ih, abs_add_le, abs_mul h y, abs_mul _ (y^10), abs_pow, hy]; /-> ⊢ (|c| + |h| * 1) * rem b c h p + |h * tay b c h p 9| * 1 ^ 10 ≤ (|c| + |h|) * rem b c h p + |h * tay b c h p 9| -/ simp
      --> ⊢ 0 ≤ rem b c h p
      all_goals exact (abs_nonneg _).trans ih
def PG (s d k f : ℕ) (x : ℝ) := ∑ p ∈ range 4, ∑ t ∈ range J, co s d k f p t * (x^p * exp (-be k t * x))
def En (u y : ℝ) (T : ℕ → ℝ) := ∃ r, |r| ≤ T 2 ∧ y = mix u (T 0) (T 1) + r
lemma enc {u} (h0 : 0 ≤ u) (h1 : 0 ≤ 1-u) (s d k i f) : En u (PG s d k f (mix u (grid k i) (grid k (i+1)))) (tm s d k i f) := by
  refine ⟨_, ?_, (add_sub_cancel _ _).symm⟩
  --> ⊢ |PG s d k f (mix u (grid k i) (grid k (i + 1))) - mix u (tm s d k i f 0) (tm s d k i f 1)| ≤ tm s d k i f 2
  have hy : |2*u-1| ≤ 1 := abs_le.2 ⟨by linarith, by linarith⟩
  rw [tm.eq_1 _ _ _ _ _ 2, if_neg (by simp), add_comm (∑ _ ∈ _, _)]
  --> ⊢ … ≤ ∑ p ∈ range 4, ∑ t ∈ range J, |co s d k f p t| * tt k i 10 p t + ∑ x ∈ range 8, |tc s d k f i (x + 2)|
  refine (abs_sub_le _ (∑ m ∈ range 10, tc s d k f i m * (2*u-1)^m) _).trans (add_le_add ?_ ?_)
  --> ⊢ |… - ∑ m ∈ range 10, tc s d k f i m * (2 * u - 1) ^ m| ≤ …
  · simp only [PG, tc, sum_mul, sum_comm (s := range 10), ← sum_sub_distrib]
    --> ⊢ |∑ x ∈ range 4, ∑ x_1 ∈ range J, (co s d k f x x_1 * (mix u (grid k i) (grid k (i + 1)) ^ x * rexp (-be k x_1 * mix u (grid k i) (grid k (i + 1)))) - ∑ x_2 ∈ range 10, co s d k f x x_1 * tt k i x_2 x x_1 * (2 * u - 1) ^ x_2)| ≤ …
    refine norm_sum_le_of_le (E := ℝ) _ fun p _ => norm_sum_le_of_le _ fun t _ => ?_
    --> p : ℕ;  x✝¹ : p ∈ range 4;  t : ℕ;  x✝ : t ∈ range J
    --> ⊢ ‖co s d k f p t * (mix u (grid k i) (grid k (i + 1)) ^ p * rexp (-be k t * mix u (grid k i) (grid k (i + 1)))) - ∑ x ∈ range 10, co s d k f p t * tt k i x p t * (2 * u - 1) ^ x‖ ≤ |co s d k f p t| * tt k i 10 p t
    rw [tt.eq_1 _ _ 10]; simp only [if_true]
    --> ⊢ … ≤ |co s d k f p t| * rem (be k t) ((grid k (i + 1) + grid k i) / 2) ((grid k (i + 1) - grid k i) / 2) p
    grw [← taylor _ _ _ _ hy, ← abs_mul, mul_sub (co ..), mul_sum, norm_eq_abs]
    --> ⊢ |…| ≤ |co s d k f p t * (((grid k (i + 1) + grid k i) / 2 + (grid k (i + 1) - grid k i) / 2 * (2 * u - 1)) ^ p * rexp (-be k t * ((grid k (i + 1) + grid k i) / 2 + (grid k (i + 1) - grid k i) / 2 * (2 * u - 1)))) - ∑ i_1 ∈ range 10, co s d k f p t * (tay (be k t) ((grid k (i + 1) + grid k i) / 2) ((grid k (i + 1) - grid k i) / 2) p i_1 * (2 * u - 1) ^ i_1)|
    apply le_of_eq; congr 2
    --> ⊢ co s d k f p t * (mix u (grid k i) (grid k (i + 1)) ^ p * rexp (-be k t * mix u (grid k i) (grid k (i + 1)))) = co s d k f p t * (((grid k (i + 1) + grid k i) / 2 + (grid k (i + 1) - grid k i) / 2 * (2 * u - 1)) ^ p * rexp (-be k t * ((grid k (i + 1) + grid k i) / 2 + (grid k (i + 1) - grid k i) / 2 * (2 * u - 1))))
    · unfold mix; /-> ⊢ co s d k f p t * (((1 - u) * grid k i + u * grid k (i + 1)) ^ p * rexp (-be k t * ((1 - u) * grid k i + u * grid k (i + 1)))) = … -/ ring_nf
    --> ⊢ ∑ x ∈ range 10, co s d k f p t * tt k i x p t * (2 * u - 1) ^ x = ∑ i_1 ∈ range 10, co s d k f p t * (tay (be k t) ((grid k (i + 1) + grid k i) / 2) ((grid k (i + 1) - grid k i) / 2) p i_1 * (2 * u - 1) ^ i_1)
    · congr! 1 with m hm; /-> m : ℕ;  hm : m ∈ range 10  ⊢ co s d k f p t * tt k i m p t * (2 * u - 1) ^ m = co s d k f p t * (tay (be k t) ((grid k (i + 1) + grid k i) / 2) ((grid k (i + 1) - grid k i) / 2) p m * (2 * u - 1) ^ m) -/ simp only [tt, (mem_range.1 hm).ne, if_false, mul_assoc]
  --> ⊢ |∑ m ∈ range 10, tc s d k f i m * (2 * u - 1) ^ m - …| ≤ …
  · trans |∑ m ∈ range 8, tc s d k f i (m+2) * (2*u-1)^(m+2)|
    --> ⊢ … ≤ |∑ m ∈ range 8, tc s d k f i (m + 2) * (2 * u - 1) ^ (m + 2)|
    · apply le_of_eq; congr 1; simp [sum_range_succ, tm, mix]; ring
    --> ⊢ |∑ m ∈ range 8, tc s d k f i (m + 2) * (2 * u - 1) ^ (m + 2)| ≤ ∑ x ∈ range 8, |tc s d k f i (x + 2)|
    · exact norm_sum_le_of_le (E := ℝ) _ fun m _ => by grw [norm_eq_abs, abs_mul, abs_pow, hy]; /-> m : ℕ;  x✝ : m ∈ range 8  ⊢ |tc s d k f i (m + 2)| * 1 ^ (m + 2) ≤ |tc s d k f i (m + 2)| -/ simp
lemma cover (g : ℕ → ℝ) {x} (h0 : g 0 ≤ x) (n) : g n ≤ x ∨ ∃ i < n, g i ≤ g (i+1) ∧ ∃ u, 0 ≤ u ∧ 0 < 1-u ∧ x = mix u (g i) (g (i+1)) := by
  induction n with
  --> ⊢ g 0 ≤ x ∨ ∃ i < 0, g i ≤ g (i + 1) ∧ ∃ u, 0 ≤ u ∧ 0 < 1 - u ∧ x = mix u (g i) (g (i + 1))
  | zero => exact .inl h0
  | succ n ih =>
    --> ih : g n ≤ x ∨ ∃ i < n, g i ≤ g (i + 1) ∧ ∃ u, 0 ≤ u ∧ 0 < 1 - u ∧ x = mix u (g i) (g (i + 1))
    --> ⊢ g (n + 1) ≤ x ∨ ∃ i < n + 1, g i ≤ g (i + 1) ∧ ∃ u, 0 ≤ u ∧ 0 < 1 - u ∧ x = mix u (g i) (g (i + 1))
    obtain h | ⟨i, hi, h⟩ := ih
    swap; /-> i : ℕ;  hi : i < n;  h : g i ≤ g (i + 1) ∧ ∃ u, 0 ≤ u ∧ 0 < 1 - u ∧ x = mix u (g i) (g (i + 1)) -/ · exact .inr ⟨i, by omega, h⟩
    --> h : g n ≤ x
    refine (le_or_gt _ _).imp_right fun k => ?_
    --> k : x < g (n + 1)
    --> ⊢ ∃ i < n + 1, g i ≤ g (i + 1) ∧ ∃ u, 0 ≤ u ∧ 0 < 1 - u ∧ x = mix u (g i) (g (i + 1))
    have p : 0 < g (n+1) - g n := by linarith
    exact ⟨n, by omega, by linarith, (x-g n)/(g (n+1)-g n), div_nonneg (by linarith) p.le, by field_simp; linarith, by unfold mix; field_simp; /-> ⊢ x * (g (n + 1) - g n) = g n * (g (n + 1) - g n - (x - g n)) + (x - g n) * g (n + 1) -/ ring⟩
lemma mix_nn {u a b} (h0 : 0 ≤ u) (h1 : 0 ≤ 1-u) (ha : 0 ≤ a) (hb : 0 ≤ b) : 0 ≤ mix u a b := by unfold mix; /-> ⊢ 0 ≤ (1 - u) * a + u * b -/ positivity
lemma En.mul {u y z T W} (h0 : 0 ≤ u) (h1 : 0 ≤ 1-u) (a : En u y T) (b : En u z W) : y*z ≤ mix u (T 0*W 0) (T 1*W 1) + pe (T 0) (T 1) (T 2) (W 0) (W 1) (W 2) := by
  obtain ⟨r, a, rfl⟩ := a; obtain ⟨q, b, rfl⟩ := b
  --> r : ℝ;  a : |r| ≤ T 2;  q : ℝ;  b : |q| ≤ W 2
  --> ⊢ (mix u (T 0) (T 1) + r) * (mix u (W 0) (W 1) + q) ≤ …
  have m x y : |mix u x y| ≤ max |x| |y| := by
    grw [mix, abs_add_le, abs_mul, abs_mul, abs_of_nonneg h0, abs_of_nonneg h1]
    --> ⊢ (1 - u) * |x| + u * |y| ≤ max |x| |y|
    linear_combination (1-u) * le_max_left |x| |y| + u * le_max_right |x| |y|
  have k {x y a b : ℝ} (h : |x| ≤ a) (k : |y| ≤ b) : x*y ≤ a*b := le_of_abs_le (norm_mul_le_of_le (α := ℝ) h k)
  have := k (le_refl |(T 1-T 0)*(W 1-W 0)|) (y := u*(u-1)) (b := 1/4) (abs_le.2 ⟨by linarith [sq_nonneg (u-1/2)], by nlinarith⟩)
  --> this : (T 1 - T 0) * (W 1 - W 0) * (u * (u - 1)) ≤ |(T 1 - T 0) * (W 1 - W 0)| * (1 / 4)
  linear_combination (norm := (unfold mix pe; linarith only)) this + k a b + k (m (T 0) (T 1)) b + k a (m (W 0) (W 1))
lemma RS.of {a b c d : ℝ} (hb : 0 < b) (h : c^2+d^2 ≤ 4*a*b) : RS a b c d := fun x y =>
  nonneg_of_mul_nonneg_right (by linarith [sq_nonneg (2*b*x+c), sq_nonneg (2*b*y+d)]) hb
lemma rs_sc {a b c d a' b' c' d' g : ℝ} (h : 0 < rs a b c d) (g0 : 0 < g) (ha : a*g ≤ a') (hb : b*g ≤ b') (hc : |c'| ≤ c*g) (hd : |d'| ≤ d*g) : RS a' b' c' d' := fun x y => by
  --> ⊢ 0 ≤ a' + b' * (x ^ 2 + y ^ 2) + c' * x + d' * y
  obtain ⟨b0, h⟩ := lt_min_iff.1 h
  --> b0 : 0 < b;  h : 0 < 4 * a * b - c ^ 2 - d ^ 2
  grw [← ha, ← hb]; refine RS.of (by positivity) ?_ x y
  --> ⊢ c' ^ 2 + d' ^ 2 ≤ 4 * (a * g) * (b * g)
  rw [← sq_abs c', ← sq_abs d']; grw [hc, hd]; /-> ⊢ (c * g) ^ 2 + (d * g) ^ 2 ≤ 4 * (a * g) * (b * g) -/ linear_combination g^2 * h.le
lemma rs_ok {a b c d a' b' c' d' : ℝ} (h : 0 < rs a b c d) : a ≤ a' → b ≤ b' → |c'| ≤ c → |d'| ≤ d → RS a' b' c' d' := by
  simpa using @rs_sc a b c d a' b' c' d' 1 h one_pos
lemma elo {r e a : ℝ} (h : |r| ≤ e) : a - e ≤ a + r := by linarith [(abs_le.1 h).1]
lemma ehi {r e a : ℝ} (h : |r| ≤ e) : |a + r| ≤ |a| + e := by grw [abs_add_le, h]
lemma tails {s d k f j y x} (h : bad s d k f j y = 0) (hx : y ≤ x) :
    tl s d k f j y * exp (-be k j * x) ≤ PG s d k f x ∧ |PG s d k f x| ≤ tb s d k f j y * exp (-be k j * x) := by
  simp only [bad, Nat.add_eq_zero_iff, sum_eq_zero_iff, ite_eq_left_iff, one_ne_zero, imp_false, not_not] at h
  --> h : (j < J ∧ 0 < y) ∧ ∀ i ∈ range 4, ∀ i_1 ∈ range J, i = 0 ∧ i_1 = j ∨ co s d k f i i_1 = 0 ∨ ↑i ≤ (be k i_1 - be k j) * y
  obtain ⟨⟨hj, y0⟩, h⟩ := h
  --> h : ∀ i ∈ range 4, ∀ i_1 ∈ range J, i = 0 ∧ i_1 = j ∨ co s d k f i i_1 = 0 ∨ ↑i ≤ (be k i_1 - be k j) * y
  --> hj : j < J;  y0 : 0 < y
  have x0 := y0.trans_le hx
  --> x0 : 0 < x
  have a p hp t ht : |co s d k f p t * (x^p * exp (-be k t * x))| ≤ |co s d k f p t| * (y^p * exp (-(be k t - be k j) * y)) * exp (-be k j * x) :=
    (h p hp t ht).elim (fun e => by simp [e]) <| Or.rec (fun e => by simp [e]) fun e => by
      --> p : ℕ;  hp : p ∈ range 4;  t : ℕ;  ht : t ∈ range J;  e : ↑p ≤ (be k t - be k j) * y
      --> ⊢ |co s d k f p t * (x ^ p * rexp (-be k t * x))| ≤ |co s d k f p t| * (y ^ p * rexp (-(be k t - be k j) * y)) * rexp (-be k j * x)
      rw [abs_mul, mul_assoc, abs_of_pos (a := _ * _) (by positivity)]; gcongr _ * ?_
      --> ⊢ x ^ p * rexp (-be k t * x) ≤ y ^ p * rexp (-(be k t - be k j) * y) * rexp (-be k j * x)
      have : x^p ≤ (y * exp ((x-y)/y))^p := by gcongr; grw [← add_one_le_exp]; field_simp; /-> ⊢ x ≤ x - y + y -/ simp
      grw [this, mul_pow, ← exp_nat_mul]; simp only [mul_assoc, ← exp_add]; gcongr _ * exp ?_
      --> ⊢ ↑p * ((x - y) / y) + -be k t * x ≤ -(be k t - be k j) * y + -be k j * x
      field_simp; /-> ⊢ ↑p * (x - y) + -(x * y * be k t) ≤ y * (-(y * (be k t - be k j)) + -(x * be k j)) -/ nlinarith
  constructor
  --> ⊢ tl s d k f j y * rexp (-be k j * x) ≤ PG s d k f x
  · have b p hp t ht := neg_le_iff_add_nonneg.1 (abs_le.1 (a p hp t ht)).1
    --> b : ∀ p ∈ range 4, ∀ t ∈ range J, 0 ≤ co s d k f p t * (x ^ p * rexp (-be k t * x)) + |co s d k f p t| * (y ^ p * rexp (-(be k t - be k j) * y)) * rexp (-be k j * x)
    have := (single_le_sum (b 0 (by simp)) (mem_range.2 hj)).trans (single_le_sum (fun p hp => sum_nonneg (b p hp)) (a := 0) (by simp))
    --> this : co s d k f 0 j * (x ^ 0 * rexp (-be k j * x)) + |co s d k f 0 j| * (y ^ 0 * rexp (-(be k j - be k j) * y)) * rexp (-be k j * x) ≤ ∑ x_1 ∈ range 4, ∑ i ∈ range J, (co s d k f x_1 i * (x ^ x_1 * rexp (-be k i * x)) + |co s d k f x_1 i| * (y ^ x_1 * rexp (-(be k i - be k j) * y)) * rexp (-be k j * x))
    simp only [sum_add_distrib, ← sum_mul, ← PG.eq_1, ← tb.eq_1] at this
    --> this : … ≤ PG s d k f x + tb s d k f j y * rexp (-be k j * x)
    simp [tl] at this ⊢; grw [← le_abs_self] at this; /-> this : co s d k f 0 j * rexp (-(be k j * x)) + co s d k f 0 j * rexp (-(be k j * x)) ≤ PG s d k f x + tb s d k f j y * rexp (-(be k j * x))  ⊢ (2 * co s d k f 0 j - tb s d k f j y) * rexp (-(be k j * x)) ≤ PG s d k f x -/ linarith
  --> ⊢ |PG s d k f x| ≤ tb s d k f j y * rexp (-be k j * x)
  · simp only [tb, sum_mul]; /-> ⊢ |PG s d k f x| ≤ ∑ x_1 ∈ range 4, ∑ i ∈ range J, |co s d k f x_1 i| * (y ^ x_1 * rexp (-(be k i - be k j) * y)) * rexp (-be k j * x) -/ exact norm_sum_le_of_le (E := ℝ) _ fun p hp => norm_sum_le_of_le _ (a p hp)
lemma tpos {s d k f j y x} (h : bad s d k f j y = 0) (p : 0 < tl s d k f j y) (hx : y ≤ x) : 0 ≤ PG s d k f x := le_trans (by positivity) (tails h hx).1
lemma fam0 {s d x} (x0 : grid 0 0 ≤ x) (h : 0 < par s 1 ∧ 0 < be 0 (piv s 0) ∧ (∀ g < 2, 0 < tail0 s d (7*g)) ∧ (∀ f < 10, bad s d 0 f (piv s 0) (xe s 0) = 0) ∧ ∀ i < nc s 0, 0 < cell0 s d i)
    (g) (hg : g < 2) : RS (PG s d 0 (7*g) x - (PG s d 0 3 x * PG s d 0 5 x + PG s d 0 4 x * PG s d 0 6 x)) (par s 1) (PG s d 0 (7*g+1) x) (PG s d 0 (7*g+2) x) := by
  obtain ⟨l0, b0, ht, hb, hc⟩ := h
  --> l0 : 0 < par s 1;  b0 : 0 < be 0 (piv s 0);  ht : ∀ g < 2, 0 < tail0 s d (7 * g)
  --> hb : ∀ f < 10, bad s d 0 f (piv s 0) (xe s 0) = 0;  hc : ∀ i < nc s 0, 0 < cell0 s d i
  obtain hx | ⟨i, hi, -, u, u0, u1, rfl⟩ := cover _ x0 (nc s 0)
  --> hx : grid 0 (nc s 0) ≤ x
  · have t f hf := tails (hb f hf) hx
    --> t : ∀ f < 10, tl s d 0 f (piv s 0) (xe s 0) * rexp (-be 0 (piv s 0) * x) ≤ PG s d 0 f x ∧ |PG s d 0 f x| ≤ tb s d 0 f (piv s 0) (xe s 0) * rexp (-be 0 (piv s 0) * x)
    have m f k (h : f < 10 ∧ k < 10) := le_of_abs_le (norm_mul_le_of_le (α := ℝ) (t f h.1).2 (t k h.2).2)
    --> m : ∀ (f k : ℕ), f < 10 ∧ k < 10 → PG s d 0 f x * PG s d 0 k x ≤ tb s d 0 f (piv s 0) (xe s 0) * rexp (-be 0 (piv s 0) * x) * (tb s d 0 k (piv s 0) (xe s 0) * rexp (-be 0 (piv s 0) * x))
    have a := ht g hg; dsimp only [tail0] at a
    --> a : 0 < 4 * par s 1 * tl s d 0 (7 * g) (piv s 0) (xe s 0) - rexp (-be 0 (piv s 0) * xe s 0) * |4 * par s 1 * (tb s d 0 3 (piv s 0) (xe s 0) * tb s d 0 5 (piv s 0) (xe s 0) + tb s d 0 4 (piv s 0) (xe s 0) * tb s d 0 6 (piv s 0) (xe s 0)) + tb s d 0 (7 * g + 1) (piv s 0) (xe s 0) ^ 2 + tb s d 0 (7 * g + 2) (piv s 0) (xe s 0) ^ 2|
    have : exp (-be 0 (piv s 0) * x) ≤ exp (-be 0 (piv s 0) * xe s 0) := exp_le_exp.2 (by unfold xe; /-> ⊢ -be 0 (piv s 0) * x ≤ -be 0 (piv s 0) * grid 0 (nc s 0) -/ nlinarith only [hx, b0])
    grw [← this, ← le_abs_self] at a
    --> a : 0 < … - rexp (-be 0 (piv s 0) * x) * (… + …)
    refine .of l0 ?_
    --> ⊢ PG s d 0 (7 * g + 1) x ^ 2 + PG s d 0 (7 * g + 2) x ^ 2 ≤ 4 * … * par s 1
    linear_combination exp (-be 0 (piv s 0) * x) * a.le + 4 * par s 1 * ((t (7*g) (by omega)).1 + m 3 5 (by omega) + m 4 6 (by omega)) + m (7*g+1) (7*g+1) (by omega) + m (7*g+2) (7*g+2) (by omega)
  --> i : ℕ;  hi : i < nc s 0;  u : ℝ;  u0 : 0 ≤ u;  u1 : 0 < 1 - u
  --> x0 : grid 0 0 ≤ mix u (grid 0 i) (grid 0 (i + 1))
  --> ⊢ RS (PG s d 0 (7 * g) (mix u (grid 0 i) (grid 0 (i + 1))) - (PG s d 0 3 (mix u (grid 0 i) (grid 0 (i + 1))) * PG s d 0 5 (mix u (grid 0 i) (grid 0 (i + 1))) + PG s d 0 4 (mix u (grid 0 i) (grid 0 (i + 1))) * PG s d 0 6 (mix u (grid 0 i) (grid 0 (i + 1))))) (par s 1) (PG s d 0 (7 * g + 1) (mix u (grid 0 i) (grid 0 (i + 1)))) (PG s d 0 (7 * g + 2) (mix u (grid 0 i) (grid 0 (i + 1))))
  · have E := enc u0 u1.le s d 0 i
    --> E : ∀ (f : ℕ), En u (PG s d 0 f (mix u (grid 0 i) (grid 0 (i + 1)))) (tm s d 0 i f)
    have m f k := (E f).mul u0 u1.le (E k)
    --> m : ∀ (f k : ℕ), PG s d 0 f (mix u (grid 0 i) (grid 0 (i + 1))) * PG s d 0 k (mix u (grid 0 i) (grid 0 (i + 1))) ≤ mix u (tm s d 0 i f 0 * tm s d 0 i k 0) (tm s d 0 i f 1 * tm s d 0 i k 1) + pe (tm s d 0 i f 0) (tm s d 0 i f 1) (tm s d 0 i f 2) (tm s d 0 i k 0) (tm s d 0 i k 1) (tm s d 0 i k 2)
    choose r hr e using E
    --> r : ℕ → ℝ;  hr : ∀ (f : ℕ), |r f| ≤ tm s d 0 i f 2
    --> e : ∀ (f : ℕ), PG s d 0 f (mix u (grid 0 i) (grid 0 (i + 1))) = mix u (tm s d 0 i f 0) (tm s d 0 i f 1) + r f
    have c := hc i hi; simp only [cell0, lt_min_iff] at c
    intro y z
    --> y z : ℝ
    --> ⊢ 0 ≤ … - … + par s 1 * (y ^ 2 + z ^ 2) + PG s d 0 (7 * g + 1) (mix u (grid 0 i) (grid 0 (i + 1))) * y + PG s d 0 (7 * g + 2) (mix u (grid 0 i) (grid 0 (i + 1))) * z
    interval_cases g
    --> hg : 0 < 2
    --> ⊢ 0 ≤ PG s d 0 (7 * 0) (mix u (grid 0 i) (grid 0 (i + 1))) - … + par s 1 * (y ^ 2 + z ^ 2) + PG s d 0 (7 * 0 + 1) (mix u (grid 0 i) (grid 0 (i + 1))) * y + PG s d 0 (7 * 0 + 2) (mix u (grid 0 i) (grid 0 (i + 1))) * z
    · linear_combination (norm := (simp only [e 0, e 1, e 2, mul_zero, zero_add]; unfold mix; linarith only)) m 3 5 + m 4 6 + (1-u) * rs_ok c.1.1 le_rfl le_rfl (ehi (hr _)) (ehi (hr _)) y z + u * rs_ok c.1.2 le_rfl le_rfl (ehi (hr _)) (ehi (hr _)) y z + elo (a := 0) (hr 0)
    --> hg : 1 < 2
    --> ⊢ 0 ≤ PG s d 0 (7 * 1) (mix u (grid 0 i) (grid 0 (i + 1))) - … + par s 1 * (y ^ 2 + z ^ 2) + PG s d 0 (7 * 1 + 1) (mix u (grid 0 i) (grid 0 (i + 1))) * y + PG s d 0 (7 * 1 + 2) (mix u (grid 0 i) (grid 0 (i + 1))) * z
    · linear_combination (norm := (simp only [e 7, e 8, e 9, mul_one, Nat.reduceAdd]; unfold mix; linarith only)) m 3 5 + m 4 6 + (1-u) * rs_ok c.2.1 le_rfl le_rfl (ehi (hr _)) (ehi (hr _)) y z + u * rs_ok c.2.2 le_rfl le_rfl (ehi (hr _)) (ehi (hr _)) y z + elo (a := 0) (hr 7)
lemma fam2 {s d x} (x0 : grid 2 0 ≤ x) (x1 : 0 ≤ x) (hj : alp jg ≤ alp (jg+1)) (h : 0 < tail2 s d (xe s 2) ∧ (∀ f < 8, bad s d 2 f (if 1 < f ∧ f < 5 then jg+1 else jg) (xe s 2) = 0) ∧ ∀ i < nc s 2, 0 < cell2 s d i) :
    (RS (PG s d 2 0 x) (PG s d 2 2 x) (PG s d 2 4 x) 0 ∧ 0 ≤ PG s d 2 3 x) ∧ RS (PG s d 2 1 x) (PG s d 2 7 x) (PG s d 2 5 x) (PG s d 2 6 x) := by
  obtain ⟨ht, hb, hc⟩ := h
  --> ht : 0 < tail2 s d (xe s 2)
  --> hb : ∀ f < 8, bad s d 2 f (if 1 < f ∧ f < 5 then jg + 1 else jg) (xe s 2) = 0
  --> hc : ∀ i < nc s 2, 0 < cell2 s d i
  obtain hx | ⟨i, hi, -, u, u0, u1, rfl⟩ := cover _ x0 (nc s 2)
  --> hx : grid 2 (nc s 2) ≤ x
  · have t (f : Fin 8) := tails (hb f f.2) hx
    --> t : ∀ (f : Fin 8), tl s d 2 (↑f) (if 1 < ↑f ∧ ↑f < 5 then jg + 1 else jg) (xe s 2) * rexp (-be 2 (if 1 < ↑f ∧ ↑f < 5 then jg + 1 else jg) * x) ≤ PG s d 2 (↑f) x ∧ |PG s d 2 (↑f) x| ≤ tb s d 2 (↑f) (if 1 < ↑f ∧ ↑f < 5 then jg + 1 else jg) (xe s 2) * rexp (-be 2 (if 1 < ↑f ∧ ↑f < 5 then jg + 1 else jg) * x)
    simp only [tail2, lt_min_iff] at ht
    --> ht : (0 < tl s d 2 0 jg (xe s 2) ∧ 0 < tl s d 2 3 (jg + 1) (xe s 2)) ∧ 0 < rs (tl s d 2 0 jg (xe s 2)) (tl s d 2 2 (jg + 1) (xe s 2)) (tb s d 2 4 (jg + 1) (xe s 2)) 0 ∧ 0 < rs (tl s d 2 1 jg (xe s 2)) (tl s d 2 7 jg (xe s 2)) (tb s d 2 5 jg (xe s 2)) (tb s d 2 6 jg (xe s 2))
    refine ⟨⟨rs_sc ht.2.1 (exp_pos _) (le_trans (mul_le_mul_of_nonneg_left ?_ ht.1.1.le) (t 0).1) (t 2).1 (t 4).2 (by simp), tpos (hb 3 (by simp)) ht.1.2 hx⟩,
      rs_sc ht.2.2 (exp_pos _) (t 1).1 (t 7).1 (t 5).2 (t 6).2⟩
    --> ⊢ rexp (-be 2 (if 1 < ↑2 ∧ ↑2 < 5 then jg + 1 else jg) * x) ≤ rexp (-be 2 (if 1 < ↑0 ∧ ↑0 < 5 then jg + 1 else jg) * x)
    simp [be]; /-> ⊢ (alp jg - alp (jg + 1)) * x ≤ 0 -/ nlinarith only [hj, x1]
  --> i : ℕ;  hi : i < nc s 2;  u : ℝ;  u0 : 0 ≤ u;  u1 : 0 < 1 - u
  --> x0 : grid 2 0 ≤ mix u (grid 2 i) (grid 2 (i + 1));  x1 : 0 ≤ mix u (grid 2 i) (grid 2 (i + 1))
  --> ⊢ (RS (PG s d 2 0 (mix u (grid 2 i) (grid 2 (i + 1)))) (PG s d 2 2 (mix u (grid 2 i) (grid 2 (i + 1)))) (PG s d 2 4 (mix u (grid 2 i) (grid 2 (i + 1)))) 0 ∧ 0 ≤ PG s d 2 3 (mix u (grid 2 i) (grid 2 (i + 1)))) ∧ RS (PG s d 2 1 (mix u (grid 2 i) (grid 2 (i + 1)))) (PG s d 2 7 (mix u (grid 2 i) (grid 2 (i + 1)))) (PG s d 2 5 (mix u (grid 2 i) (grid 2 (i + 1)))) (PG s d 2 6 (mix u (grid 2 i) (grid 2 (i + 1))))
  · choose r hr e using enc u0 u1.le s d 2 i
    --> r : ℕ → ℝ;  hr : ∀ (f : ℕ), |r f| ≤ tm s d 2 i f 2
    --> e : ∀ (f : ℕ), PG s d 2 f (mix u (grid 2 i) (grid 2 (i + 1))) = mix u (tm s d 2 i f 0) (tm s d 2 i f 1) + r f
    have c := hc i hi; simp only [cell2, lt_min_iff] at c
    simp only [e]; unfold mix; refine ⟨⟨fun y z => ?_, ?_⟩, fun y z => ?_⟩
    --> y z : ℝ
    --> ⊢ 0 ≤ (1 - u) * tm s d 2 i 0 0 + u * tm s d 2 i 0 1 + r 0 + ((1 - u) * tm s d 2 i 2 0 + u * tm s d 2 i 2 1 + r 2) * (y ^ 2 + z ^ 2) + ((1 - u) * tm s d 2 i 4 0 + u * tm s d 2 i 4 1 + r 4) * y + 0 * z
    · linear_combination (1-u) * rs_ok c.1.1.1 (elo (hr _)) (elo (hr _)) (ehi (hr _)) abs_zero.le y z + u * rs_ok c.2.1.1 (elo (hr _)) (elo (hr _)) (ehi (hr _)) abs_zero.le y z
    --> ⊢ 0 ≤ (1 - u) * tm s d 2 i 3 0 + u * tm s d 2 i 3 1 + r 3
    · linear_combination (1-u) * c.1.1.2.le + u * c.2.1.2.le + elo (a := 0) (hr 3)
    --> y z : ℝ
    --> ⊢ 0 ≤ (1 - u) * tm s d 2 i 1 0 + u * tm s d 2 i 1 1 + r 1 + ((1 - u) * tm s d 2 i 7 0 + u * tm s d 2 i 7 1 + r 7) * (y ^ 2 + z ^ 2) + ((1 - u) * tm s d 2 i 5 0 + u * tm s d 2 i 5 1 + r 5) * y + ((1 - u) * tm s d 2 i 6 0 + u * tm s d 2 i 6 1 + r 6) * z
    · linear_combination (1-u) * rs_ok c.1.2 (elo (hr _)) (elo (hr _)) (ehi (hr _)) (ehi (hr _)) y z + u * rs_ok c.2.2 (elo (hr _)) (elo (hr _)) (ehi (hr _)) (ehi (hr _)) y z
lemma kc_ok {F cL cT mL mT e w} (h : 0 < kc F cL cT mL mT e w) (F0 : 0 ≤ F) : KC F cL cT mL mT e := by
  simp only [kc, lt_min_iff] at h
  --> h : (0 < cL ∧ 0 < cT) ∧ 0 < 2 * √F * √(max (mL + 2 * cL * w) 0) - min (mL - max (mL + 2 * cL * w) 0) 0 ^ 2 / (4 * cL) - min mT 0 ^ 2 / (4 * cT) + e
  have p0 := le_max_right (mL + 2*cL*w) 0
  --> p0 : 0 ≤ max (mL + 2 * cL * w) 0
  generalize max (mL + 2*cL*w) 0 = p at *
  --> p : ℝ
  --> h : (0 < cL ∧ 0 < cT) ∧ 0 < 2 * √F * √p - min (mL - p) 0 ^ 2 / (4 * cL) - min mT 0 ^ 2 / (4 * cT) + e
  --> p0 : 0 ≤ p
  have q {c x : ℝ} m (hc : 0 < c) (hx : 0 ≤ x) : -(m*x+c*x^2) ≤ min m 0^2/(4*c) := by
    rw [le_div_iff₀ (by positivity)]; /-> ⊢ -(m * x + c * x ^ 2) * (4 * c) ≤ min m 0 ^ 2 -/ linear_combination sq_nonneg (min m 0+2*c*x) + 4*c*x * min_le_left m 0
  intro Ω o X hX d d0 Y hY
  --> Ω : ℝ;  o : Ω > 0;  X : ℝ;  hX : X ≥ Ω ^ 2;  d : ℝ;  d0 : d ≥ 0;  Y : ℝ;  hY : Y ≥ d ^ 2
  --> ⊢ 0 ≤ F * Ω⁻¹ + mL * Ω + cL * X + mT * d + cT * Y + e
  obtain ⟨⟨a, b⟩, h⟩ := h
  --> h : 0 < 2 * √F * √p - min (mL - p) 0 ^ 2 / (4 * cL) - min mT 0 ^ 2 / (4 * cT) + e;  a : 0 < cL
  --> b : 0 < cT
  have : 2*√F*√p ≤ F*Ω⁻¹+p*Ω := by field_simp; /-> ⊢ 2 * √F * √p * Ω ≤ F + Ω ^ 2 * p -/ linear_combination sq_nonneg (√F-√p*Ω) + sq_sqrt F0 + Ω^2 * sq_sqrt p0
  linear_combination h.le + this + q (mL-p) a o.le + q mT b d0 + cL * hX + cT * hY
lemma fam1 {s d x} (x0 : grid 1 0 ≤ x) (g0 : ∀ i < nc s 1, 0 ≤ grid 1 i) (x1 : 0 ≤ x) (h : (∀ f < 6, bad s d 1 (if f = 4 then 6 else f) (piv s 1 + f/5) (xe s 1) = 0 ∧ 0 < tl s d 1 (if f = 4 then 6 else f) (piv s 1 + f/5) (xe s 1)) ∧ ∀ i < nc s 1, 0 < cell1 s d i) :
    0 ≤ PG s d 1 0 x ∧ KC (x * PG s d 1 0 x/2) (PG s d 1 1 x) (PG s d 1 2 x) (PG s d 1 3 x) (PG s d 1 4 x) (PG s d 1 5 x) := by
  obtain hx | ⟨i, hi, gi, u, u0, u1, rfl⟩ := cover _ x0 (nc s 1)
  --> hx : grid 1 (nc s 1) ≤ x
  · have t f hf := tpos (h.1 f hf).1 (h.1 f hf).2 hx
    --> t : ∀ f < 6, 0 ≤ PG s d 1 (if f = 4 then 6 else f) x
    simp only [Nat.forall_lt_succ_right] at t; obtain ⟨⟨⟨⟨⟨⟨-, a⟩, b⟩, c⟩, e⟩, f⟩, g⟩ := t
    --> g : 0 ≤ PG s d 1 (if 5 = 4 then 6 else 5) x;  f : 0 ≤ PG s d 1 (if True then 6 else 4) x
    --> e : 0 ≤ PG s d 1 (if 3 = 4 then 6 else 3) x;  c : 0 ≤ PG s d 1 (if 2 = 4 then 6 else 2) x
    --> b : 0 ≤ PG s d 1 (if 1 = 4 then 6 else 1) x;  a : 0 ≤ PG s d 1 (if 0 = 4 then 6 else 0) x
    simp only [Nat.reduceEqDiff, if_true, if_false] at a b c e f g
    --> a : 0 ≤ PG s d 1 0 x;  b : 0 ≤ PG s d 1 1 x;  c : 0 ≤ PG s d 1 2 x;  e : 0 ≤ PG s d 1 3 x
    --> f : 0 ≤ PG s d 1 6 x;  g : 0 ≤ PG s d 1 5 x
    rw [show PG s d 1 4 x = PG s d 1 6 x + x * PG s d 1 2 x by
      simp only [PG, sum_comm (s := range 4), mul_sum (range J), ← sum_add_distrib]
      --> ⊢ ∑ y ∈ range J, ∑ x_1 ∈ range 4, co s d 1 4 x_1 y * (x ^ x_1 * rexp (-be 1 y * x)) = ∑ x_1 ∈ range J, (∑ x_2 ∈ range 4, co s d 1 6 x_2 x_1 * (x ^ x_2 * rexp (-be 1 x_1 * x)) + x * ∑ x_2 ∈ range 4, co s d 1 2 x_2 x_1 * (x ^ x_2 * rexp (-be 1 x_1 * x)))
      exact sum_congr rfl fun t _ => by simp [sum_range_succ, co, cok, P4]; /-> t : ℕ;  x✝ : t ∈ range J  ⊢ π / alp t * X s 1 d t * (x * rexp (-(be 1 t * x))) = x * (π / alp t * X s 1 d t * rexp (-(be 1 t * x))) -/ ring]
    --> ⊢ 0 ≤ PG s d 1 0 x ∧ KC (x * PG s d 1 0 x / 2) (PG s d 1 1 x) (PG s d 1 2 x) (PG s d 1 3 x) (PG s d 1 6 x + x * PG s d 1 2 x) (PG s d 1 5 x)
    exact ⟨a, fun Ω o X hX d d0 Y hY => by grw [hX, hY]; positivity⟩
  --> i : ℕ;  hi : i < nc s 1;  gi : grid 1 i ≤ grid 1 (i + 1);  u : ℝ;  u0 : 0 ≤ u;  u1 : 0 < 1 - u
  --> x0 : grid 1 0 ≤ mix u (grid 1 i) (grid 1 (i + 1));  x1 : 0 ≤ mix u (grid 1 i) (grid 1 (i + 1))
  --> ⊢ 0 ≤ PG s d 1 0 (mix u (grid 1 i) (grid 1 (i + 1))) ∧ KC (mix u (grid 1 i) (grid 1 (i + 1)) * PG s d 1 0 (mix u (grid 1 i) (grid 1 (i + 1))) / 2) (PG s d 1 1 (mix u (grid 1 i) (grid 1 (i + 1)))) (PG s d 1 2 (mix u (grid 1 i) (grid 1 (i + 1)))) (PG s d 1 3 (mix u (grid 1 i) (grid 1 (i + 1)))) (PG s d 1 4 (mix u (grid 1 i) (grid 1 (i + 1)))) (PG s d 1 5 (mix u (grid 1 i) (grid 1 (i + 1))))
  choose r hr e using enc u0 u1.le s d 1 i
  --> r : ℕ → ℝ;  hr : ∀ (f : ℕ), |r f| ≤ tm s d 1 i f 2
  --> e : ∀ (f : ℕ), PG s d 1 f (mix u (grid 1 i) (grid 1 (i + 1))) = mix u (tm s d 1 i f 0) (tm s d 1 i f 1) + r f
  have c := h.2 i hi; simp only [cell1, lt_min_iff] at c
  have l f : mix u (tm s d 1 i f 0 - tm s d 1 i f 2) (tm s d 1 i f 1 - tm s d 1 i f 2) ≤ PG s d 1 f (mix u (grid 1 i) (grid 1 (i+1))) := by
    rw [e]; unfold mix; /-> ⊢ (1 - u) * (tm s d 1 i f 0 - tm s d 1 i f 2) + u * (tm s d 1 i f 1 - tm s d 1 i f 2) ≤ (1 - u) * tm s d 1 i f 0 + u * tm s d 1 i f 1 + r f -/ linarith only [elo (a := 0) (hr f)]
  obtain ⟨⟨a0, a⟩, b0, b⟩ := c
  --> a0 : 0 < tm s d 1 i 0 0 - tm s d 1 i 0 2
  --> a : 0 < kc (grid 1 i * (tm s d 1 i 0 0 - tm s d 1 i 0 2) / 2) (tm s d 1 i 1 0 - tm s d 1 i 1 2) (tm s d 1 i 2 0 - tm s d 1 i 2 2) (tm s d 1 i 3 0 - tm s d 1 i 3 2) (tm s d 1 i 4 0 - tm s d 1 i 4 2) (tm s d 1 i 5 0 - tm s d 1 i 5 2) (wit s d (i + 0))
  --> b0 : 0 < tm s d 1 i 0 1 - tm s d 1 i 0 2
  --> b : 0 < kc (min (grid 1 (i + 1) * (tm s d 1 i 0 1 - tm s d 1 i 0 2)) (grid 1 i * (tm s d 1 i 0 1 - tm s d 1 i 0 2) + (grid 1 (i + 1) - grid 1 i) * (tm s d 1 i 0 0 - tm s d 1 i 0 2)) / 2) (tm s d 1 i 1 1 - tm s d 1 i 1 2) (tm s d 1 i 2 1 - tm s d 1 i 2 2) (tm s d 1 i 3 1 - tm s d 1 i 3 2) (tm s d 1 i 4 1 - tm s d 1 i 4 2) (tm s d 1 i 5 1 - tm s d 1 i 5 2) (wit s d (i + 1))
  have g0 := g0 i hi; have g1 := g0.trans gi; have g2 := sub_nonneg.2 gi
  --> g0 : 0 ≤ grid 1 i;  g1 : 0 ≤ grid 1 (i + 1);  g2 : 0 ≤ grid 1 (i + 1) - grid 1 i
  refine ⟨(mix_nn u0 u1.le a0.le b0.le).trans (l 0), fun Ω o X hX D d0 Y hY => ?_⟩
  --> Ω : ℝ;  o : Ω > 0;  X : ℝ;  hX : X ≥ Ω ^ 2;  D : ℝ;  d0 : D ≥ 0;  Y : ℝ;  hY : Y ≥ D ^ 2
  --> ⊢ 0 ≤ … / 2 * Ω⁻¹ + PG s d 1 3 (mix u (grid 1 i) (grid 1 (i + 1))) * Ω + PG s d 1 1 (mix u (grid 1 i) (grid 1 (i + 1))) * X + PG s d 1 4 (mix u (grid 1 i) (grid 1 (i + 1))) * D + PG s d 1 2 (mix u (grid 1 i) (grid 1 (i + 1))) * Y + PG s d 1 5 (mix u (grid 1 i) (grid 1 (i + 1)))
  have X0 := (sq_nonneg _).trans hX; have Y0 := (sq_nonneg _).trans hY
  --> X0 : 0 ≤ X;  Y0 : 0 ≤ Y
  grw [← l 0, ← l 1, ← l 2, ← l 3, ← l 4, ← l 5]
  have a := kc_ok a (by positivity) Ω o X hX D d0 Y hY
  --> a : 0 ≤ … / 2 * Ω⁻¹ + (tm s d 1 i 3 0 - tm s d 1 i 3 2) * Ω + (tm s d 1 i 1 0 - tm s d 1 i 1 2) * X + (tm s d 1 i 4 0 - tm s d 1 i 4 2) * D + (tm s d 1 i 2 0 - tm s d 1 i 2 2) * Y + (tm s d 1 i 5 0 - tm s d 1 i 5 2)
  --> ⊢ (long)
  have b := kc_ok b (by positivity) Ω o X hX D d0 Y hY
  --> b : 0 ≤ … / 2 * Ω⁻¹ + (tm s d 1 i 3 1 - tm s d 1 i 3 2) * Ω + (tm s d 1 i 1 1 - tm s d 1 i 1 2) * X + (tm s d 1 i 4 1 - tm s d 1 i 4 2) * D + (tm s d 1 i 2 1 - tm s d 1 i 2 2) * Y + (tm s d 1 i 5 1 - tm s d 1 i 5 2)
  --> ⊢ (long)
  have c := b; grw [min_le_left] at b; grw [min_le_right] at c
  --> b : 0 ≤ grid 1 (i + 1) * (tm s d 1 i 0 1 - tm s d 1 i 0 2) / 2 * Ω⁻¹ + … + … + … + … + (tm s d 1 i 5 1 - tm s d 1 i 5 2)
  --> c : 0 ≤ (grid 1 i * (tm s d 1 i 0 1 - tm s d 1 i 0 2) + (grid 1 (i + 1) - grid 1 i) * (tm s d 1 i 0 0 - tm s d 1 i 0 2)) / 2 * Ω⁻¹ + (tm s d 1 i 3 1 - tm s d 1 i 3 2) * Ω + (tm s d 1 i 1 1 - tm s d 1 i 1 2) * X + (tm s d 1 i 4 1 - tm s d 1 i 4 2) * D + (tm s d 1 i 2 1 - tm s d 1 i 2 2) * Y + (tm s d 1 i 5 1 - tm s d 1 i 5 2)
  --> ⊢ (long)
  unfold mix; linear_combination (1-u) * a + u^2 * b + u*(1-u) * c
lemma target_le {k x y} (h : 0 < x) (l : x ≤ y) : 0 ≤ target k y ∧ target k y ≤ target k x := by
  unfold target; /-> ⊢ (0 ≤ if k = 0 then 20 / (√y * √(y + 1 / 4) * (√y + √(y + 1 / 4))) else 160 * π * (rexp (-√y / 2) / √y)) ∧ (if k = 0 then 20 / (√y * √(y + 1 / 4) * (√y + √(y + 1 / 4))) else 160 * π * (rexp (-√y / 2) / √y)) ≤ if k = 0 then 20 / (√x * √(x + 1 / 4) * (√x + √(x + 1 / 4))) else 160 * π * (rexp (-√x / 2) / √x) -/ split_ifs <;> exact ⟨by positivity, by gcongr⟩
lemma famF {k x} (x0 : grid k 0 ≤ x) (x1 : 0 < x) (h : bad (S-1) 0 k 10 (piv S k) (xe S k) = 0 ∧ 0 < tl (S-1) 0 k 10 (piv S k) (xe S k) ∧
    ∀ i < nc S k, ∀ m : ℕ, m < 2000 → ∀ e : ℕ, e < 2 → 0 < mix ((m+e)/2000) (fl k i 0) (fl k i 1) + target k (mix ((m+1)/2000) (grid k i) (grid k (i+1)))) : 0 ≤ PG (S-1) 0 k 10 x + target k x := by
  obtain hx | ⟨i, hi, gi, u, u0, u1, rfl⟩ := cover _ x0 (nc S k)
  --> hx : grid k (nc S k) ≤ x
  · exact add_nonneg (tpos h.1 h.2.1 hx) (target_le x1 le_rfl).1
  --> i : ℕ;  hi : i < nc S k;  gi : grid k i ≤ grid k (i + 1);  u : ℝ;  u0 : 0 ≤ u;  u1 : 0 < 1 - u
  --> x0 : grid k 0 ≤ mix u (grid k i) (grid k (i + 1));  x1 : 0 < mix u (grid k i) (grid k (i + 1))
  --> ⊢ 0 ≤ PG (S - 1) 0 k 10 (mix u (grid k i) (grid k (i + 1))) + target k (mix u (grid k i) (grid k (i + 1)))
  obtain ⟨r, hr, e⟩ := enc u0 u1.le (S-1) 0 k i 10
  --> r : ℝ;  hr : |r| ≤ tm (S - 1) 0 k i 10 2
  --> e : PG (S - 1) 0 k 10 (mix u (grid k i) (grid k (i + 1))) = mix u (tm (S - 1) 0 k i 10 0) (tm (S - 1) 0 k i 10 1) + r
  obtain hx | ⟨m, hm, -, w, w0, w1, rfl⟩ := cover (fun m => m/2000) (x := u) (by simpa) 2000
  --> hx : ↑2000 / 2000 ≤ u
  · simp at hx; /-> hx : 1 ≤ u -/ linarith
  --> m : ℕ;  hm : m < 2000;  w : ℝ;  w0 : 0 ≤ w;  w1 : 0 < 1 - w
  --> u0 : 0 ≤ mix w (↑m / 2000) (↑(m + 1) / 2000);  u1 : 0 < 1 - mix w (↑m / 2000) (↑(m + 1) / 2000)
  --> x0 : grid k 0 ≤ mix (mix w (↑m / 2000) (↑(m + 1) / 2000)) (grid k i) (grid k (i + 1))
  --> x1 : 0 < mix (mix w (↑m / 2000) (↑(m + 1) / 2000)) (grid k i) (grid k (i + 1))
  --> e : PG (S - 1) 0 k 10 (mix (mix w (↑m / 2000) (↑(m + 1) / 2000)) (grid k i) (grid k (i + 1))) = mix (mix w (↑m / 2000) (↑(m + 1) / 2000)) (tm (S - 1) 0 k i 10 0) (tm (S - 1) 0 k i 10 1) + r
  --> ⊢ 0 ≤ PG (S - 1) 0 k 10 (mix (mix w (↑m / 2000) (↑(m + 1) / 2000)) (grid k i) (grid k (i + 1))) + target k (mix (mix w (↑m / 2000) (↑(m + 1) / 2000)) (grid k i) (grid k (i + 1)))
  have t := (target_le (k := k) (y := mix ((m+1)/2000) (grid k i) (grid k (i+1))) x1 (by unfold mix; push_cast; linear_combination (1-w)/2000 * gi)).2
  --> t : target k (mix ((↑m + 1) / 2000) (grid k i) (grid k (i + 1))) ≤ target k (mix (mix w (↑m / 2000) (↑(m + 1) / 2000)) (grid k i) (grid k (i + 1)))
  rw [e]
  --> ⊢ 0 ≤ mix … (tm (S - 1) 0 k i 10 0) (tm (S - 1) 0 k i 10 1) + r + …
  linear_combination (norm := (unfold mix fl; push_cast; linarith only)) t + elo (a := 0) hr + (1-w) * (h.2.2 i hi m hm 0 two_pos).le + w * (h.2.2 i hi m hm 1 one_lt_two).le
theorem low (h : Facts1) : Claim (-0.003810349) := by
  obtain ⟨p, ⟨hj, hj1, g0⟩, hF, ⟨S0, e0, v0, hb⟩, hs, h2, h1, h0, -⟩ := h
  --> p : ∀ t < J, 0 < alp t;  hj : jg < J;  hj1 : alp jg ≤ alp (jg + 1);  g0 : ∀ k < 3, grid k 0 = 0
  --> hF : ∀ k < 2, bad (S - 1) 0 k 10 (piv S k) (xe S k) = 0 ∧ 0 < tl (S - 1) 0 k 10 (piv S k) (xe S k) ∧ ∀ i < nc S k, ∀ m < 2000, ∀ e < 2, 0 < mix ((↑m + ↑e) / 2000) (fl k i 0) (fl k i 1) + target k (mix ((↑m + 1) / 2000) (grid k i) (grid k (i + 1)))
  --> S0 : 0 < S;  e0 : en 0 = 0;  v0 : ∀ d < 2, ∀ t < J, V 0 d t = 0
  --> hb : 3200 * -3810349e-9 < en S - (160 + ∑ t ∈ range J, V S 1 t) / 2
  --> h2 : ∀ s < S, ∀ d < 2, 0 < tail2 s d (xe s 2) ∧ (∀ f < 8, bad s d 2 f (if 1 < f ∧ f < 5 then jg + 1 else jg) (xe s 2) = 0) ∧ ∀ i < nc s 2, 0 < cell2 s d i
  --> h1 : ∀ s < S, ∀ d < 2, (∀ i < nc s 1, 0 ≤ grid 1 i) ∧ (∀ f < 6, bad s d 1 (if f = 4 then 6 else f) (piv s 1 + f / 5) (xe s 1) = 0 ∧ 0 < tl s d 1 (if f = 4 then 6 else f) (piv s 1 + f / 5) (xe s 1)) ∧ ∀ i < nc s 1, 0 < cell1 s d i
  --> h0 : ∀ s < S, ∀ d < 2, 0 < par s 1 ∧ 0 < be 0 (piv s 0) ∧ (∀ g < 2, 0 < tail0 s d (7 * g)) ∧ (∀ f < 10, bad s d 0 f (piv s 0) (xe s 0) = 0) ∧ ∀ i < nc s 0, 0 < cell0 s d i
  letI B : Bas := ⟨J, alp, p⟩
  have eJ : Bas.J = J := rfl
  have eA : Bas.al = alp := rfl
  have pg s d k f x : PG s d k f x = ∑ t ∈ range Bas.J, (co s d k f 0 t + co s d k f 1 t * x + co s d k f 2 t * x^2 + co s d k f 3 t * x^3) * exp (-be k t * x) := by
    rw [PG, sum_comm]; refine sum_congr rfl fun _ _ => ?_; simp [sum_range_succ]; /-> x✝ : x✝¹ ∈ range Bas.J  ⊢ co s d k f 0 x✝¹ * rexp (-(be k x✝¹ * x)) + co s d k f 1 x✝¹ * (x * rexp (-(be k x✝¹ * x))) + co s d k f 2 x✝¹ * (x ^ 2 * rexp (-(be k x✝¹ * x))) + co s d k f 3 x✝¹ * (x ^ 3 * rexp (-(be k x✝¹ * x))) = (co s d k f 0 x✝¹ + co s d k f 1 x✝¹ * x + co s d k f 2 x✝¹ * x ^ 2 + co s d k f 3 x✝¹ * x ^ 3) * rexp (-(be k x✝¹ * x)) -/ ring
  have eo x : om (alp jg) x = Gs wg x := by simp [om, Gs, wg, eJ, eA, hj]
  have L s : s ≤ S → LB (V s) (en s) := by
    induction s with
    --> ⊢ 0 ≤ S → LB (V 0) (en 0)
    | zero => exact fun _ => e0 ▸ LB0 v0
    | succ s ih =>
      --> ih : s ≤ S → LB (V s) (en s)  ⊢ s + 1 ≤ S → LB (V (s + 1)) (en (s + 1))
      intro l
      --> l : s + 1 ≤ S
      obtain ⟨a, q1, q2, z, he⟩ := hs s l
      --> a : 2 * alp jg / π < gl 0 ∧ 0 < gl 1 ∧ 0 ≤ par s 0 ∧ 0 ≤ par s 2 ∧ gl 1 * par s 2 < par s 1 ∧ 0 ≤ par s 4
      --> q1 : 0 < rs (par s 7) (par s 5) |2 * par s 6| 0
      --> q2 : 0 < rs (par s 7) (par s 5 - par s 4) |2 * par s 6 + par s 4 * (gl 1 - gl 0)| 0
      --> z : ∀ d < 2, ∀ t < J, (alp jg ≤ alp t ∨ X s 6 d t = 0) ∧ (alp jg < alp t ∨ X s 8 d t = 0 ∧ X s 9 d t = 0 ∧ X s 10 d t = 0)
      --> he : en (s + 1) < par s 0 * en s + Numerics.rho * ∑ t ∈ range J, X s 0 0 t * (π / alp t) - z0 s 0 - z0 s 5 - (par s 5 * (alp jg / π) + 2 * par s 6 + par s 7 / Numerics.rho + 2 * gl 1 * par s 2 * par s 3 ^ 2) - (1 - par s 0 - 4 * (z0 s 3 + z1 s 4) - 12 * z1 s 1 + 24 * ∑ t ∈ range J, -4 * alp t ^ 2 * Numerics.cb s 2 0 t + 8 * gl 1 * par s 2 * par s 3) ^ 2 / (32 * (par s 1 - gl 1 * par s 2))
      refine step (X s) (c0 := par s 3) (ih (by omega)) ⟨p _ hj, a⟩ (rs_ok q1 le_rfl le_rfl le_rfl (by simp)) (rs_ok q2 le_rfl le_rfl le_rfl (by simp)) (fun d hd x hx => ?_) z (fun d hd x hx => ?_) (fun d hd g hg x hx => ?_) ?_
      --> d : ℕ;  hd : d < 2;  x : ℝ;  hx : x ≥ 0
      --> ⊢ KOK x (Gk (X s 0 d) x) (Gk (X s 1 d) x) (Gk (X s 2 d) x) (Gk (X s 3 d) x) (Gk (X s 4 d) x) (Gk (X s 5 d) x)
      · have := fam1 ((g0 1 (by simp)).trans_le hx) (h1 s l d hd).1 hx (h1 s l d hd).2
        --> this : 0 ≤ PG s d 1 0 x ∧ KC (x * PG s d 1 0 x / 2) (PG s d 1 1 x) (PG s d 1 2 x) (PG s d 1 3 x) (PG s d 1 4 x) (PG s d 1 5 x)
        have e : Gk (X s 0 d) x = PG s d 1 0 x := by rw [pg]; gs; simp [co, cok, P4, be, gk, eA]; /-> x✝ : x✝¹ ∈ range Bas.J  ⊢ X s 0 d x✝¹ * (π / alp x✝¹ * rexp (-((alp x✝¹)⁻¹ * 4⁻¹ * x))) = π / alp x✝¹ * X s 0 d x✝¹ * rexp (-((alp x✝¹)⁻¹ * 4⁻¹ * x)) -/ ring
        rw [KOK, e]; /-> ⊢ 0 ≤ PG s d 1 0 x ∧ KC (x * PG s d 1 0 x / 2) (Gk (X s 1 d) x + x * Gk (X s 2 d) x) (Gk (X s 1 d) x) (Gk (X s 3 d) x + x * Gk (X s 4 d) x) (Gk (X s 3 d) x + x * Gk (X s 1 d) x) (Gk (X s 5 d) x - (Gk (X s 3 d) x + x * Gk (X s 4 d) x) * x / 2 - (Gk (X s 1 d) x + x * Gk (X s 2 d) x) * x ^ 2 / 4) -/ convert this using 2 <;> rw [pg] <;> gs <;> simp [co, cok, P4, be, gk, eA] <;> ring
      --> d : ℕ;  hd : d < 2;  x : ℝ;  hx : x ≥ 0
      --> ⊢ (RS (Gs (X s 6 d) x) (Gs (X s 8 d) x) (2 * Gs (X s 10 d) x) 0 ∧ 0 ≤ Gs (X s 9 d) x) ∧ RS (Gs (X s 7 d) x - par s 3 * x * (Gs (X s 8 d) x + Gs (X s 9 d) x)) (par s 2 * om (alp jg) x) (x * Gs (X s 8 d) x) (x * Gs (X s 9 d) x)
      · obtain ⟨⟨a, b⟩, c⟩ := fam2 ((g0 2 (by simp)).trans_le hx) hx hj1 (h2 s l d hd)
        --> c : RS (PG s d 2 1 x) (PG s d 2 7 x) (PG s d 2 5 x) (PG s d 2 6 x)
        --> a : RS (PG s d 2 0 x) (PG s d 2 2 x) (PG s d 2 4 x) 0;  b : 0 ≤ PG s d 2 3 x
        have e t : exp (-Bas.al t * x) = exp (-be 2 t * x) * exp (-alp jg * x) := by simp [← exp_add, be, eA]; /-> ⊢ -(alp t * x) = (alp jg - alp t) * x + -(alp jg * x) -/ ring
        have k {a b : ℝ} (h : 0 ≤ a) (e : a * exp (-alp jg * x) = b) : 0 ≤ b := by rw [← e]; /-> ⊢ 0 ≤ a * rexp (-alp jg * x) -/ positivity
        refine ⟨⟨fun y z => k (a y z) ?_, k b ?_⟩, fun y z => k (c y z) ?_⟩ <;> simp only [pg, eo, zero_mul, add_zero] <;> gs <;> rw [e] <;> simp [co, cop, P4] <;> ring
      --> d : ℕ;  hd : d < 2;  g : ℕ;  hg : g < 2;  x : ℝ;  hx : x ≥ 0
      --> ⊢ RS (P0 (V (s + 1) d) (V s d) (X s) (par s 0) (par s 1) d x + ((1 - ↑g) * par s 4 - par s 5) * om (alp jg) x - ↑g * (Gs (X s 7 d) x + DH (X s 6 d) (X s 8 d) (X s 9 d) (X s 10 d) x) - P1 (V (s + 1) d) (X s) d x) (par s 1) (GL' (cb (X s) 3 d) (cb (X s) 4 d) x - ↑g * x * Gs (X s 8 d) x) (GT (cb (X s) 3 d) (cb (X s) 4 d) x - ↑g * x * Gs (X s 9 d) x)
      · have e : GT (cb (X s) 1 0) (cb (X s) 2 0) 0 + par s 1 = k0 s := by simp [GT, G1, Gs, k0, z0, z1, cb, Numerics.cb, eJ, eA]
        convert fam0 ((g0 0 (by simp)).trans_le hx) (h0 s l d hd) g hg using 1
        --> ⊢ … - P1 (V (s + 1) d) (X s) d x = PG s d 0 (7 * g) x - (PG s d 0 3 x * PG s d 0 5 x + PG s d 0 4 x * PG s d 0 6 x)
        rw [P0, e, eo, P1]; refine congrArg₂ _ ?_ (congrArg₂ _ (congrArg₂ _ ?_ ?_) (congrArg₂ _ ?_ ?_))
        --> ⊢ 1 / 2 * Gs (V (s + 1) d) x - par s 0 / 2 * Gs (V s d) x - Gs (cb (X s) 0 d) x + k0 s * (2 * G1 (V (s + 1) d) x + x * G2 (V (s + 1) d) x) + ((1 - ↑g) * par s 4 - par s 5) * Gs wg x - … = PG s d 0 (7 * g) x
        all_goals simp only [pg, GL', GT, DH]; gs; interval_cases g <;> simp [co, cor, P4, be, eA, cb, Numerics.cb, Dh] <;> ring
      --> ⊢ en (s + 1) < par s 0 * en s + rho * Gk (X s 0 0) 0 - Gs (cb (X s) 0 0) 0 - Gs (cb (X s) 5 0) 0 - (par s 5 * (alp jg / π) + 2 * par s 6 + par s 7 / rho + 2 * gl 1 * par s 2 * par s 3 ^ 2) - (1 - par s 0 - 4 * GT (cb (X s) 3 0) (cb (X s) 4 0) 0 - 12 * G1 (cb (X s) 1 0) 0 + 24 * G2 (cb (X s) 2 0) 0 + 8 * gl 1 * par s 2 * par s 3) ^ 2 / (32 * (par s 1 - gl 1 * par s 2))
      · simp only [GT, G1, G2, Gs, Gk, gk, mul_zero, exp_zero, mul_one]; exact he
  have e : S-1+1 = S := by omega
  refine lower (L S le_rfl) (fun x hx => ?_) (fun x hx => ?_) (by norm_num) (by simp only [Gs, mul_zero, exp_zero, mul_one]; /-> ⊢ 3200 * -3810349e-9 < en S - (160 + ∑ x ∈ range Bas.J, V S 1 x) / 2 -/ exact hb)
  --> x : ℝ;  hx : x > 0  ⊢ Gs (V S 0) x + Gs (V S 1) x ≤ 80 / √x - 80 / √(x + 1 / 4)
  · have a := famF ((g0 0 (by simp)).trans_le hx.le) hx (hF 0 two_pos)
    --> a : 0 ≤ PG (S - 1) 0 0 10 x + target 0 x
    have b : PG (S-1) 0 0 10 x = -Gs (V S 0) x - Gs (V S 1) x := by rw [pg]; gs; simp [co, P4, be, eA, e]; /-> x✝¹ : ℕ;  x✝ : x✝¹ ∈ range Bas.J  ⊢ (-V S 0 x✝¹ - V S 1 x✝¹) * rexp (-(alp x✝¹ * x)) = -(V S 0 x✝¹ * rexp (-(alp x✝¹ * x))) - V S 1 x✝¹ * rexp (-(alp x✝¹ * x)) -/ ring
    have c : target 0 x = 80/√x - 80/√(x+1/4) := by
      have p : 0 < x+1/4 := by positivity
      have := sq_sqrt p.le; have q := sqrt_pos.2 p
      --> this : √(x + 1 / 4) ^ 2 = x + 1 / 4;  q : 0 < √(x + 1 / 4)
      rw [target, if_pos rfl]; generalize √(x+1/4) = y at *; field_simp; /-> y : ℝ;  this : y ^ 2 = x + 1 / 4;  q : 0 < y  ⊢ 20 = (√x + y) * 80 * (y - √x) -/ linarith only [this, sq_sqrt hx.le]
    linarith only [a, b, c]
  --> x : ℝ;  hx : x > 0  ⊢ -Gk (V S 1) x ≤ 160 * π * (rexp (-√x / 2) / √x)
  · have a := famF ((g0 1 (by simp)).trans_le hx.le) hx (hF 1 one_lt_two)
    --> a : 0 ≤ PG (S - 1) 0 1 10 x + target 1 x
    have b : PG (S-1) 0 1 10 x = Gk (V S 1) x := by rw [pg]; gs; simp [co, cok, gk, P4, be, eA, e]; /-> x✝¹ : ℕ;  x✝ : x✝¹ ∈ range Bas.J  ⊢ π / alp x✝¹ * V S 1 x✝¹ * rexp (-((alp x✝¹)⁻¹ * 4⁻¹ * x)) = V S 1 x✝¹ * (π / alp x✝¹ * rexp (-((alp x✝¹)⁻¹ * 4⁻¹ * x))) -/ ring
    rw [target, if_neg one_ne_zero] at a; /-> a : 0 ≤ PG (S - 1) 0 1 10 x + 160 * π * (rexp (-√x / 2) / √x) -/ linarith only [a, b]
end BL
end

/-! # Gaussian measures, antisymmetrisation and localisation -/
noncomputable section
namespace BL
open MeasureTheory Real Filter Topology Finset ProbabilityTheory Matrix
section Gauss
variable {ι κ : Type} [Fintype ι] [DecidableEq ι] [Fintype κ] [DecidableEq κ] {γ γ' : Measure (ι → ℝ)} {C P : Matrix ι ι ℝ}
open scoped MatrixOrder in
lemma gi (h : P.PosDef) (x : ι → ℝ) : ∫ y, exp (-(y ⬝ᵥ P *ᵥ y)/2) • Complex.exp ((x ⬝ᵥ y : ℝ) * Complex.I) =
    (√(2*π)^Fintype.card ι / √P.det * exp (-(x ⬝ᵥ P⁻¹ *ᵥ x)/2) : ℝ) := by
  obtain ⟨M, e⟩ := CStarAlgebra.nonneg_iff_eq_star_mul_self.1 h.posSemidef.nonneg
  --> M : Matrix ι ι ℝ;  e : P = star M * M
  obtain rfl : P = Mᵀ * M := e
  --> ⊢ ∫ (y : ι → ℝ), rexp (-(y ⬝ᵥ (Mᵀ * M) *ᵥ y) / 2) • Complex.exp (↑(x ⬝ᵥ y) * Complex.I) = ↑(√(2 * π) ^ Fintype.card ι / √(Mᵀ * M).det * rexp (-(x ⬝ᵥ (Mᵀ * M)⁻¹ *ᵥ x) / 2))
  have d : M.det ≠ 0 := by simpa using h.det_pos
  obtain ⟨w, rfl⟩ : ∃ w, w ᵥ* M = x := ⟨x ᵥ* M⁻¹, by simp [d]⟩
  --> ⊢ ∫ (y : ι → ℝ), rexp (-(y ⬝ᵥ (Mᵀ * M) *ᵥ y) / 2) • Complex.exp (↑(w ᵥ* M ⬝ᵥ y) * Complex.I) = ↑(… * rexp (-(w ᵥ* M ⬝ᵥ (Mᵀ * M)⁻¹ *ᵥ w ᵥ* M) / 2))
  have e : (w ᵥ* M) ⬝ᵥ (Mᵀ * M)⁻¹ *ᵥ (w ᵥ* M) = w ⬝ᵥ w := by
    rw [← dotProduct_mulVec, ← mulVec_transpose]; /-> ⊢ w ⬝ᵥ M *ᵥ (Mᵀ * M)⁻¹ *ᵥ Mᵀ *ᵥ w = w ⬝ᵥ w -/ simp [Matrix.mul_inv_rev, d]
  rw [e]
  --> ⊢ … = ↑(… * rexp (-(w ⬝ᵥ w) / 2))
  trans ∫ y, exp (-(y ⬝ᵥ y)/2) • Complex.exp ((w ⬝ᵥ y : ℝ) * Complex.I) ∂volume.map (toLin' M)
  --> ⊢ … = ∫ (y : ι → ℝ), rexp (-(y ⬝ᵥ y) / 2) • Complex.exp (↑(w ⬝ᵥ y) * Complex.I) ∂Measure.map ⇑(toLin' M) ℙ
  · rw [integral_map (LinearMap.continuous_on_pi _).aemeasurable (by fun_prop)]
    --> ⊢ … = ∫ (x : ι → ℝ), rexp (-((toLin' M) x ⬝ᵥ (toLin' M) x) / 2) • Complex.exp (↑(w ⬝ᵥ (toLin' M) x) * Complex.I)
    simp only [toLin'_apply, ← mulVec_mulVec, ← dotProduct_mulVec w, dotProduct_mulVec _ Mᵀ, vecMul_transpose]
  --> ⊢ ∫ (y : ι → ℝ), rexp (-(y ⬝ᵥ y) / 2) • Complex.exp (↑(w ⬝ᵥ y) * Complex.I) ∂Measure.map ⇑(toLin' M) ℙ = …
  rw [map_matrix_volume_pi_eq_smul_volume_pi d, integral_smul_measure]
  --> ⊢ (ENNReal.ofReal |M.det⁻¹|).toReal • ∫ (x : ι → ℝ), rexp (-(x ⬝ᵥ x) / 2) • Complex.exp (↑(w ⬝ᵥ x) * Complex.I) ∂ℙ = …
  have k (w : ℝ) : ∫ y : ℝ, exp (-(y*y)/2) • Complex.exp ((w*y : ℝ) * Complex.I) = (√(2*π) * exp (-(w*w)/2) : ℝ) := by
    rw [sqrt_eq_rpow, Complex.ofReal_mul (_^_), Complex.ofReal_cpow (by positivity)]
    --> ⊢ … = ↑(2 * π) ^ ↑(1 / 2) * ↑(rexp (-(w * w) / 2))
    convert fourierIntegral_gaussian (b := 1/2) (by simp) w using 1
    --> ⊢ … = ∫ (x : ℝ), Complex.exp (Complex.I * ↑w * ↑x) * Complex.exp (-(1 / 2) * ↑x ^ 2)
    · congr! 2; simp; /-> ⊢ Complex.exp (-(↑x✝ * ↑x✝) / 2) * Complex.exp (↑w * ↑x✝ * Complex.I) = Complex.exp (Complex.I * ↑w * ↑x✝) * Complex.exp (-(2⁻¹ * ↑x✝ ^ 2)) -/ ring_nf
    --> ⊢ … = (↑π / (1 / 2)) ^ (1 / 2) * Complex.exp (-↑w ^ 2 / (4 * (1 / 2)))
    · simp; /-> ⊢ (2 * ↑π) ^ 2⁻¹ * Complex.exp (-(↑w * ↑w) / 2) = (↑π * 2) ^ 2⁻¹ * Complex.exp (-↑w ^ 2 / (4 * 2⁻¹)) -/ ring_nf
  simp only [dotProduct, ← sum_neg_distrib, sum_div, exp_sum, Complex.ofReal_sum, sum_mul, Complex.exp_sum, ← prod_smul]
  --> ⊢ (ENNReal.ofReal |M.det⁻¹|).toReal • ∫ (x : ι → ℝ), ∏ i, rexp (-(x i * x i) / 2) • Complex.exp (↑(w i * x i) * Complex.I) ∂ℙ = ↑(… * ∏ x, rexp (-(w x * w x) / 2))
  rw [integral_fintype_prod_volume_eq_prod fun i (y : ℝ) => exp (-(y*y)/2) • Complex.exp ((w i*y : ℝ) * Complex.I)]
  --> ⊢ (ENNReal.ofReal |M.det⁻¹|).toReal • ∏ i, ∫ (x : ℝ), rexp (-(x * x) / 2) • Complex.exp (↑(w i * x) * Complex.I) = …
  simp only [k]; simp [prod_mul_distrib, sqrt_mul_self_eq_abs]; /-> ⊢ (↑|M.det|)⁻¹ * ((↑√2 * ↑√π) ^ Fintype.card ι * ∏ x, Complex.exp (-(↑(w x) * ↑(w x)) / 2)) = (↑√2 * ↑√π) ^ Fintype.card ι / ↑|M.det| * ∏ x, Complex.exp (-(↑(w x) * ↑(w x)) / 2) -/ ring
def IsG (γ : Measure (ι → ℝ)) (C : Matrix ι ι ℝ) := ∀ x, ∫ y, Complex.exp ((x ⬝ᵥ y : ℝ) * Complex.I) ∂γ = exp (-(x ⬝ᵥ C *ᵥ x)/2)
lemma IsG.prob (h : IsG γ C) : IsProbabilityMeasure γ := isProbabilityMeasure_iff_real.2 (by simpa using h 0)
lemma IsG.eq (h : IsG γ C) (k : IsG γ' C) : γ = γ' := by
  have := h.prob; have := k.prob
  --> this✝ : IsProbabilityMeasure γ;  this : IsProbabilityMeasure γ'
  refine Measure.ext_of_charFunDual (funext fun L => ?_)
  --> L : StrongDual ℝ (ι → ℝ)  ⊢ charFunDual γ L = charFunDual γ' L
  have e y : L y = (fun i => L (Pi.single i 1)) ⬝ᵥ y := by
    conv_lhs => rw [pi_eq_sum_univ' y]
    --> ⊢ L (∑ i, y i • Pi.single i 1) = (fun i => L (Pi.single i 1)) ⬝ᵥ y
    simp [dotProduct, mul_comm]
  generalize (fun i => L (Pi.single i 1)) = x at e
  --> x : ι → ℝ;  e : ∀ (y : ι → ℝ), L y = x ⬝ᵥ y
  simp only [charFunDual_apply, e, h x, k x]
lemma IsG.map (h : IsG γ C) (M : κ → ι → ℝ) : IsG (γ.map fun y a => M a ⬝ᵥ y) (.of fun a b => M a ⬝ᵥ C *ᵥ M b) := fun x => by
  --> ⊢ ∫ (y : κ → ℝ), Complex.exp (↑(x ⬝ᵥ y) * Complex.I) ∂Measure.map (fun y a => M a ⬝ᵥ y) γ = ↑(rexp (-(x ⬝ᵥ (of fun a b => M a ⬝ᵥ C *ᵥ M b) *ᵥ x) / 2))
  rw [integral_map (by fun_prop) (by fun_prop)]
  --> ⊢ ∫ (x_1 : ι → ℝ), Complex.exp (↑(x ⬝ᵥ fun a => M a ⬝ᵥ x_1) * Complex.I) ∂γ = …
  have e y : (∑ a, x a • M a) ⬝ᵥ y = x ⬝ᵥ fun a => M a ⬝ᵥ y := by simp [sum_dotProduct]; /-> ⊢ ∑ x_1, x x_1 * M x_1 ⬝ᵥ y = x ⬝ᵥ fun a => M a ⬝ᵥ y -/ rfl
  simp only [← e, h _]; rw [e]; congr! 5; ext a
  --> a : κ  ⊢ M a ⬝ᵥ C *ᵥ ∑ a, x a • M a = ((of fun a b => M a ⬝ᵥ C *ᵥ M b) *ᵥ x) a
  simp only [mulVec_sum, dotProduct_sum, mulVec_smul, dotProduct_smul, smul_eq_mul, mul_comm (x _)]; /-> ⊢ ∑ x_1, M a ⬝ᵥ C *ᵥ M x_1 * x x_1 = ((of fun a b => M a ⬝ᵥ C *ᵥ M b) *ᵥ x) a -/ rfl
lemma IsG.one (h : IsG γ C) (x) {v : NNReal} (e : x ⬝ᵥ C *ᵥ x = v) : γ.map (x ⬝ᵥ ·) = gaussianReal 0 v := by
  have := h.prob
  --> this : IsProbabilityMeasure γ
  refine Measure.ext_of_charFun (funext fun t => ?_)
  --> t : ℝ  ⊢ charFun (Measure.map (fun x_1 => x ⬝ᵥ x_1) γ) t = charFun (gaussianReal 0 v) t
  rw [charFun_gaussianReal, charFun_apply_real, integral_map (by fun_prop) (by fun_prop)]
  --> ⊢ ∫ (x_1 : ι → ℝ), Complex.exp (↑t * ↑(x ⬝ᵥ x_1) * Complex.I) ∂γ = Complex.exp (↑t * ↑0 * Complex.I - ↑↑v * ↑t ^ 2 / 2)
  convert h (t • x) using 1 <;> simp [mulVec_smul, e]; /-> ⊢ Complex.exp (-(↑↑v * ↑t ^ 2 / 2)) = Complex.exp (-(↑t * (↑t * ↑↑v)) / 2) -/ ring_nf
lemma IsG.tail (h : IsG γ C) (x) {v z : ℝ} (e : x ⬝ᵥ C *ᵥ x = v) (v0 : 0 < v) (z0 : 0 < z) : γ.real {y | z < x ⬝ᵥ y} ≤ v/z * (exp (-z^2/(2*v)) / √(2*π*v)) := by
  lift v to NNReal using v0.le
  --> v : NNReal;  e : x ⬝ᵥ C *ᵥ x = ↑v;  v0 : 0 < ↑v
  --> ⊢ γ.real {y | z < x ⬝ᵥ y} ≤ ↑v / z * (rexp (-z ^ 2 / (2 * ↑v)) / √(2 * π * ↑v))
  refine (map_measureReal_apply (f := (x ⬝ᵥ ·)) (by fun_prop) (measurableSet_Ioi (a := z))).ge.trans ?_
  --> ⊢ (Measure.map (fun x_1 => x ⬝ᵥ x_1) γ).real (Set.Ioi z) ≤ ↑v / z * (rexp (-z ^ 2 / (2 * ↑v)) / √(2 * π * ↑v))
  rw [h.one x e, Measure.real, gaussianReal_apply_eq_integral _ (ne_of_gt v0)]
  --> ⊢ (ENNReal.ofReal (∫ (x : ℝ) in Set.Ioi z, gaussianPDFReal 0 v x)).toReal ≤ …
  refine ENNReal.toReal_le_of_le_ofReal (by positivity) (ENNReal.ofReal_le_ofReal ?_)
  --> ⊢ ∫ (x : ℝ) in Set.Ioi z, gaussianPDFReal 0 v x ≤ ↑v / z * (rexp (-z ^ 2 / (2 * ↑v)) / √(2 * π * ↑v))
  have d t (_ : t ∈ Set.Ici z) : HasDerivAt (fun t => -v/z * (exp (-t^2/(2*v)) / √(2*π*v))) (t/z * gaussianPDFReal 0 v t) t :=
    ((((hasDerivAt_pow 2 t).fun_neg.div_const _).exp.div_const _).const_mul _).congr_deriv (by simp [gaussianPDFReal]; /-> t : ℝ;  x✝ : t ∈ Set.Ici z  ⊢ -↑v / z * (rexp (-t ^ 2 / (2 * ↑v)) * (-(2 * t) / (2 * ↑v)) / (√2 * √π * √↑v)) = t / z * ((√↑v)⁻¹ * ((√π)⁻¹ * (√2)⁻¹) * rexp (-t ^ 2 / (2 * ↑v))) -/ field_simp)
  have l := ((tendsto_exp_atBot.comp ((tendsto_neg_atTop_atBot.comp (tendsto_pow_atTop two_ne_zero)).atBot_div_const (mul_pos two_pos v0))).div_const (√(2*π*v))).const_mul (-v/z)
  --> l : Tendsto (fun x => -↑v / z * ((rexp ∘ fun x => (Neg.neg ∘ fun x => x ^ 2) x / (2 * ↑v)) x / √(2 * π * ↑v))) atTop (𝓝 (-↑v / z * (0 / √(2 * π * ↑v))))
  have p t (ht : t ∈ Set.Ioi z) := le_mul_of_one_le_left (gaussianPDFReal_nonneg 0 v t) ((one_le_div z0).2 ht.out.le)
  --> p : ∀ t ∈ Set.Ioi z, gaussianPDFReal 0 v t ≤ t / z * gaussianPDFReal 0 v t
  have I := integrableOn_Ioi_deriv_of_nonneg' d (fun t ht => (gaussianPDFReal_nonneg ..).trans (p t ht)) l
  --> I : IntegrableOn (fun x => x / z * gaussianPDFReal 0 v x) (Set.Ioi z) ℙ
  grw [setIntegral_mono_on (integrable_gaussianPDFReal ..).integrableOn I measurableSet_Ioi p, integral_Ioi_of_hasDerivAt_of_tendsto' d I l]
  --> ⊢ -↑v / z * (0 / √(2 * π * ↑v)) - -↑v / z * … ≤ ↑v / z * (rexp (-z ^ 2 / (2 * ↑v)) / √(2 * π * ↑v))
  apply le_of_eq; /-> ⊢ -↑v / z * (0 / √(2 * π * ↑v)) - -↑v / z * (rexp (-z ^ 2 / (2 * ↑v)) / √(2 * π * ↑v)) = ↑v / z * (rexp (-z ^ 2 / (2 * ↑v)) / √(2 * π * ↑v)) -/ ring
def wd {X} [MeasureSpace X] (p : X → ℝ) : Measure X := volume.withDensity fun x => .ofReal (p x)
lemma wd_int {X E} [MeasureSpace X] [NormedAddCommGroup E] [NormedSpace ℝ E] {p : X → ℝ} (m : Measurable p) (h : ∀ x, 0 ≤ p x) (f : X → E) : ∫ x, f x ∂wd p = ∫ x, p x • f x := by
  rw [wd, integral_withDensity_eq_integral_toReal_smul (by fun_prop) (by simp)]; /-> ⊢ ∫ (x : X), (ENNReal.ofReal (p x)).toReal • f x = ∫ (x : X), p x • f x -/ simp [h]
lemma wd_I {X} [MeasureSpace X] {p f : X → ℝ} (m : Measurable p) (h : ∀ x, 0 ≤ p x) (I : Integrable f (wd p)) : Integrable fun x => p x * f x := by
  rw [wd, integrable_withDensity_iff_integrable_smul' (by fun_prop) (by simp)] at I; /-> I : Integrable (fun x => (ENNReal.ofReal (p x)).toReal • f x) ℙ -/ simpa [h] using I
/-- `f` is integrable, with integral at most `c`. -/
def IB {X} [MeasurableSpace X] (μ : Measure X) (f : X → ℝ) (c : ℝ) := Integrable f μ ∧ ∫ x, f x ∂μ ≤ c
section
variable {X : Type} [MeasurableSpace X] {μ : Measure X} {f g : X → ℝ} {a b : ℝ}
lemma IB.add (h : IB μ f a) (k : IB μ g b) : IB μ (fun x => f x + g x) (a+b) := ⟨h.1.add k.1, by grw [integral_add h.1 k.1, h.2, k.2]⟩
lemma IB.c (h : IB μ f a) (k : 0 ≤ b) : IB μ (fun x => b * f x) (b*a) := ⟨h.1.const_mul _, by grw [integral_const_mul, h.2]⟩
lemma IB.sum {κ} (s : Finset κ) {f : κ → X → ℝ} {a : κ → ℝ} (h : ∀ i, IB μ (f i) (a i)) : IB μ (fun x => ∑ i ∈ s, f i x) (∑ i ∈ s, a i) :=
  ⟨integrable_finset_sum _ fun i _ => (h i).1, (integral_finset_sum _ fun i _ => (h i).1).trans_le (sum_le_sum fun i _ => (h i).2)⟩
lemma IB.le (h : IB μ f a) (k : a ≤ b) : IB μ f b := ⟨h.1, h.2.trans k⟩
lemma IB.eq (h : IB μ f a) (k : ∀ x, g x = f x) : IB μ g a := by rwa [funext k]
lemma IB.mono (h : IB μ f a) (m : Measurable g) (k : ∀ᵐ x ∂μ, 0 ≤ g x ∧ g x ≤ f x) : IB μ g a :=
  have I := h.1.mono' m.aestronglyMeasurable (k.mono fun _ k => (norm_of_nonneg k.1).trans_le k.2)
  ⟨I, (integral_mono_ae I h.1 (k.mono fun _ k => k.2)).trans h.2⟩
lemma IB.one (h : ∫ x, f x ∂μ = 1) : IB μ f 1 := ⟨integrable_of_integral_eq_one h, h.le⟩
lemma IB.wd {X} [MeasureSpace X] {p f : X → ℝ} (h : IB (wd fun x => p x^2) f a) (m : Measurable p) : IB volume (fun x => p x^2 * f x) a :=
  ⟨wd_I (by fun_prop) (fun _ => sq_nonneg _) h.1, (wd_int (by fun_prop) (fun _ => sq_nonneg _) f).ge.trans h.2⟩
end
lemma fd_eq {X} [NormedAddCommGroup X] [NormedSpace ℝ X] {f : X → ℝ} (s : ContDiff ℝ (⊤:ℕ∞) f) {x v c} (h : HasDerivAt (fun t : ℝ => f (x + t • v)) c 0) : fderiv ℝ f x v = c :=
  ((s.differentiable (by simp) x).hasFDerivAt.hasLineDerivAt _).unique h
lemma fd_d {X} [NormedAddCommGroup X] [NormedSpace ℝ X] {f : X → ℝ} (s : ContDiff ℝ (⊤:ℕ∞) f) (x v) : HasDerivAt (fun t : ℝ => f (x + t • v)) (fderiv ℝ f x v) 0 :=
  (s.differentiable (by simp) x).hasFDerivAt.hasLineDerivAt _
lemma exG (hC : C.IsHermitian) (K : ι → ℝ) (K0 : ∀ e, 0 ≤ K e) (h : ∀ x e, x e^2 ≤ K e * (x ⬝ᵥ C *ᵥ x)) : ∃ G : (ι → ℝ) → ℝ, ContDiff ℝ (⊤:ℕ∞) G ∧ IsG (wd fun y => G y^2) C ∧
    ∀ e, IB volume (fun y => fderiv ℝ G y (Pi.single e 1)^2) (K e/4) := by
  have p : C.PosDef := .of_dotProduct_mulVec_pos hC fun x hx => by
    --> x : ι → ℝ;  hx : x ≠ 0  ⊢ 0 < star x ⬝ᵥ C *ᵥ x
    obtain ⟨e, he⟩ := Function.ne_iff.1 hx
    --> e : ι;  he : x e ≠ 0 e
    exact pos_of_mul_pos_right ((sq_pos_iff.2 he).trans_le (h x e)) (K0 e)
  have d := p.det_pos.ne'; have d' := p.inv.det_pos
  --> d : C.det ≠ 0;  d' : 0 < C⁻¹.det
  have g := gi p.inv
  --> g : ∀ (x : ι → ℝ), ∫ (y : ι → ℝ), rexp (-(y ⬝ᵥ C⁻¹ *ᵥ y) / 2) • Complex.exp (↑(x ⬝ᵥ y) * Complex.I) = ↑(√(2 * π) ^ Fintype.card ι / √C⁻¹.det * rexp (-(x ⬝ᵥ C⁻¹⁻¹ *ᵥ x) / 2))
  have c0 : 0 < √(2*π)^Fintype.card ι / √C⁻¹.det := by positivity
  generalize √(2*π)^Fintype.card ι / √C⁻¹.det = c at *
  --> c : ℝ;  g : ∀ (x : ι → ℝ), … = ↑(c * rexp (-(x ⬝ᵥ C⁻¹⁻¹ *ᵥ x) / 2));  c0 : 0 < c
  let G y := (√c)⁻¹ * exp (-(y ⬝ᵥ C⁻¹ *ᵥ y)/4)
  have s : ContDiff ℝ (⊤:ℕ∞) G := by simp only [G, mulVec, dotProduct]; /-> ⊢ ContDiff ℝ ↑⊤ fun y => (√c)⁻¹ * rexp ((-∑ x, y x * ∑ x_1, C⁻¹ x x_1 * y x_1) / 4) -/ fun_prop
  have m := s.continuous.measurable
  --> m : Measurable G
  have I : IsG (wd fun y => G y^2) C := fun x => by
    --> x : ι → ℝ
    --> ⊢ (∫ (y : ι → ℝ), Complex.exp (↑(x ⬝ᵥ y) * Complex.I) ∂wd fun y => G y ^ 2) = ↑(rexp (-(x ⬝ᵥ C *ᵥ x) / 2))
    have e y : G y^2 = c⁻¹ * exp (-(y ⬝ᵥ C⁻¹ *ᵥ y)/2) := by simp only [G, mul_pow, inv_pow, sq_sqrt c0.le, ← exp_nat_mul]; /-> ⊢ c⁻¹ * rexp (↑2 * (-(y ⬝ᵥ C⁻¹ *ᵥ y) / 4)) = c⁻¹ * rexp (-(y ⬝ᵥ C⁻¹ *ᵥ y) / 2) -/ ring_nf
    rw [wd_int (m.pow_const 2) fun _ => sq_nonneg _]; simp only [e, mul_smul, integral_smul, g]; /-> ⊢ c⁻¹ • ↑(c * rexp (-(x ⬝ᵥ C⁻¹⁻¹ *ᵥ x) / 2)) = ↑(rexp (-(x ⬝ᵥ C *ᵥ x) / 2)) -/ simp [d, c0.ne']
  refine ⟨G, s, I, fun e => ?_⟩
  --> e : ι
  have sy : C⁻¹ *ᵥ Pi.single e 1 = C⁻¹ e := by ext a; /-> a : ι  ⊢ (C⁻¹ *ᵥ Pi.single e 1) a = C⁻¹ e a -/ simpa using p.inv.1.apply e a
  have v : C⁻¹ e ⬝ᵥ C *ᵥ C⁻¹ e = C⁻¹ e e := by nth_rw 2 [← sy]; rw [mulVec_mulVec, mul_nonsing_inv _ d.isUnit, one_mulVec]; /-> ⊢ C⁻¹ e ⬝ᵥ Pi.single e 1 = C⁻¹ e e -/ simp
  have p1 : 0 < C⁻¹ e e := p.inv.diag_pos
  have l := I.one _ (v := ⟨_, p1.le⟩) v
  --> l : Measure.map (fun x => C⁻¹ e ⬝ᵥ x) (wd fun y => G y ^ 2) = gaussianReal 0 ⟨C⁻¹ e e, ⋯⟩
  have k (v : NNReal) : IB (gaussianReal 0 v) (·^2) v := ⟨(memLp_id_gaussianReal 2).integrable_sq, by
    --> v : NNReal  ⊢ ∫ (x : ℝ), (fun x => x ^ 2) x ∂gaussianReal 0 v ≤ ↑v
    rw [← variance_fun_id_gaussianReal (μ := 0), variance_eq_integral (by fun_prop)]; /-> ⊢ … ≤ ∫ (ω : ℝ), (ω - ∫ (x : ℝ), x ∂gaussianReal 0 v) ^ 2 ∂gaussianReal 0 v -/ simp⟩
  have k := (k ⟨_, p1.le⟩).le (b := K e) (le_of_mul_le_mul_right (by have := h (C⁻¹ e) e; rwa [v, sq] at this) p1)
  --> k : IB (gaussianReal 0 ⟨C⁻¹ e e, ⋯⟩) (fun x => x ^ 2) (K e)
  rw [← l, IB, integrable_map_measure (by fun_prop) (by fun_prop), integral_map (by fun_prop) (by fun_prop)] at k
  --> k : Integrable ((fun x => x ^ 2) ∘ fun x => C⁻¹ e ⬝ᵥ x) (wd fun y => G y ^ 2) ∧ (∫ (x : ι → ℝ), (C⁻¹ e ⬝ᵥ x) ^ 2 ∂wd fun y => G y ^ 2) ≤ K e
  refine (((IB.wd k m).c (b := 1/4) (by simp)).le (by linarith)).eq fun y => ?_
  --> y : ι → ℝ
  --> ⊢ (fderiv ℝ G y) (Pi.single e 1) ^ 2 = 1 / 4 * (G y ^ 2 * ((fun x => x ^ 2) ∘ fun x => C⁻¹ e ⬝ᵥ x) y)
  have x (t : ℝ) : (y + t • Pi.single e 1) ⬝ᵥ C⁻¹ *ᵥ (y + t • Pi.single e 1) = y ⬝ᵥ C⁻¹ *ᵥ y + t * (2 * (C⁻¹ e ⬝ᵥ y) + t * C⁻¹ e e) := by
    rw [mulVec_add, mulVec_smul, sy]; simp [mulVec, dotProduct_comm y]; /-> ⊢ C⁻¹ *ᵥ y ⬝ᵥ y + t * (fun j => C⁻¹ e j) ⬝ᵥ y + t * (C⁻¹ e ⬝ᵥ y + t * C⁻¹ e e) = C⁻¹ *ᵥ y ⬝ᵥ y + t * (2 * C⁻¹ e ⬝ᵥ y + t * C⁻¹ e e) -/ ring
  rw [fd_eq s (c := -(C⁻¹ e ⬝ᵥ y)/2 * G y)]; /-> ⊢ (-(C⁻¹ e ⬝ᵥ y) / 2 * G y) ^ 2 = 1 / 4 * (G y ^ 2 * ((fun x => x ^ 2) ∘ fun x => C⁻¹ e ⬝ᵥ x) y) -/ · simp; /-> ⊢ (-(C⁻¹ e ⬝ᵥ y) / 2 * G y) ^ 2 = 4⁻¹ * (G y ^ 2 * (C⁻¹ e ⬝ᵥ y) ^ 2) -/ ring
  --> ⊢ HasDerivAt (fun t => G (y + t • Pi.single e 1)) (-(C⁻¹ e ⬝ᵥ y) / 2 * G y) 0
  simp only [G, x]
  --> ⊢ HasDerivAt (fun t => (√c)⁻¹ * rexp (-(y ⬝ᵥ C⁻¹ *ᵥ y + t * (2 * C⁻¹ e ⬝ᵥ y + t * C⁻¹ e e)) / 4)) (-(C⁻¹ e ⬝ᵥ y) / 2 * ((√c)⁻¹ * rexp (-(y ⬝ᵥ C⁻¹ *ᵥ y) / 4))) 0
  exact (((((hasDerivAt_id' 0).fun_mul ((hasDerivAt_mul_const _).const_add _)).const_add _).fun_neg.div_const _).exp.const_mul _).congr_deriv (by simp; /-> ⊢ (√c)⁻¹ * (rexp (-(y ⬝ᵥ C⁻¹ *ᵥ y) / 4) * (-(2 * C⁻¹ e ⬝ᵥ y) / 4)) = -(C⁻¹ e ⬝ᵥ y) / 2 * … -/ ring)
def EG (a b c x y α : ℝ) := exp (-α * ((1+2*α*c)*x^2 - 4*α*b*x*y + (1+2*α*a)*y^2) / ((1+2*α*a)*(1+2*α*c) - (2*α*b)^2)) / √((1+2*α*a)*(1+2*α*c) - (2*α*b)^2)
lemma IsG.eg {γ : Measure R2} {a b c α : ℝ} (h : IsG γ !![a,b;b,c]) (a0 : 0 < a) (d0 : b^2 < a*c) (R : R2) (hα : 0 ≤ α) : ∫ u, exp (-α * ss (R+u)) ∂γ = EG a b c (R 0) (R 1) α := by
  have := h.prob
  --> this : IsProbabilityMeasure γ
  rcases hα.eq_or_lt with rfl | hα
  --> hα : 0 ≤ 0  ⊢ ∫ (u : R2), rexp (-0 * ss (R + u)) ∂γ = EG a b c (R 0) (R 1) 0
  · simp [EG]
  --> hα : 0 < α
  have c0 : 0 < c := by nlinarith
  have I : Integrable (fun k => gk α (ss k)) := by simpa using (FT.g hα 0).1
  let P := !![a+1/(2*α),b;b,c+1/(2*α)]
  have q k : k ⬝ᵥ P *ᵥ k = ss k/(2*α) + k ⬝ᵥ !![a,b;b,c] *ᵥ k := by simp [P, mulVec, dotProduct, ss]; /-> ⊢ k 0 * ((a + α⁻¹ * 2⁻¹) * k 0 + b * k 1) + k 1 * (b * k 0 + (c + α⁻¹ * 2⁻¹) * k 1) = (k 0 ^ 2 + k 1 ^ 2) / (2 * α) + (k 0 * (a * k 0 + b * k 1) + k 1 * (b * k 0 + c * k 1)) -/ ring
  have p : P.PosDef := .of_dotProduct_mulVec_pos (by ext i j; fin_cases i <;> fin_cases j <;> rfl) fun k hk => by
    --> k : Fin 2 → ℝ;  hk : k ≠ 0  ⊢ 0 < star k ⬝ᵥ P *ᵥ k
    have p : 0 < ss k := (ss_nn k).lt_of_ne' fun e => hk (dotProduct_self_eq_zero.1 (by simpa [ss, dotProduct, sq] using e))
    rw [star_trivial, q]; refine add_pos_of_pos_of_nonneg (by positivity) (nonneg_of_mul_nonneg_right ?_ a0)
    --> ⊢ 0 ≤ a * k ⬝ᵥ !![a, b; b, c] *ᵥ k
    simp [mulVec, dotProduct]; /-> ⊢ 0 ≤ a * (k 0 * (a * k 0 + b * k 1) + k 1 * (b * k 0 + c * k 1)) -/ linear_combination sq_nonneg (a*k 0+b*k 1) + k 1^2 * d0.le
  have e k : ∫ u, cos (k ⬝ᵥ (R+u)) ∂γ = cos (k ⬝ᵥ R) * exp (-(k ⬝ᵥ !![a,b;b,c] *ᵥ k)/2) := by
    have := integral_re (μ := γ) (f := fun u => Complex.exp ((k ⬝ᵥ R : ℝ) * Complex.I) * Complex.exp ((k ⬝ᵥ u : ℝ) * Complex.I)) (.of_bound (by fun_prop) 1 (by simp only [norm_mul, Complex.norm_exp_ofReal_mul_I]; /-> ⊢ ∀ᵐ (x : R2) ∂γ, 1 * 1 ≤ 1 -/ simp))
    --> this : ∫ (x : R2), RCLike.re (Complex.exp (↑(k ⬝ᵥ R) * Complex.I) * Complex.exp (↑(k ⬝ᵥ x) * Complex.I)) ∂γ = RCLike.re (∫ (x : R2), Complex.exp (↑(k ⬝ᵥ R) * Complex.I) * Complex.exp (↑(k ⬝ᵥ x) * Complex.I) ∂γ)
    rw [integral_const_mul, h k] at this
    --> this : … = RCLike.re (Complex.exp (↑(k ⬝ᵥ R) * Complex.I) * ↑(rexp (-(k ⬝ᵥ !![a, b; b, c] *ᵥ k) / 2)))
    simpa only [RCLike.re_to_complex, Complex.mul_re, Complex.exp_ofReal_mul_I_re, Complex.exp_ofReal_mul_I_im, dotProduct_add, cos_add, Complex.ofReal_re, Complex.ofReal_im, mul_zero, sub_zero] using this
  refine mul_left_cancel₀ (a := 4*π^2) (by positivity) ?_
  --> ⊢ 4 * π ^ 2 * ∫ (u : R2), rexp (-α * ss (R + u)) ∂γ = 4 * π ^ 2 * EG a b c (R 0) (R 1) α
  rw [← integral_const_mul]; simp only [← (FT.g hα _).2]
  --> ⊢ ∫ (a : R2), ∫ (k : R2), gk α (ss k) * cos (k ⬝ᵥ (R + a)) ∂γ = 4 * π ^ 2 * EG a b c (R 0) (R 1) α
  rw [integral_integral_swap ((I.comp_snd γ).mul_bdd (g := fun p => cos (p.2 ⬝ᵥ (R+p.1))) (by fun_prop) (.of_forall fun _ => abs_cos_le_one _))]
  --> ⊢ ∫ (y : R2), ∫ (x : R2), gk α (ss y) * cos (y ⬝ᵥ (R + x)) ∂γ = 4 * π ^ 2 * EG a b c (R 0) (R 1) α
  simp only [integral_const_mul, e]
  --> ⊢ ∫ (y : R2), gk α (ss y) * (cos (y ⬝ᵥ R) * rexp (-(y ⬝ᵥ !![a, b; b, c] *ᵥ y) / 2)) = 4 * π ^ 2 * EG a b c (R 0) (R 1) α
  have d := p.det_pos
  --> d : 0 < P.det
  have g := integral_re (.of_integral_ne_zero ((gi p R).trans_ne (Complex.ofReal_ne_zero.2 (by positivity))))
  --> g : ∫ (x : Fin 2 → ℝ), RCLike.re (rexp (-(x ⬝ᵥ P *ᵥ x) / 2) • Complex.exp (↑(R ⬝ᵥ x) * Complex.I)) = RCLike.re (∫ (x : Fin 2 → ℝ), rexp (-(x ⬝ᵥ P *ᵥ x) / 2) • Complex.exp (↑(R ⬝ᵥ x) * Complex.I))
  rw [gi p R] at g
  --> g : … = RCLike.re ↑(√(2 * π) ^ Fintype.card (Fin 2) / √P.det * rexp (-(R ⬝ᵥ P⁻¹ *ᵥ R) / 2))
  simp only [RCLike.re_to_complex, Complex.smul_re, Complex.exp_ofReal_mul_I_re, Complex.ofReal_re, q] at g
  --> g : ∫ (x : Fin 2 → ℝ), rexp (-(ss x / (2 * α) + x ⬝ᵥ !![a, b; b, c] *ᵥ x) / 2) • cos (R ⬝ᵥ x) = … * rexp (-(R ⬝ᵥ P⁻¹ *ᵥ R) / 2)
  convert congr(π/α * $g) using 1
  --> ⊢ … = π / α * ∫ (x : Fin 2 → ℝ), rexp (-(ss x / (2 * α) + x ⬝ᵥ !![a, b; b, c] *ᵥ x) / 2) • cos (R ⬝ᵥ x)
  · rw [← integral_const_mul]; congr! 2 with k; rw [gk, neg_add, add_div, exp_add, dotProduct_comm R, smul_eq_mul]; /-> k : R2  ⊢ π / α * rexp (-(1 / (4 * α)) * ss k) * (cos (k ⬝ᵥ R) * rexp (-(k ⬝ᵥ !![a, b; b, c] *ᵥ k) / 2)) = π / α * (rexp (-(ss k / (2 * α)) / 2) * rexp (-(k ⬝ᵥ !![a, b; b, c] *ᵥ k) / 2) * cos (k ⬝ᵥ R)) -/ ring_nf
  --> ⊢ 4 * π ^ 2 * EG a b c (R 0) (R 1) α = π / α * (√(2 * π) ^ Fintype.card (Fin 2) / √P.det * rexp (-(R ⬝ᵥ P⁻¹ *ᵥ R) / 2))
  · have e : (1+2*α*a)*(1+2*α*c) - (2*α*b)^2 = (2*α)^2 * P.det := by simp [P]; field_simp; /-> ⊢ (1 + 2 * α * a) * (1 + 2 * α * c) - 2 ^ 2 * α ^ 2 * b ^ 2 = (2 * α * a + 1) * (2 * α * c + 1) - 2 ^ 2 * α ^ 2 * b ^ 2 -/ ring
    rw [EG, e, sqrt_mul' _ d.le, sqrt_sq (by positivity), Fintype.card_fin, sq_sqrt (by positivity), Matrix.inv_def]
    --> ⊢ 4 * π ^ 2 * (rexp (-α * ((1 + 2 * α * c) * R 0 ^ 2 - 4 * α * b * R 0 * R 1 + (1 + 2 * α * a) * R 1 ^ 2) / ((2 * α) ^ 2 * P.det)) / (2 * α * √P.det)) = π / α * (2 * π / √P.det * rexp (-(R ⬝ᵥ (Ring.inverse P.det • P.adjugate) *ᵥ R) / 2))
    generalize P.det = D at d
    --> D : ℝ;  d : 0 < D
    --> ⊢ 4 * π ^ 2 * (rexp (… / ((2 * α) ^ 2 * D)) / (2 * α * √D)) = π / α * (2 * π / √D * rexp (-(R ⬝ᵥ (Ring.inverse D • P.adjugate) *ᵥ R) / 2))
    field_simp; rw [show (2:ℝ)^2 = 4 by norm_num]; congr 2; simp [P, mulVec, dotProduct]; field_simp; /-> ⊢ 2 ^ 2 * (R 0 * (R 0 * (1 + α * 2 * c) - α * 4 * b * R 1) + R 1 ^ 2 * (1 + α * 2 * a)) = 4 * (R 0 * (R 0 * (α * 2 * c + 1) + -(α * 2 * b * R 1)) + R 1 * (-(R 0 * α * 2 * b) + R 1 * (α * 2 * a + 1))) -/ ring
end Gauss

def kd {N} (φ : (Fin N → Space) → ℝ) (x) := ∑ i, ∑ k, fderiv ℝ φ x (Pi.single i (EuclideanSpace.single k 1)) ^ 2
lemma disj_d {X} [NormedAddCommGroup X] [NormedSpace ℝ X] {f g : X → ℝ} (c : Continuous f) (h : ∀ x, f x * g x = 0) (v x) : fderiv ℝ g x v * f x = 0 := by
  by_cases e : f x = 0
  --> e : f x = 0
  · simp [e]
  --> e : ¬f x = 0
  have : g =ᶠ[𝓝 x] 0 := (c.continuousAt.eventually_ne e).mono fun y hy => by simpa [hy] using h y
  simp [this.fderiv_eq]
lemma anti {N side} {E : ℝ} (cl : ∀ ψ, IsState N ψ → Function.support ψ ⊆ _root_.box N side → E ≤ energy coulomb ψ) {φ : (Fin N → Space) → ℝ} (s : ContDiff ℝ (⊤:ℕ∞) φ)
    (hb : ∀ x, φ x ≠ 0 → x ∈ _root_.box N side) (hu : ∀ x (p : Equiv.Perm (Fin N)), (∀ i, (p i).1 % 4 = i.1 % 4) → φ x ≠ 0 → φ (x ∘ p) ≠ 0 → p = 1)
    (I : Integrable fun x => coulomb x * φ x^2) : E * ∫ x, φ x^2 ≤ 1/2 * (∫ x, kd φ x) + ∫ x, coulomb x * φ x^2 := by
  let G : Finset (Equiv.Perm (Fin N)) := {p | ∀ i, (p i).1 % 4 = i.1 % 4}
  have cs {f : _ → ℝ} (h : ∀ x, f x ≠ 0 → x ∈ _root_.box N side) : HasCompactSupport f :=
    .of_support_subset_isCompact ((isCompact_Icc (a := (0 : Fin N → R2)) (b := fun _ k => side k)).image (f := fun x i => WithLp.toLp 2 (x i)) (by fun_prop))
      fun x hx => ⟨fun i k => x i k, ⟨fun i k => (h x hx i k).1, fun i k => (h x hx i k).2⟩, rfl⟩
  have I0 : Integrable fun x => φ x^2 := (s.continuous.pow 2).integrable_of_hasCompactSupport (cs (by simpa using hb))
  rcases (integral_nonneg (μ := volume) (f := fun x => φ x^2) fun x => sq_nonneg (φ x)).eq_or_lt' with z | z
  --> z : ∫ (x : Fin N → Space), φ x ^ 2 = 0
  · obtain rfl : φ = fun _ => 0 := (s.continuous.ae_eq_iff_eq volume continuous_const).1 (((integral_eq_zero_iff_of_nonneg (fun x => sq_nonneg _) I0).1 z).mono (by simp))
    --> s : ContDiff ℝ ↑⊤ fun x => 0;  hb : ∀ (x : Fin N → Space), (fun x => 0) x ≠ 0 → x ∈ _root_.box N side
    --> hu : ∀ (x : Fin N → Space) (p : Equiv.Perm (Fin N)), … → (fun x => 0) x ≠ 0 → (fun x => 0) (x ∘ ⇑p) ≠ 0 → p = 1
    --> I : Integrable (fun x => coulomb x * (fun x => 0) x ^ 2) ℙ
    --> I0 : Integrable (fun x => (fun x => 0) x ^ 2) ℙ;  z : ∫ (x : Fin N → Space), (fun x => 0) x ^ 2 = 0
    --> ⊢ E * ∫ (x : Fin N → Space), (fun x => 0) x ^ 2 ≤ (1 / 2 * ∫ (x : Fin N → Space), kd (fun x => 0) x) + ∫ (x : Fin N → Space), coulomb x * (fun x => 0) x ^ 2
    simp [kd]
  --> z : 0 < ∫ (x : Fin N → Space), φ x ^ 2
  have g : 0 < #G := card_pos.2 ⟨1, by simp [G]⟩
  obtain ⟨c, hc⟩ : ∃ c : ℝ, c^2 = (#G * ∫ x, φ x^2)⁻¹ := ⟨_, sq_sqrt (by positivity)⟩
  let f (p : Equiv.Perm (Fin N)) x := φ (x ∘ p)
  have sf p : ContDiff ℝ (⊤:ℕ∞) (f p) := s.comp (by fun_prop)
  let ψ x := ∑ p ∈ G, c * ((Equiv.Perm.sign p : ℤ) : ℝ) * f p x
  have sψ : ContDiff ℝ (⊤:ℕ∞) ψ := .sum fun p _ => contDiff_const.mul (sf p)
  have dj p (hp : p ∈ G) q (hq : q ∈ G) (n : q ≠ p) x : f p x * f q x = 0 := by
    by_contra h; simp [G] at h hp hq
    --> h : ¬f p x = 0 ∧ ¬f q x = 0;  hp : ∀ (i : Fin N), ↑(p i) % 4 = ↑i % 4
    --> hq : ∀ (i : Fin N), ↑(q i) % 4 = ↑i % 4  ⊢ False
    exact n (inv_mul_eq_one.1 (hu _ (p⁻¹*q) (fun i => by rw [← hp]; simp [hq]) h.1 (by simpa [Function.comp_def, f] using h.2))).symm
  have sq' (a : _ → ℝ) (h : ∀ p ∈ G, ∀ q ∈ G, q ≠ p → a p * a q = 0) : (∑ p ∈ G, c * ((Equiv.Perm.sign p : ℤ) : ℝ) * a p)^2 = ∑ p ∈ G, c^2 * a p^2 := by
    rw [sq, sum_mul_sum]; refine sum_congr rfl fun p hp => ?_
    --> p : Equiv.Perm (Fin N);  hp : p ∈ G
    --> ⊢ ∑ j ∈ G, c * ↑↑(Equiv.Perm.sign p) * a p * (c * ↑↑(Equiv.Perm.sign j) * a j) = c ^ 2 * a p ^ 2
    rw [sum_eq_single_of_mem p hp fun q hq n => by rw [mul_mul_mul_comm, h p hp q hq n, mul_zero]]
    --> ⊢ c * ↑↑(Equiv.Perm.sign p) * a p * (c * ↑↑(Equiv.Perm.sign p) * a p) = c ^ 2 * a p ^ 2
    rcases Int.units_eq_one_or (Equiv.Perm.sign p) with e | e <;> simp [e] <;> ring
  have int {F H : (Fin N → Space) → ℝ} (I : Integrable F) (h : ∀ x, H x = ∑ p ∈ G, c^2 * F (x ∘ p)) : ∫ x, H x = (∫ x, F x) / ∫ x, φ x^2 := by
    have m (p : Equiv.Perm (Fin N)) := (volume_measurePreserving_piCongrLeft (fun _ => Space) p).symm
    --> m : ∀ (p : Equiv.Perm (Fin N)), MeasurePreserving ⇑(MeasurableEquiv.piCongrLeft (fun x => Space) p).symm ℙ ℙ
    have e (p : Equiv.Perm (Fin N)) : ∫ x, F (x ∘ p) = _ := (m p).integral_comp' F
    --> e : ∀ (p : Equiv.Perm (Fin N)), ∫ (x : Fin N → Space), F (x ∘ ⇑p) = ∫ (y : Fin N → Space), F y
    simp only [h, ← mul_sum]; rw [integral_const_mul, integral_finset_sum _ fun p _ => by exact (m p).integrable_comp_of_integrable I]
    --> ⊢ c ^ 2 * ∑ i ∈ G, ∫ (a : Fin N → Space), F (a ∘ ⇑i) = …
    simp [e, hc]; /-> ⊢ (∫ (x : Fin N → Space), φ x ^ 2)⁻¹ * (↑(#G))⁻¹ * (↑(#G) * ∫ (y : Fin N → Space), F y) = (∫ (y : Fin N → Space), F y) / ∫ (x : Fin N → Space), φ x ^ 2 -/ field_simp
  have e1 x : ψ x^2 = _ := sq' _ fun p hp q hq n => dj p hp q hq n x
  --> e1 : ∀ (x : Fin N → Space), ψ x ^ 2 = ∑ p ∈ G, c ^ 2 * f p x ^ 2
  have bx x (h : ψ x ≠ 0) : x ∈ _root_.box N side := fun i => by
    --> x : Fin N → Space;  h : ψ x ≠ 0;  i : Fin N  ⊢ ∀ (k : Fin 2), (x i).ofLp k ∈ Set.Icc 0 (side.ofLp k)
    obtain ⟨p, -, h⟩ := exists_ne_zero_of_sum_ne_zero h
    --> p : Equiv.Perm (Fin N);  h : c * ↑↑(Equiv.Perm.sign p) * f p x ≠ 0
    simpa using hb _ (right_ne_zero_of_mul h) (p⁻¹ i)
  have := cl ψ ⟨sψ, cs bx, fun i j n e x => ?_, (int I0 e1).trans (div_self z.ne')⟩ bx
  --> this : E ≤ energy coulomb ψ
  · rw [energy, kinetic, int (kin_int s (cs hb)) fun x => ?_, int (H := fun x => coulomb x * ψ x^2) I fun x => ?_] at this
    --> this : E ≤ 1 / 2 * ((∫ (x : Fin N → Space), ∑ i, ∑ k, (fderiv ℝ φ x) (Pi.single i (EuclideanSpace.single k 1)) ^ 2) / ∫ (x : Fin N → Space), φ x ^ 2) + (∫ (x : Fin N → Space), coulomb x * φ x ^ 2) / ∫ (x : Fin N → Space), φ x ^ 2
    · rwa [← mul_div_assoc, ← add_div, le_div_iff₀ z] at this
    --> this : E ≤ 1 / 2 * ((∫ (x : Fin N → Space), ∑ i, ∑ k, (fderiv ℝ φ x) (Pi.single i (EuclideanSpace.single k 1)) ^ 2) / ∫ (x : Fin N → Space), φ x ^ 2) + ∫ (x : Fin N → Space), coulomb x * ψ x ^ 2
    --> x : Fin N → Space  ⊢ coulomb x * ψ x ^ 2 = ∑ p ∈ G, c ^ 2 * (coulomb (x ∘ ⇑p) * φ (x ∘ ⇑p) ^ 2)
    · rw [e1, mul_sum]; refine sum_congr rfl fun p _ => ?_
      --> p : Equiv.Perm (Fin N);  x✝ : p ∈ G
      --> ⊢ coulomb x * (c ^ 2 * f p x ^ 2) = c ^ 2 * (coulomb (x ∘ ⇑p) * φ (x ∘ ⇑p) ^ 2)
      rw [mul_left_comm, coul_eq, coul_eq]; congr 3
      --> ⊢ (∑ i, ∑ j, if i = j then 0 else if ↑i % 2 = ↑j % 2 then 1 / ‖x i - x j‖ else -1 / √(‖x i - x j‖ ^ 2 + 40 ^ 2)) = ∑ i, ∑ j, if i = j then 0 else if ↑i % 2 = ↑j % 2 then 1 / ‖(x ∘ ⇑p) i - (x ∘ ⇑p) j‖ else -1 / √(‖(x ∘ ⇑p) i - (x ∘ ⇑p) j‖ ^ 2 + 40 ^ 2)
      exact (Fintype.sum_equiv p _ _ fun i => Fintype.sum_equiv p _ _ fun j => by
        --> i j : Fin N
        --> ⊢ (if i = j then 0 else …) = if p i = p j then 0 else if ↑(p i) % 2 = ↑(p j) % 2 then 1 / ‖x (p i) - x (p j)‖ else -1 / √(‖x (p i) - x (p j)‖ ^ 2 + 40 ^ 2)
        have k (i) : (p i).1 % 2 = i.1 % 2 := by have := (mem_filter.1 ‹p ∈ G›).2 i; /-> this : ↑(p i) % 4 = ↑i % 4 -/ omega
        rw [k, k]; simp).symm
    --> this : E ≤ (1 / 2 * ∫ (x : Fin N → Space), ∑ i, ∑ k, (fderiv ℝ ψ x) (Pi.single i (EuclideanSpace.single k 1)) ^ 2) + ∫ (x : Fin N → Space), coulomb x * ψ x ^ 2
    --> x : Fin N → Space
    --> ⊢ ∑ i, ∑ k, (fderiv ℝ ψ x) (Pi.single i (EuclideanSpace.single k 1)) ^ 2 = ∑ p ∈ G, c ^ 2 * ∑ i, ∑ k, (fderiv ℝ φ (x ∘ ⇑p)) (Pi.single i (EuclideanSpace.single k 1)) ^ 2
    · have e v : fderiv ℝ ψ x v^2 = ∑ p ∈ G, c^2 * fderiv ℝ φ (x ∘ p) (v ∘ p)^2 := by
        rw [fd_eq sψ (.fun_sum fun p _ => (fd_d (sf p) x v).const_mul _), sq' _ fun p hp q hq n =>
          disj_d (((sf q).continuous_fderiv (by simp)).clm_apply continuous_const) (disj_d (sf p).continuous (dj p hp q hq n) v) v x]
        --> ⊢ ∑ p ∈ G, c ^ 2 * (fderiv ℝ (f p) x) v ^ 2 = ∑ p ∈ G, c ^ 2 * (fderiv ℝ φ (x ∘ ⇑p)) (v ∘ ⇑p) ^ 2
        congr! 3 with p; /-> p : Equiv.Perm (Fin N);  a✝ : p ∈ G  ⊢ (fderiv ℝ (f p) x) v = (fderiv ℝ φ (x ∘ ⇑p)) (v ∘ ⇑p) -/ exact fd_eq (sf p) (fd_d s (x ∘ p) (v ∘ p))
      simp only [e, sum_comm (t := G)]; simp only [mul_sum]
      --> ⊢ ∑ y ∈ G, ∑ x_1, ∑ x_2, c ^ 2 * (fderiv ℝ φ (x ∘ ⇑y)) (Pi.single x_1 (EuclideanSpace.single x_2 1) ∘ ⇑y) ^ 2 = ∑ x_1 ∈ G, ∑ x_2, ∑ i, c ^ 2 * (fderiv ℝ φ (x ∘ ⇑x_1)) (Pi.single x_2 (EuclideanSpace.single i 1)) ^ 2
      exact sum_congr rfl fun p _ => Fintype.sum_equiv p.symm _ _ fun i => by simp only [Pi.single_comp_equiv]
  --> i j : Fin N;  n : i ≠ j;  e : ↑i % 4 = ↑j % 4;  x : Fin N → Space  ⊢ ψ (x ∘ ⇑(Equiv.swap i j)) = -ψ x
  · have k a : (Equiv.swap i j a).1 % 4 = a.1 % 4 := by rw [Equiv.swap_apply_def]; /-> ⊢ ↑(if a = i then j else if a = j then i else a) % 4 = ↑a % 4 -/ split_ifs <;> subst_vars <;> omega
    simp only [ψ, ← sum_neg_distrib]
    --> ⊢ ∑ p ∈ G, c * ↑↑(Equiv.Perm.sign p) * f p (x ∘ ⇑(Equiv.swap i j)) = ∑ x_1 ∈ G, -(c * ↑↑(Equiv.Perm.sign x_1) * f x_1 x)
    exact sum_equiv (.mulLeft (Equiv.swap i j)) (by simp [G, k]) fun p _ => by simp [n, f, Function.comp_def]

def eta := smoothTransition
@[fun_prop] lemma eta_s {n : ℕ∞} : ContDiff ℝ n eta := smoothTransition.contDiff
@[fun_prop] lemma eta_c : Continuous eta := smoothTransition.continuous
@[fun_prop] lemma eta_c' : Continuous (deriv eta) := (@eta_s 1).continuous_deriv_one
lemma eta_d (x) : HasDerivAt eta (deriv eta x) x := ((@eta_s 1).differentiable (by simp) x).hasDerivAt
lemma eta0 {x} (h : x ≤ 0) : eta x = 0 := smoothTransition.zero_of_nonpos h
lemma eta1 {x} (h : 1 ≤ x) : eta x = 1 := smoothTransition.one_of_one_le h
lemma eta01 (x) : 0 ≤ eta x ∧ eta x ≤ 1 := ⟨smoothTransition.nonneg x, smoothTransition.le_one x⟩
lemma eta0' {x} (h : x ≤ 0) : deriv eta x = 0 := IsLocalMin.deriv_eq_zero (.of_forall fun y => eta0 h ▸ (eta01 y).1)
lemma eta1' {x} (h : 1 ≤ x) : deriv eta x = 0 := IsLocalMax.deriv_eq_zero (.of_forall fun y => eta1 h ▸ (eta01 y).2)
lemma eta2 (x) : 0 ≤ deriv eta x ∧ deriv eta x ≤ 2 := by
  refine ⟨smoothTransition.monotone.deriv_nonneg, ?_⟩
  --> ⊢ deriv eta x ≤ 2
  rcases le_or_gt x 0 with h | h
  --> h : x ≤ 0
  · simp [eta0' h]
  --> h : 0 < x
  rcases le_or_gt 1 x with k | k
  --> k : 1 ≤ x
  · simp [eta1' k]
  --> k : x < 1
  replace k := sub_pos.2 k
  --> k : 0 < 1 - x
  have d x : HasDerivAt expNegInvGlue (x⁻¹^2 * expNegInvGlue x) x := by simpa using expNegInvGlue.hasDerivAt_polynomial_eval_inv_mul 1 x
  rw [(eta_d x).unique ((d x).fun_div ((d x).fun_add ((d _).comp_const_sub 1 x)) (smoothTransition.pos_denom x).ne')]
  --> ⊢ (x⁻¹ ^ 2 * expNegInvGlue x * (expNegInvGlue x + expNegInvGlue (1 - x)) - expNegInvGlue x * (x⁻¹ ^ 2 * expNegInvGlue x + -((1 - x)⁻¹ ^ 2 * expNegInvGlue (1 - x)))) / (expNegInvGlue x + expNegInvGlue (1 - x)) ^ 2 ≤ 2
  simp only [expNegInvGlue, h.not_ge, k.not_ge, if_false]
  --> ⊢ (x⁻¹ ^ 2 * rexp (-x⁻¹) * (rexp (-x⁻¹) + rexp (-(1 - x)⁻¹)) - rexp (-x⁻¹) * (x⁻¹ ^ 2 * rexp (-x⁻¹) + -((1 - x)⁻¹ ^ 2 * rexp (-(1 - x)⁻¹)))) / (rexp (-x⁻¹) + rexp (-(1 - x)⁻¹)) ^ 2 ≤ 2
  have e : x⁻¹ * (1-x)⁻¹ = x⁻¹ + (1-x)⁻¹ := by field_simp; /-> ⊢ 1 = 1 - x + x -/ ring
  generalize x⁻¹ = a at e; generalize (1-x)⁻¹ = b at e
  --> a b : ℝ;  e : a * b = a + b
  --> ⊢ (a ^ 2 * rexp (-a) * (rexp (-a) + rexp (-b)) - rexp (-a) * (a ^ 2 * rexp (-a) + -(b ^ 2 * rexp (-b)))) / (rexp (-a) + rexp (-b)) ^ 2 ≤ 2
  have s : ((a-b)/2)^2 ≤ sinh ((a-b)/2)^2 := sq_le_sq.2 (by rw [abs_sinh]; /-> ⊢ |(a - b) / 2| ≤ sinh |(a - b) / 2| -/ simp)
  have t : (exp (-a) + exp (-b))^2 = (4 + 4 * sinh ((a-b)/2)^2) * (exp (-a) * exp (-b)) := by
    rw [show exp (-b) = exp (-a) * exp ((a-b)/2) * exp ((a-b)/2) by simp [← exp_add]; ring, sinh_eq, exp_neg (_/_)]; field_simp; /-> ⊢ 2 ^ 2 * (1 + rexp ((a - b) / 2) ^ 2) ^ 2 = 4 * (2 ^ 2 * rexp ((a - b) / 2) ^ 2 + (rexp ((a - b) / 2) ^ 2 - 1) ^ 2) -/ ring
  have u : a^2+b^2 ≤ 8+2*(a-b)^2 := by nlinarith only [e, sq_nonneg (a+b-4), sq_nonneg (a-b)]
  rw [div_le_iff₀ (by positivity), t]; /-> ⊢ … - … ≤ 2 * ((4 + 4 * sinh ((a - b) / 2) ^ 2) * (rexp (-a) * rexp (-b))) -/ linear_combination exp (-a) * exp (-b) * (u + 8*s)
lemma bump0 : ∃ q : ℝ → ℝ, ContDiff ℝ (⊤:ℕ∞) q ∧ 3/2 ≤ ∫ x, q x^2 ∧ (∀ x, q x^2 ≤ 1) ∧ (∀ x ∉ Set.Ioc 0 3, q x = 0) ∧ IB volume (fun x => deriv q x^2) 4 := by
  let q x := eta x - eta (x-2)
  have c : Continuous fun x => q x^2 := by fun_prop
  have z x (h : x ∉ Set.Ioc 0 3) : q x = 0 ∧ deriv eta x + deriv eta (x-2) = 0 := by
    rcases le_or_gt x 0 with k | k
    --> k : x ≤ 0
    · simp [q, eta0, eta0', k, show x ≤ 2 by linarith]
    --> k : 0 < x
    · simp [k] at h; /-> h : 3 < x -/ simp [q, eta1, eta1', show 1 ≤ x by linarith, show 1 ≤ x-2 by linarith]
  refine ⟨q, by fun_prop, ?_, fun x => by dsimp [q]; nlinarith [eta01 x, eta01 (x-2)], fun x h => (z x h).1, ?_⟩
  --> ⊢ 3 / 2 ≤ ∫ (x : ℝ), q x ^ 2
  · rw [← setIntegral_eq_integral_of_forall_compl_eq_zero (f := fun x => q x^2) fun x h => sq_eq_zero_iff.2 (z x h).1, ← intervalIntegral.integral_of_le (by simp)]
    --> ⊢ 3 / 2 ≤ ∫ (x : ℝ) in 0..3, q x ^ 2
    have a x y z := intervalIntegral.integral_add_adjacent_intervals (μ := volume) (c.intervalIntegrable x y) (c.intervalIntegrable y z)
    --> a : ∀ (x y z : ℝ), (∫ (x : ℝ) in x..y, q x ^ 2) + ∫ (x : ℝ) in y..z, q x ^ 2 = ∫ (x : ℝ) in x..z, q x ^ 2
    have := intervalIntegral.integral_mono_on (μ := volume) (f := fun _ => 3/2) (g := fun x => q x^2 + q (x+1)^2 + q (x+2)^2) zero_le_one (by simp) (Continuous.intervalIntegrable (by fun_prop) ..) fun x ⟨_, _⟩ => by
      --> x : ℝ;  x✝ : x ∈ Set.Icc 0 1;  left✝ : 0 ≤ x;  right✝ : x ≤ 1
      --> ⊢ 3 / 2 ≤ q x ^ 2 + q (x + 1) ^ 2 + q (x + 2) ^ 2
      simp only [q, @eta0 (x-2) (by linarith), @eta0 (x+1-2) (by linarith), @eta1 (x+1) (by linarith), @eta1 (x+2) (by linarith), add_sub_cancel_right]; /-> ⊢ 3 / 2 ≤ (eta x - 0) ^ 2 + (1 - 0) ^ 2 + (1 - eta x) ^ 2 -/ linarith [sq_nonneg (eta x-1/2)]
    --> this : ∫ (u : ℝ) in 0..1, 3 / 2 ≤ ∫ (u : ℝ) in 0..1, q u ^ 2 + q (u + 1) ^ 2 + q (u + 2) ^ 2
    rw [intervalIntegral.integral_add, intervalIntegral.integral_add] at this
    --> this : ∫ (u : ℝ) in 0..1, 3 / 2 ≤ ((∫ (x : ℝ) in 0..1, q x ^ 2) + ∫ (x : ℝ) in 0..1, q (x + 1) ^ 2) + ∫ (x : ℝ) in 0..1, q (x + 2) ^ 2
    · simp only [intervalIntegral.integral_comp_add_right (q ·^2)] at this; norm_num [a] at this; /-> this : 3 / 2 ≤ ∫ (x : ℝ) in 0..3, q x ^ 2 -/ exact this
    --> this : ∫ (u : ℝ) in 0..1, 3 / 2 ≤ (∫ (x : ℝ) in 0..1, q x ^ 2 + q (x + 1) ^ 2) + ∫ (x : ℝ) in 0..1, q (x + 2) ^ 2
    --> ⊢ IntervalIntegrable (fun x => q x ^ 2) ℙ 0 1
    all_goals exact Continuous.intervalIntegrable (by fun_prop) ..
  --> ⊢ IB ℙ (fun x => deriv q x ^ 2) 4
  · have : ∫ x, deriv eta x + deriv eta (x-2) = 2 := by
      rw [← setIntegral_eq_integral_of_forall_compl_eq_zero fun x h => (z x h).2, ← intervalIntegral.integral_of_le (by simp),
        intervalIntegral.integral_eq_sub_of_hasDerivAt (fun x _ => (eta_d x).add ((eta_d _).comp_sub_const x 2)) (Continuous.intervalIntegrable (by fun_prop) ..)]
      --> ⊢ (eta + fun x => eta (x - 2)) 3 - (eta + fun x => eta (x - 2)) 0 = 2
      norm_num [eta0, eta1]
    refine ((IB.c ⟨.of_integral_ne_zero (by simp [this]), this.le⟩ zero_le_two).le (by norm_num)).mono (by fun_prop) (.of_forall fun x => ⟨sq_nonneg _, ?_⟩)
    --> x : ℝ  ⊢ deriv q x ^ 2 ≤ 2 * (deriv eta x + deriv eta (x - 2))
    rw [((eta_d x).fun_sub ((eta_d _).comp_sub_const x 2)).deriv]; /-> ⊢ (deriv eta x - deriv eta (x - 2)) ^ 2 ≤ 2 * (deriv eta x + deriv eta (x - 2)) -/ nlinarith only [eta2 x, eta2 (x-2)]
structure Park (a w : ℝ) (q : ℝ → ℝ) : Prop where
  s : ContDiff ℝ (⊤:ℕ∞) q
  one : ∫ x, q x^2 = 1
  le : ∀ x, q x^2 ≤ 2/(3*w)
  sup : ∀ x, q x ≠ 0 → a ≤ x ∧ x ≤ a+3*w
  kin : IB volume (fun x => deriv q x^2) (8/(3*w^2))
lemma exPark (a) {w} (hw : 0 < w) : ∃ q, Park a w q := by
  obtain ⟨q, s, n, l, z, k⟩ := bump0
  --> q : ℝ → ℝ;  s : ContDiff ℝ (↑⊤) q;  n : 3 / 2 ≤ ∫ (x : ℝ), q x ^ 2;  l : ∀ (x : ℝ), q x ^ 2 ≤ 1
  --> z : ∀ x ∉ Set.Ioc 0 3, q x = 0;  k : IB ℙ (fun x => deriv q x ^ 2) 4
  have e (f : ℝ → ℝ) : ∫ x, f ((x-a)/w)^2 = w * ∫ x, f x^2 := by
    rw [integral_sub_right_eq_self fun x => f (x/w)^2, Measure.integral_comp_div (f ·^2), abs_of_pos hw]; /-> ⊢ w • ∫ (y : ℝ), f y ^ 2 = w * ∫ (x : ℝ), f x ^ 2 -/ rfl
  have p : 0 < ∫ x, q x^2 := by linarith
  obtain ⟨c, hc⟩ : ∃ c : ℝ, c^2 = (w * ∫ x, q x^2)⁻¹ := ⟨_, sq_sqrt (by positivity)⟩
  have b : c^2 ≤ 2/(3*w) := by rw [hc]; field_simp; /-> ⊢ 3 ≤ (∫ (x : ℝ), q x ^ 2) * 2 -/ linarith
  refine ⟨fun x => c * q ((x-a)/w), by fun_prop, by simp only [mul_pow, integral_const_mul, e, hc]; field_simp, fun x => by grw [mul_pow, l, b, mul_one], fun x h => ?_, ?_⟩
  --> x : ℝ;  h : c * q ((x - a) / w) ≠ 0  ⊢ a ≤ x ∧ x ≤ a + 3 * w
  · obtain ⟨u, v⟩ := not_not.1 (mt (z _) (right_ne_zero_of_mul h))
    --> u : 0 < (x - a) / w;  v : (x - a) / w ≤ 3
    field_simp at u v; /-> u : 0 * w < x - a;  v : x - a ≤ w * 3 -/ constructor <;> linarith
  --> ⊢ IB ℙ (fun x => deriv (fun x => c * q ((x - a) / w)) x ^ 2) (8 / (3 * w ^ 2))
  · refine ((IB.c ⟨(k.1.comp_div hw.ne').comp_sub_right a, (e _).le⟩ (b := c^2/w^2) (by positivity)).le (by grw [k.2, b]; field_simp; norm_num)).eq fun x => ?_
    --> x : ℝ  ⊢ deriv (fun x => c * q ((x - a) / w)) x ^ 2 = c ^ 2 / w ^ 2 * deriv q ((x - a) / w) ^ 2
    erw [(((s.differentiable (by simp) _).hasDerivAt.comp x (((hasDerivAt_id' x).sub_const a).div_const w)).const_mul c).deriv]; /-> ⊢ (c * (deriv q ((x - a) / w) * (1 / w))) ^ 2 = c ^ 2 / w ^ 2 * deriv q ((x - a) / w) ^ 2 -/ ring

section IMS
variable {κ : Type} [Fintype κ] [DecidableEq κ]
def ph (b : Bool) : ℝ := if b then 0 else π/2
def JS (S : κ → Bool) (θ : κ → ℝ) := ∏ p, cos (θ p + ph (S p))
lemma JS_sum (θ θ' : κ → ℝ) : ∑ S, JS S θ * JS S θ' = ∏ p, cos (θ p - θ' p) := by
  simp only [JS, ← prod_mul_distrib]; rw [← Fintype.prod_sum fun p b => cos (θ p + ph b) * cos (θ' p + ph b)]; /-> ⊢ ∏ i, ∑ j, cos (θ i + ph j) * cos (θ' i + ph j) = ∏ p, cos (θ p - θ' p) -/ simp [ph, cos_add, cos_sub]
lemma JS_good (θ : κ → ℝ) (A : Finset κ) : ∑ S, JS S θ^2 * ∏ p ∈ A, (if S p then 1 else 0) = ∏ p ∈ A, cos (θ p)^2 := by
  simp only [JS, ← prod_pow, ← Fintype.prod_ite_mem A, ← prod_mul_distrib]
  --> ⊢ (∑ x, ∏ x_1, cos (θ x_1 + ph (x x_1)) ^ 2 * if x_1 ∈ A then if x x_1 = true then 1 else 0 else 1) = ∏ i, if i ∈ A then cos (θ i) ^ 2 else 1
  rw [← Fintype.prod_sum fun p b => cos (θ p + ph b)^2 * if p ∈ A then if b then 1 else 0 else 1]
  --> ⊢ (∏ i, ∑ j, cos (θ i + ph j) ^ 2 * if i ∈ A then if j = true then 1 else 0 else 1) = …
  congr! 1 with p; /-> p : κ;  a✝ : p ∈ univ  ⊢ (∑ j, cos (θ p + ph j) ^ 2 * if p ∈ A then if j = true then 1 else 0 else 1) = if p ∈ A then cos (θ p) ^ 2 else 1 -/ split_ifs <;> simp [ph, cos_add]
lemma JS_d {θ : ℝ → κ → ℝ} {d : κ → ℝ} (h : ∀ p, HasDerivAt (θ · p) (d p) 0) (S) : HasDerivAt (fun t => JS S (θ t)) (∑ p, d p * JS S (θ 0 + Pi.single p (π/2))) 0 := by
  refine (HasDerivAt.fun_finset_prod fun p _ => ((h p).add_const _).cos).congr_deriv (sum_congr rfl fun p hp => ?_)
  --> p : κ;  hp : p ∈ univ
  --> ⊢ (∏ j ∈ univ.erase p, cos (θ 0 j + ph (S j))) • (-sin (θ 0 p + ph (S p)) * d p) = …
  rw [JS, ← prod_erase_mul _ _ hp, mul_left_comm, smul_eq_mul]; congr 1
  --> ⊢ ∏ j ∈ univ.erase p, cos (θ 0 j + ph (S j)) = ∏ x ∈ univ.erase p, cos ((θ 0 + Pi.single p (π / 2)) x + ph (S x))
  · exact prod_congr rfl fun q hq => by simp [ne_of_mem_erase hq]
  --> ⊢ -sin (θ 0 p + ph (S p)) * d p = d p * cos ((θ 0 + Pi.single p (π / 2)) p + ph (S p))
  · simp [add_right_comm _ (π/2), cos_add_pi_div_two, mul_comm]
lemma JS_ims (θ d : κ → ℝ) (g g' : ℝ) : ∑ S, ((∑ p, d p * JS S (θ + Pi.single p (π/2))) * g + JS S θ * g')^2 = g'^2 + g^2 * ∑ p, d p^2 := by
  let t (p : Option κ) (q) := θ q + if p = some q then π/2 else 0
  let c (p : Option κ) := p.elim g' (d · * g)
  have o p q : ∑ S, JS S (t p) * JS S (t q) = if p = q then 1 else 0 := by
    rw [JS_sum]; split_ifs with h
    --> h : p = q  ⊢ ∏ p_1, cos (t p p_1 - t q p_1) = 1
    · simp [h]
    --> h : ¬p = q  ⊢ ∏ p_1, cos (t p p_1 - t q p_1) = 0
    obtain ⟨a, rfl | rfl⟩ : ∃ a, p = some a ∨ q = some a := by cases p <;> cases q <;> simp_all [exists_or]
    --> ⊢ ∏ p, cos (t (some a) p - t q p) = 0
    all_goals exact prod_eq_zero (mem_univ a) (by simp [t, h, Ne.symm h])
  trans ∑ S, (∑ p, c p * JS S (t p))^2
  --> ⊢ ∑ S, ((∑ p, d p * JS S (θ + Pi.single p (π / 2))) * g + JS S θ * g') ^ 2 = ∑ S, (∑ p, c p * JS S (t p)) ^ 2
  · have e p : t (some p) = θ + Pi.single p (π/2) := by ext; /-> ⊢ t (some p) x✝ = (θ + Pi.single p (π / 2)) x✝ -/ simp [t, Pi.single_apply, eq_comm]
    congr! 2; rw [Fintype.sum_option]; simp only [e]; simp [c, t, mul_right_comm _ g, ← sum_mul]; /-> x✝ : κ → Bool;  a✝ : x✝ ∈ univ  ⊢ (∑ p, d p * JS x✝ (θ + Pi.single p (π / 2))) * g + JS x✝ θ * g' = (g' * JS x✝ fun q => θ q) + (∑ i, d i * JS x✝ (θ + Pi.single i (π / 2))) * g -/ ring
  --> ⊢ ∑ S, (∑ p, c p * JS S (t p)) ^ 2 = g' ^ 2 + g ^ 2 * ∑ p, d p ^ 2
  · simp only [sq, sum_mul_sum, mul_mul_mul_comm (c _), sum_comm (γ := κ → Bool)]; simp only [← mul_sum, o]
    --> ⊢ (∑ x, ∑ x_1, c x * c x_1 * if x = x_1 then 1 else 0) = g' * g' + g * g * ∑ x, d x * d x
    simp [c, mul_sum]; congr! 1; /-> x✝ : κ;  a✝ : x✝ ∈ univ  ⊢ d x✝ * g * (d x✝ * g) = g * g * (d x✝ * d x✝) -/ ring
end IMS
end BL
end

/-! # The mixed trial state, and quadrature -/
noncomputable section
namespace BL
open MeasureTheory Real Filter Topology Finset ProbabilityTheory
lemma wd_ap {X} [MeasureSpace X] {p : X → ℝ} (h : ∫ x, p x^2 = 1) {s} (m : MeasurableSet s) : wd (p ·^2) s = .ofReal (∫ x in s, p x^2) := by
  rw [wd, withDensity_apply _ m, ofReal_integral_eq_lintegral_ofReal (f := fun x => p x^2) (Integrable.restrict (integrable_of_integral_eq_one h)) (.of_forall fun _ => sq_nonneg _)]
lemma wd_prob {X} [MeasureSpace X] {p : X → ℝ} (h : ∫ x, p x^2 = 1) : IsProbabilityMeasure (wd (p ·^2)) := ⟨by simp [wd_ap h, h]⟩
lemma wd_pi {κ X : Type} [Fintype κ] [MeasureSpace X] [SigmaFinite (volume : Measure X)] {p : κ → X → ℝ} (h : ∀ k, ∫ x, p k x^2 = 1) :
    ∫ x : κ → X, (∏ k, p k (x k))^2 = 1 ∧ Measure.pi (fun k => wd (p k ·^2)) = wd fun x : κ → X => (∏ k, p k (x k))^2 := by
  have e : ∫ x : κ → X, (∏ k, p k (x k))^2 = 1 := by simp [← prod_pow, integral_fintype_prod_volume_eq_prod (p · ·^2), h]
  have := fun k => wd_prob (h k)
  --> this : ∀ (k : κ), IsProbabilityMeasure (wd fun x => p k x ^ 2)
  refine ⟨e, Measure.pi_eq fun s m => ?_⟩
  --> s : κ → Set X;  m : ∀ (i : κ), MeasurableSet (s i)
  --> ⊢ (wd fun x => (∏ k, p k (x k)) ^ 2) (Set.univ.pi s) = ∏ i, (wd fun x => p i x ^ 2) (s i)
  rw [wd_ap e (.univ_pi m), volume_pi, Measure.restrict_pi_pi]
  --> ⊢ ENNReal.ofReal (∫ (x : κ → X), (∏ k, p k (x k)) ^ 2 ∂Measure.pi fun i => ℙ.restrict (s i)) = ∏ i, (wd fun x => p i x ^ 2) (s i)
  simp only [← prod_pow, integral_fintype_prod_eq_prod (p · ·^2), wd_ap (h _) (m _)]
  --> ⊢ ENNReal.ofReal (∏ i, ∫ (x : X) in s i, p i x ^ 2) = ∏ x, ENNReal.ofReal (∫ (x_1 : X) in s x, p x x_1 ^ 2)
  exact ENNReal.ofReal_prod_of_nonneg fun _ _ => by positivity
variable {ι : Type} [Fintype ι] [DecidableEq ι] {N : ℕ} {q : Fin 2 → ℝ → ℝ} {a w : R2}
def QQ (q : Fin 2 → ℝ → ℝ) (z : Fin N → R2) := ∏ i, ∏ k, q k (z i k)
def qm (q : Fin 2 → ℝ → ℝ) : Measure R2 := .pi fun k => wd (q k ·^2)
lemma qm_prob (h : ∀ k, Park (a k) (w k) (q k)) : IsProbabilityMeasure (qm q) := by
  have := fun k => wd_prob (h k).one; unfold qm; /-> this : ∀ (k : Fin 2), IsProbabilityMeasure (wd fun x => q k x ^ 2)  ⊢ IsProbabilityMeasure (Measure.pi fun k => wd fun x => q k x ^ 2) -/ infer_instance
lemma QQ_pi (h : ∀ k, Park (a k) (w k) (q k)) (N) : ∫ z, @QQ N q z^2 = 1 ∧ Measure.pi (fun _ : Fin N => qm q) = wd (QQ q ·^2) := by
  have := wd_pi fun k => (h k).one
  --> this : ∫ (x : Fin 2 → ℝ), (∏ k, q k (x k)) ^ 2 = 1 ∧ (Measure.pi fun k => wd fun x => q k x ^ 2) = wd fun x => (∏ k, q k (x k)) ^ 2
  rw [qm, this.2]; /-> ⊢ ∫ (z : Fin N → R2), QQ q z ^ 2 = 1 ∧ (Measure.pi fun x => wd fun x => (∏ k, q k (x k)) ^ 2) = wd fun x => QQ q x ^ 2 -/ exact wd_pi (p := fun _ (x : R2) => ∏ k, q k (x k)) fun _ => this.1
lemma QQ_s (h : ∀ k, Park (a k) (w k) (q k)) : ContDiff ℝ (⊤:ℕ∞) (@QQ N q) := contDiff_prod fun i _ => contDiff_prod fun k _ => (h k).s.comp (by fun_prop)
lemma QQ_k (h : ∀ k, Park (a k) (w k) (q k)) (e : Fin N × Fin 2) : IB volume (fun z => fderiv ℝ (QQ q) z (Pi.single e.1 (bv e.2))^2) (8/(3*w e.2^2)) := by
  let f p := if p = e then deriv (q e.2) else q p.2
  have d z : fderiv ℝ (QQ q) z (Pi.single e.1 (bv e.2)) = ∏ p, f p (z p.1 p.2) := fd_eq (QQ_s h) <| by
    --> z : Fin N → R2
    --> ⊢ HasDerivAt (fun t => QQ q (z + t • Pi.single e.1 (bv e.2))) (∏ p, f p (z p.1 p.2)) 0
    have k (p : Fin N × Fin 2) : (Pi.single e.1 (bv e.2) : Fin N → R2) p.1 p.2 = if p = e then 1 else 0 := by
      by_cases p.1 = e.1 <;> simp [*, bv, Pi.single_apply, Prod.ext_iff]
    simp only [QQ, ← Fintype.prod_prod_type', ← prod_erase_mul _ _ (mem_univ e), Pi.add_apply, Pi.smul_apply, k]
    --> ⊢ HasDerivAt (fun t => (∏ x ∈ univ.erase e, q x.2 (z x.1 x.2 + t • if x = e then 1 else 0)) * q e.2 (z e.1 e.2 + t • if True then 1 else 0)) ((∏ p ∈ univ.erase e, f p (z p.1 p.2)) * f e (z e.1 e.2)) 0
    convert! ((((h e.2).s.differentiable (by simp) _).hasDerivAt.comp_const_add (z e.1 e.2) 0).const_mul (∏ p ∈ univ.erase e, f p (z p.1 p.2))) using 1
    --> ⊢ … = fun y => … * q e.2 (z e.1 e.2 + y)
    · ext t; congr! 2 with p hp
      --> t : ℝ;  p : Fin N × Fin 2;  hp : p ∈ univ.erase e
      --> ⊢ q p.2 (z p.1 p.2 + t • if p = e then 1 else 0) = f p (z p.1 p.2)
      · simp [f, ne_of_mem_erase hp]
      --> t : ℝ  ⊢ (z e.1 e.2 + t • if True then 1 else 0) = z e.1 e.2 + t
      · simp
    --> ⊢ … * f e (z e.1 e.2) = (∏ p ∈ univ.erase e, f p (z p.1 p.2)) * deriv (q e.2) (z e.1 e.2 + 0)
    · simp [f]
  have k p : IB volume (f p ·^2) (if p = e then 8/(3*w e.2^2) else 1) := by dsimp only [f]; split_ifs; /-> h✝ : p = e  ⊢ IB ℙ (fun x => deriv (q e.2) x ^ 2) (8 / (3 * w e.2 ^ 2)) -/ exacts [(h _).kin, .one (h _).one]
  simp only [d, Fintype.prod_prod_type, ← prod_pow]
  --> ⊢ IB ℙ (fun z => ∏ x, ∏ x_1, f (x, x_1) (z x x_1) ^ 2) (8 / (3 * w e.2 ^ 2))
  refine ⟨.fintype_prod (f := fun i (x : R2) => ∏ j, f (i,j) (x j)^2) fun i => .fintype_prod fun j => (k (i,j)).1, ?_⟩
  --> ⊢ ∫ (x : Fin N → R2), (fun z => ∏ x, ∏ x_1, f (x, x_1) (z x x_1) ^ 2) x ≤ 8 / (3 * w e.2 ^ 2)
  rw [integral_fintype_prod_volume_eq_prod fun i (x : R2) => ∏ j, f (i,j) (x j)^2]
  --> ⊢ ∏ i, ∫ (x : R2), ∏ j, f (i, j) (x j) ^ 2 ≤ 8 / (3 * w e.2 ^ 2)
  simp only [fun i => integral_fintype_prod_volume_eq_prod fun j x => f (i,j) x^2, ← Fintype.prod_prod_type']
  --> ⊢ ∏ x, ∫ (x_1 : ℝ), f (x.1, x.2) x_1 ^ 2 ≤ 8 / (3 * w e.2 ^ 2)
  exact (prod_le_prod (fun _ _ => by positivity) fun p _ => (k p).2).trans (by simp)
abbrev Lb (N : ℕ) := Fin N × Fin 5 → Bool
abbrev good (S : Lb N) (i : Fin N) := ∀ m, S (i,m)
def gg (θ : Fin N × Fin 5 → ℝ) (i) := ∏ m, cos (θ (i,m))^2
lemma JS1 (θ : Fin N × Fin 5 → ℝ) : ∑ S, JS S θ^2 = 1 := by simpa using JS_good θ ∅
lemma JS2 (θ : Fin N × Fin 5 → ℝ) (A : Finset _) : ∑ S, JS S θ^2 * ∏ i ∈ A, (if good S i then 1 else 0) = ∏ i ∈ A, gg θ i := by
  have := JS_good θ (A ×ˢ univ)
  --> this : (∑ S, JS S θ ^ 2 * ∏ p ∈ A ×ˢ univ, if S p = true then 1 else 0) = ∏ p ∈ A ×ˢ univ, cos (θ p) ^ 2
  simp only [prod_product, Fintype.prod_boole] at this; /-> this : (∑ x, JS x θ ^ 2 * ∏ x_1 ∈ A, if ∀ (i : Fin 5), x (x_1, i) = true then 1 else 0) = ∏ x ∈ A, ∏ y, cos (θ (x, y)) ^ 2 -/ convert! this
variable (em : Fin N × Fin 2 ↪ ι)
def res (y : ι → ℝ) (i : Fin N) : R2 := fun k => y (em (i,k))
def mx (S : Lb N) (p : (ι → ℝ) × (Fin N → R2)) (i) := if good S i then res em p.1 i else p.2 i
def TS (S : Lb N) : (ι → ℝ) × (Fin N → R2) →ₗ[ℝ] (ι → ℝ) × (Fin N → R2) where
  toFun p := (Function.extend em (fun e => if good S e.1 then p.2 e.1 e.2 else p.1 (em e)) p.1, mx em S p)
  map_add' p p' := by
    --> ⊢ (Function.extend (⇑em) (fun e => if good S e.1 then (p + p').2 e.1 e.2 else (p + p').1 (em e)) (p + p').1, mx em S (p + p')) = (Function.extend (⇑em) (fun e => if good S e.1 then p.2 e.1 e.2 else p.1 (em e)) p.1, mx em S p) + (Function.extend (⇑em) (fun e => if good S e.1 then p'.2 e.1 e.2 else p'.1 (em e)) p'.1, mx em S p')
    ext e
    --> e : ι  ⊢ ….1 e = (… + …).1 e
    · simp [Function.extend]; split_ifs <;> rfl
    --> e : Fin N;  x✝ : Fin 2  ⊢ ….2 e x✝ = (… + …).2 e x✝
    · simp [mx]; /-> ⊢ (if good S e then res em (p.1 + p'.1) e else p.2 e + p'.2 e) x✝ = (if good S e then res em p.1 e else p.2 e) x✝ + (if good S e then res em p'.1 e else p'.2 e) x✝ -/ split_ifs <;> rfl
  map_smul' p p' := by
    --> ⊢ (Function.extend (⇑em) (fun e => if good S e.1 then (p • p').2 e.1 e.2 else (p • p').1 (em e)) (p • p').1, mx em S (p • p')) = (RingHom.id ℝ) p • (Function.extend (⇑em) (fun e => if good S e.1 then p'.2 e.1 e.2 else p'.1 (em e)) p'.1, mx em S p')
    ext e
    --> e : ι  ⊢ ….1 e = ((RingHom.id ℝ) p • …).1 e
    · simp [Function.extend]
    --> e : Fin N;  x✝ : Fin 2  ⊢ ….2 e x✝ = ((RingHom.id ℝ) p • …).2 e x✝
    · simp [mx]; /-> ⊢ (if good S e then res em (p • p'.1) e else p • p'.2 e) x✝ = p * (if good S e then res em p'.1 e else p'.2 e) x✝ -/ split_ifs <;> rfl
lemma TS_inv (S) : Function.Involutive (TS em S) := fun p => by
  --> ⊢ (TS em S) ((TS em S) p) = p
  ext e
  --> e : ι  ⊢ ((TS em S) ((TS em S) p)).1 e = p.1 e
  · by_cases h : ∃ a, em a = e
    --> h : ∃ a, em a = e
    · obtain ⟨e, rfl⟩ := h; simp [TS, mx, em.injective.extend_apply]; /-> e : Fin N × Fin 2  ⊢ (if good S e.1 then (if good S e.1 then res em p.1 e.1 else p.2 e.1) e.2 else if good S e.1 then p.2 e.1 e.2 else p.1 (em e)) = p.1 (em e) -/ split_ifs <;> rfl
    --> h : ¬∃ a, em a = e
    · simp [TS, Function.extend_apply' _ _ _ h]
  --> e : Fin N;  x✝ : Fin 2  ⊢ ((TS em S) ((TS em S) p)).2 e x✝ = p.2 e x✝
  · simp [TS, mx]; /-> ⊢ (if good S e then res em (Function.extend (⇑em) (fun e => if good S e.1 then p.2 e.1 e.2 else p.1 (em e)) p.1) e else if good S e then res em p.1 e else p.2 e) x✝ = p.2 e x✝ -/ split_ifs <;> simp [res, em.injective.extend_apply, *]
lemma TS_mp (S) : MeasurePreserving (TS em S) := ⟨(TS em S).continuous_of_finiteDimensional.measurable, by
  --> ⊢ Measure.map ⇑(TS em S) ℙ = ℙ
  have : (TS em S).det * (TS em S).det = 1 := by rw [← map_mul, show TS em S * TS em S = 1 from LinearMap.ext (TS_inv em S), map_one]
  have h1 : (volume : Measure R2).IsAddHaarMeasure := inferInstance
  have h2 : (volume : Measure (Fin N → R2)).IsAddHaarMeasure := Measure.pi.isAddHaarMeasure _
  have h3 : ((volume : Measure (ι → ℝ)).prod (volume : Measure (Fin N → R2))).IsAddHaarMeasure := Measure.prod.instIsAddHaarMeasure _ _
  rw [Measure.volume_eq_prod, Measure.map_linearMap_addHaar_eq_smul_addHaar _ (left_ne_zero_of_mul_eq_one this)]
  --> ⊢ ENNReal.ofReal |(LinearMap.det (TS em S))⁻¹| • ℙ.prod ℙ = ℙ.prod ℙ
  rcases mul_self_eq_one_iff.1 this with h | h <;> simp [h]⟩
lemma TS_v (S) (e : Fin N × Fin 2) : TS em S (0, Pi.single e.1 (bv e.2)) = if good S e.1 then (Pi.single (em e) 1, 0) else (0, Pi.single e.1 (bv e.2)) := by
  split_ifs with g <;> ext i
  any_goals (guard_hyp i : Fin N; by_cases h : i = e.1 <;> simp [TS, mx, h, g, res, ite_apply, bv, Pi.single_apply, Prod.ext_iff])
  --> g : good S e.1;  i : ι  ⊢ ((TS em S) (0, Pi.single e.1 (bv e.2))).1 i = (Pi.single (em e) 1, 0).1 i
  all_goals
    by_cases h : ∃ a, em a = i
    · obtain ⟨i, rfl⟩ := h; by_cases h : i.1 = e.1 <;> simp [TS, em.injective.extend_apply, h, g, bv, Pi.single_apply, Prod.ext_iff]
    · simp [TS, Function.extend_apply' _ _ _ h, Ne.symm (not_exists.1 h e)]
@[fun_prop] lemma mx_c (S) : Continuous (mx em S) := (TS em S).continuous_of_finiteDimensional.snd
def psi (G : (ι → ℝ) → ℝ) (q) (θ : (ι → ℝ) → Fin N × Fin 5 → ℝ) (S) (p : (ι → ℝ) × (Fin N → R2)) := JS S (θ p.1) * G p.1 * QQ q p.2
/-- The law of the displacements in the mixed trial state. -/
def nu (G q θ) := ∑ S, (wd (psi G q θ S ·^2)).map (mx em S)
def posn (R z : Fin N → R2) (i : Fin N) : Space := WithLp.toLp 2 (R i + z i)
lemma mp_int {X : Type} [MeasureSpace X] {T : X → X} (h : MeasurePreserving T) (i : T.Involutive) (f : X → ℝ) : ∫ x, f (T x) = ∫ x, f x :=
  h.integral_comp (MeasurableEquiv.ofInvolutive T i h.1).measurableEmbedding f
def Slice (E : ℝ) (R : Fin N → R2) (Dom : (Fin N → R2) → Prop) := ∀ φ : _ → ℝ, ContDiff ℝ (⊤:ℕ∞) φ → (∀ z, φ z ≠ 0 → Dom z) → Integrable (fun z => φ z^2 * coulomb (posn R z)) →
  E * ∫ z, φ z^2 ≤ 1/2 * (∫ z, ∑ e : Fin N × Fin 2, fderiv ℝ φ z (Pi.single e.1 (bv e.2))^2) + ∫ z, φ z^2 * coulomb (posn R z)
lemma slice {side E R} {Dom : _ → Prop} (cl : ∀ ψ, IsState N ψ → Function.support ψ ⊆ _root_.box N side → E ≤ energy coulomb ψ) (hb : ∀ z, Dom z → posn R z ∈ _root_.box N side)
    (hu : ∀ z z' (p : Equiv.Perm (Fin N)), (∀ i, (p i).1 % 4 = i.1 % 4) → Dom z → Dom z' → (∀ i, R (p i) + z (p i) = R i + z' i) → p = 1) : Slice E R Dom := fun φ s h I => by
  --> ⊢ E * ∫ (z : Fin N → R2), φ z ^ 2 ≤ (1 / 2 * ∫ (z : Fin N → R2), ∑ e, (fderiv ℝ φ z) (Pi.single e.1 (bv e.2)) ^ 2) + ∫ (z : Fin N → R2), φ z ^ 2 * coulomb (posn R z)
  let b (x : Fin N → Space) (i k) := x i k - R i k
  have e z : b (posn R z) = z := by ext; /-> x✝¹ : Fin N;  x✝ : Fin 2  ⊢ b (posn R z) x✝¹ x✝ = z x✝¹ x✝ -/ simp [b, posn]
  have e' x : posn R (b x) = x := by ext; /-> x✝ : Fin N;  i✝ : Fin 2  ⊢ (posn R (b x) x✝).ofLp i✝ = (x x✝).ofLp i✝ -/ simp [b, posn]
  have sb : ContDiff ℝ (⊤:ℕ∞) b := by fun_prop
  have m : MeasurePreserving (posn R) := volume_preserving_pi fun i => (PiLp.volume_preserving_toLp _).comp (measurePreserving_add_left volume (R i))
  have k : MeasurableEmbedding (posn R) := MeasurableEquiv.measurableEmbedding ⟨⟨posn R, b, e, e'⟩, m.1, sb.continuous.measurable⟩
  have := anti cl (s.comp sb) (fun x hx => e' x ▸ hb _ (h _ hx)) (fun x p hp h1 h2 => hu _ _ p hp (h _ h1) (h _ h2) fun i => by ext; /-> x : Fin N → Space;  p : Equiv.Perm (Fin N);  hp : ∀ (i : Fin N), ↑(p i) % 4 = ↑i % 4;  h1 : (φ ∘ b) x ≠ 0;  h2 : (φ ∘ b) (x ∘ ⇑p) ≠ 0;  i : Fin N;  x✝ : Fin 2  ⊢ (R (p i) + b x (p i)) x✝ = (R i + b (x ∘ ⇑p) i) x✝ -/ simp [b])
    ((m.integrable_comp_emb k).1 (by simpa [Function.comp_def, e, mul_comm] using I))
  --> this : E * ∫ (x : Fin N → Space), (φ ∘ b) x ^ 2 ≤ (1 / 2 * ∫ (x : Fin N → Space), kd (φ ∘ b) x) + ∫ (x : Fin N → Space), coulomb x * (φ ∘ b) x ^ 2
  simp only [← m.integral_comp k, Function.comp_apply, e, kd, mul_comm (coulomb _)] at this
  --> this : E * ∫ (x : Fin N → R2), φ x ^ 2 ∂ℙ ≤ 1 / 2 * ∫ (x : Fin N → R2), ∑ i, ∑ k, (fderiv ℝ (φ ∘ b) (posn R x)) (Pi.single i (EuclideanSpace.single k 1)) ^ 2 ∂ℙ + ∫ (x : Fin N → R2), φ x ^ 2 * coulomb (posn R x) ∂ℙ
  simp only [Fintype.sum_prod_type]; refine this.trans_eq (congrArg (fun t : ℝ => 1/2 * t + ∫ z, φ z^2 * coulomb (posn R z)) (integral_congr_ae (.of_forall fun z => sum_congr rfl fun i _ => sum_congr rfl fun j _ => congrArg (·^2) (Eq.symm ?_))))
  --> z : Fin N → R2;  i : Fin N;  x✝¹ : i ∈ univ;  j : Fin 2;  x✝ : j ∈ univ
  --> ⊢ (fderiv ℝ φ z) (Pi.single i (bv j)) = (fderiv ℝ (φ ∘ b) (posn R z)) (Pi.single i (EuclideanSpace.single j 1))
  refine (fd_eq (s.comp sb) ?_).symm
  --> ⊢ HasDerivAt (fun t => (φ ∘ b) (posn R z + t • Pi.single i (EuclideanSpace.single j 1))) ((fderiv ℝ φ z) (Pi.single i (bv j))) 0
  convert! fd_d s z _ using 2 with t; refine congrArg φ ?_; ext i' j'
  --> t : ℝ;  i' : Fin N;  j' : Fin 2
  --> ⊢ b (posn R z + t • Pi.single i (EuclideanSpace.single j 1)) i' j' = (z + t • Pi.single i (bv j)) i' j'
  by_cases h : i' = i <;> simp [b, posn, h, bv, Pi.single_apply]; /-> h : i' = i  ⊢ (R i j' + z i j' + if j' = j then t else 0) - R i j' = z i j' + if j' = j then t else 0 -/ ring
variable {G : (ι → ℝ) → ℝ} {θ : (ι → ℝ) → Fin N × Fin 5 → ℝ}
@[fun_prop] lemma JS_s (S : Lb N) {n} : ContDiff ℝ n (JS S) := contDiff_prod fun _ _ => by fun_prop
@[fun_prop] lemma JS_c (S : Lb N) : Continuous (JS S) := (JS_s S (n := 0)).continuous
lemma IB.prod {X Y : Type} [MeasureSpace X] [MeasureSpace Y] [SFinite (volume : Measure X)] [SFinite (volume : Measure Y)] {f : X → ℝ} {g : Y → ℝ} {a b}
    (h : IB volume f a) (k : IB volume (g ·^2) b) (p : 0 ≤ a) : IB volume (fun p : X × Y => f p.1 * g p.2^2) (a*b) :=
  ⟨h.1.mul_prod k.1, (integral_prod_mul f (g ·^2)).trans_le (mul_le_mul h.2 k.2 (by positivity) p)⟩
lemma JS_le (S : Lb N) (θ) : JS S θ^2 ≤ 1 := JS1 θ ▸ single_le_sum (fun S _ => sq_nonneg (JS S θ)) (mem_univ S)
theorem mixed {E R Dom} (sl : Slice E R Dom) (hq : ∀ k, Park (a k) (w k) (q k)) (sG : ContDiff ℝ (⊤:ℕ∞) G) (sθ : ContDiff ℝ (⊤:ℕ∞) θ) [IsProbabilityMeasure (wd (G ·^2))]
    (hD : ∀ S p, psi G q θ S p ≠ 0 → Dom (mx em S p)) {K I P : ℝ} (p0 : 0 ≤ P) (hK : IB volume (fun y => ∑ e, fderiv ℝ G y (Pi.single (em e) 1)^2) K)
    (d : _ → _ → _ → ℝ) (hd : ∀ y e p, HasDerivAt (fun t : ℝ => θ (y + t • Pi.single (em e) 1) p) (d y e p) 0) (hI : IB (wd (G ·^2)) (fun y => ∑ p, ∑ e, d y e p^2) I)
    (hP : ∀ i, IB (wd (G ·^2)) (fun y => 1 - gg (θ y) i) P) {V} (hV : IB (nu em G q θ) (fun z => coulomb (posn R z)) V) :
    E ≤ 1/2 * ((K + I) * 1 + ∑ e : Fin N × Fin 2, P * (8/(3*w e.2^2))) + V := by
  have sQ := QQ_s (N := N) hq; have mG := sG.continuous.measurable
  --> sQ : ContDiff ℝ (↑⊤) (QQ q);  mG : Measurable G
  have sp S : ContDiff ℝ (⊤:ℕ∞) (psi G q θ S) := by unfold psi; /-> ⊢ ContDiff ℝ ↑⊤ fun p => JS S (θ p.1) * G p.1 * QQ q p.2 -/ fun_prop
  have mp S := (sp S).continuous.measurable.pow_const 2
  --> mp : ∀ (S : Fin N × Fin 5 → Bool), Measurable fun x => psi G q θ S x ^ 2
  have n1 : ∫ p, ∑ S, psi G q θ S p^2 = 1 := by
    simp only [psi, mul_pow, ← sum_mul, JS1, one_mul]
    --> ⊢ ∫ (p : (ι → ℝ) × (Fin N → R2)), G p.1 ^ 2 * QQ q p.2 ^ 2 = 1
    rw [Measure.volume_eq_prod, integral_prod_mul (G ·^2) (QQ q ·^2), (QQ_pi hq N).1]
    --> ⊢ (∫ (x : ι → ℝ), G x ^ 2 ∂ℙ) * 1 = 1
    simpa using (wd_int (mG.pow_const 2) (fun _ => sq_nonneg _) fun _ => (1:ℝ)).symm
  let F S p := ∑ e : Fin N × Fin 2, fderiv ℝ (psi G q θ S) p (TS em S (0, Pi.single e.1 (bv e.2)))^2
  have mF S : Measurable (F S) := Finset.measurable_sum _ fun _ _ => (measurable_fderiv_apply_const ..).pow_const 2
  have F0 S p : 0 ≤ F S p := by positivity
  have k1 := hK.add (hI.wd mG)
  --> k1 : IB ℙ (fun x => ∑ e, (fderiv ℝ G x) (Pi.single (em e) 1) ^ 2 + G x ^ 2 * ∑ p, ∑ e, d x e p ^ 2) (K + I)
  have k2 := IB.prod (g := QQ q) k1 (.one (QQ_pi hq N).1) (le_trans (by positivity) k1.2)
  --> k2 : IB ℙ (fun p => (∑ e, (fderiv ℝ G p.1) (Pi.single (em e) 1) ^ 2 + G p.1 ^ 2 * ∑ p_1, ∑ e, d p.1 e p_1 ^ 2) * QQ q p.2 ^ 2) ((K + I) * 1)
  have k3 (e : Fin N × Fin 2) := IB.prod ((hP e.1).wd mG) (QQ_k hq e) p0
  --> k3 : ∀ (e : Fin N × Fin 2), IB ℙ (fun p => G p.1 ^ 2 * (1 - gg (θ p.1) e.1) * (fderiv ℝ (QQ q) p.2) (Pi.single e.1 (bv e.2)) ^ 2) (P * (8 / (3 * w e.2 ^ 2)))
  have k4 := IB.sum univ k3
  --> k4 : IB ℙ (fun x => ∑ i, G x.1 ^ 2 * (1 - gg (θ x.1) i.1) * (fderiv ℝ (QQ q) x.2) (Pi.single i.1 (bv i.2)) ^ 2) (∑ i, P * (8 / (3 * w i.2 ^ 2)))
  have kin := (k2.add k4).mono
    (g := fun p => ∑ S, F S p) (Finset.measurable_sum _ fun S _ => mF S) <| .of_forall fun p => ⟨sum_nonneg fun S _ => F0 S p, by
      --> p : (ι → ℝ) × (Fin N → R2)
      --> ⊢ ∑ S, F S p ≤ (∑ e, (fderiv ℝ G p.1) (Pi.single (em e) 1) ^ 2 + G p.1 ^ 2 * ∑ p_1, ∑ e, d p.1 e p_1 ^ 2) * QQ q p.2 ^ 2 + ∑ i, G p.1 ^ 2 * (1 - gg (θ p.1) i.1) * (fderiv ℝ (QQ q) p.2) (Pi.single i.1 (bv i.2)) ^ 2
      obtain ⟨y, z⟩ := p
      --> y : ι → ℝ;  z : Fin N → R2
      --> ⊢ ∑ S, F S (y, z) ≤ (∑ e, (fderiv ℝ G (y, z).1) (Pi.single (em e) 1) ^ 2 + G (y, z).1 ^ 2 * ∑ p, ∑ e, d (y, z).1 e p ^ 2) * QQ q (y, z).2 ^ 2 + ∑ i, G (y, z).1 ^ 2 * (1 - gg (θ (y, z).1) i.1) * (fderiv ℝ (QQ q) (y, z).2) (Pi.single i.1 (bv i.2)) ^ 2
      dsimp only; rw [sum_comm (f := fun p e => d y e p^2), mul_sum]
      --> ⊢ ∑ S, F S (y, z) ≤ (∑ e, (fderiv ℝ G y) (Pi.single (em e) 1) ^ 2 + ∑ i, G y ^ 2 * ∑ x, d y i x ^ 2) * QQ q z ^ 2 + ∑ i, G y ^ 2 * (1 - gg (θ y) i.1) * (fderiv ℝ (QQ q) z) (Pi.single i.1 (bv i.2)) ^ 2
      simp only [F, ← sum_add_distrib, sum_mul _ _ (QQ q z^2)]; rw [sum_comm]
      --> ⊢ ∑ y_1, ∑ x, (fderiv ℝ (psi G q θ x) (y, z)) ((TS em x) (0, Pi.single y_1.1 (bv y_1.2))) ^ 2 ≤ ∑ x, (((fderiv ℝ G y) (Pi.single (em x) 1) ^ 2 + G y ^ 2 * ∑ x_1, d y x x_1 ^ 2) * QQ q z ^ 2 + G y ^ 2 * (1 - gg (θ y) x.1) * (fderiv ℝ (QQ q) z) (Pi.single x.1 (bv x.2)) ^ 2)
      refine sum_le_sum fun e _ => ?_
      --> e : Fin N × Fin 2;  x✝ : e ∈ univ
      --> ⊢ ∑ x, (fderiv ℝ (psi G q θ x) (y, z)) ((TS em x) (0, Pi.single e.1 (bv e.2))) ^ 2 ≤ ((fderiv ℝ G y) (Pi.single (em e) 1) ^ 2 + G y ^ 2 * ∑ x, d y e x ^ 2) * QQ q z ^ 2 + G y ^ 2 * (1 - gg (θ y) e.1) * (fderiv ℝ (QQ q) z) (Pi.single e.1 (bv e.2)) ^ 2
      have := JS2 (θ y) {e.1}; simp only [prod_singleton] at this
      --> this : (∑ x, JS x (θ y) ^ 2 * if good x e.1 then 1 else 0) = gg (θ y) e.1
      rw [← JS_ims (θ y), show 1 - gg (θ y) e.1 = _ from congr($(JS1 (θ y)) - $this).symm, ← sum_sub_distrib, mul_sum, sum_mul, sum_mul, ← sum_add_distrib]
      --> ⊢ … ≤ ∑ x, (((∑ p, d y e p * JS x (θ y + Pi.single p (π / 2))) * G y + JS x (θ y) * (fderiv ℝ G y) (Pi.single (em e) 1)) ^ 2 * QQ q z ^ 2 + G y ^ 2 * (JS x (θ y) ^ 2 - JS x (θ y) ^ 2 * if good x e.1 then 1 else 0) * …)
      refine sum_le_sum fun S _ => ?_
      --> S : Fin N × Fin 5 → Bool;  x✝ : S ∈ univ
      --> ⊢ (fderiv ℝ (psi G q θ S) (y, z)) ((TS em S) (0, Pi.single e.1 (bv e.2))) ^ 2 ≤ ((∑ p, d y e p * JS S (θ y + Pi.single p (π / 2))) * G y + JS S (θ y) * (fderiv ℝ G y) (Pi.single (em e) 1)) ^ 2 * QQ q z ^ 2 + G y ^ 2 * (JS S (θ y) ^ 2 - JS S (θ y) ^ 2 * if good S e.1 then 1 else 0) * …
      rw [TS_v]; split_ifs
      --> h✝ : good S e.1
      --> ⊢ (fderiv ℝ (psi G q θ S) (y, z)) (Pi.single (em e) 1, 0) ^ 2 ≤ … + G y ^ 2 * (JS S (θ y) ^ 2 - JS S (θ y) ^ 2 * 1) * …
      · rw [fd_eq (sp S) (x := (y,z)) (v := (Pi.single (em e) 1, 0)) (((JS_d (θ := fun t => θ (y + t • Pi.single (em e) 1)) (hd y e) S).fun_mul (fd_d sG y (Pi.single (em e) 1))).mul_const (QQ q z) |>.congr_of_eventuallyEq (.of_forall (by simp [psi])))]; /-> ⊢ (((∑ p, d y e p * JS S (θ (y + 0 • Pi.single (em e) 1) + Pi.single p (π / 2))) * G (y + 0 • Pi.single (em e) 1) + JS S (θ (y + 0 • Pi.single (em e) 1)) * (fderiv ℝ G y) (Pi.single (em e) 1)) * QQ q z) ^ 2 ≤ … -/ simp [mul_pow]
      --> h✝ : ¬good S e.1
      --> ⊢ (fderiv ℝ (psi G q θ S) (y, z)) (0, Pi.single e.1 (bv e.2)) ^ 2 ≤ … + G y ^ 2 * (JS S (θ y) ^ 2 - JS S (θ y) ^ 2 * 0) * …
      · rw [fd_eq (sp S) (x := (y,z)) (v := (0, Pi.single e.1 (bv e.2))) ((fd_d sQ z (Pi.single e.1 (bv e.2))).const_mul (JS S (θ y) * G y) |>.congr_of_eventuallyEq (.of_forall (by simp [psi])))]
        --> ⊢ (JS S (θ y) * G y * …) ^ 2 ≤ ((∑ p, d y e p * JS S (θ y + Pi.single p (π / 2))) * G y + JS S (θ y) * (fderiv ℝ G y) (Pi.single (em e) 1)) ^ 2 * QQ q z ^ 2 + G y ^ 2 * (JS S (θ y) ^ 2 - JS S (θ y) ^ 2 * 0) * (fderiv ℝ (QQ q) z) (Pi.single e.1 (bv e.2)) ^ 2
        exact le_add_of_nonneg_of_le (by positivity) (by linarith only)⟩
  --> kin : IB ℙ (fun p => ∑ S, F S p) ((K + I) * 1 + ∑ i, P * (8 / (3 * w i.2 ^ 2)))
  have I1 S := ((IB.one n1).mono (mp S) (.of_forall fun p => ⟨sq_nonneg _, single_le_sum (fun S _ => sq_nonneg (psi G q θ S p)) (mem_univ S)⟩)).1
  --> I1 : ∀ (S : Fin N × Fin 5 → Bool), Integrable (fun x => psi G q θ S x ^ 2) ℙ
  have I2 S := (kin.mono (mF S) (.of_forall fun p => ⟨F0 _ _, single_le_sum (fun S _ => F0 S p) (mem_univ S)⟩)).1
  --> I2 : ∀ (S : Fin N × Fin 5 → Bool), Integrable (F S) ℙ
  have I3 S := integrable_finset_sum_measure.1 hV.1 S (mem_univ S)
  --> I3 : ∀ (S : Fin N × Fin 5 → Bool), Integrable (fun z => coulomb (posn R z)) (Measure.map (mx em S) (wd fun x => psi G q θ S x ^ 2))
  have one S : E * ∫ p, psi G q θ S p^2 ≤ 1/2 * (∫ p, F S p) + ∫ z, coulomb (posn R z) ∂(wd (psi G q θ S ·^2)).map (mx em S) := by
    have i3 := I3 S
    --> i3 : Integrable (fun z => coulomb (posn R z)) (Measure.map (mx em S) (wd fun x => psi G q θ S x ^ 2))
    rw [integral_map (by fun_prop) i3.1, wd_int (mp S) fun _ => sq_nonneg _]
    --> ⊢ … ≤ … + ∫ (x : (ι → ℝ) × (Fin N → R2)), psi G q θ S x ^ 2 • coulomb (posn R (mx em S x))
    have t {f : (ι → ℝ) × (Fin N → R2) → ℝ} (h : Integrable f) : Integrable (fun p => f (TS em S p)) (volume.prod volume) := (TS_mp em S).integrable_comp_of_integrable h
    have e {f : (ι → ℝ) × (Fin N → R2) → ℝ} (h : Integrable f) : ∫ p, f p = ∫ y, ∫ z, f (TS em S (y,z)) := (mp_int (TS_mp em S) (TS_inv em S) f).symm.trans (integral_prod _ (t h))
    replace i3 : Integrable fun p => psi G q θ S p^2 * coulomb (posn R (mx em S p)) := wd_I (mp S) (fun _ => sq_nonneg _) (i3.comp_measurable (by fun_prop))
    have m p : mx em S (TS em S p) = p.2 := congr($(TS_inv em S p).2)
    simp only [smul_eq_mul]; rw [e (I1 S), e (I2 S), e i3]
    --> ⊢ E * ∫ (y : ι → ℝ) (z : Fin N → R2), psi G q θ S ((TS em S) (y, z)) ^ 2 ≤ (1 / 2 * ∫ (y : ι → ℝ) (z : Fin N → R2), F S ((TS em S) (y, z))) + ∫ (y : ι → ℝ) (z : Fin N → R2), psi G q θ S ((TS em S) (y, z)) ^ 2 * coulomb (posn R (mx em S ((TS em S) (y, z))))
    rw [← integral_const_mul, ← integral_const_mul, ← integral_add ((t (I2 S)).integral_prod_left.const_mul _) (t i3).integral_prod_left]
    --> ⊢ ∫ (a : ι → ℝ), E * ∫ (z : Fin N → R2), psi G q θ S ((TS em S) (a, z)) ^ 2 ≤ ∫ (a : ι → ℝ), (1 / 2 * ∫ (y : Fin N → R2), F S ((TS em S) (a, y))) + ∫ (y : Fin N → R2), psi G q θ S ((TS em S) (a, y)) ^ 2 * coulomb (posn R (mx em S ((TS em S) (a, y))))
    refine integral_mono_ae ((t (I1 S)).integral_prod_left.const_mul _) (((t (I2 S)).integral_prod_left.const_mul _).add (t i3).integral_prod_left) ((t i3).prod_right_ae.mono fun y hy => ?_)
    --> y : ι → ℝ
    --> hy : Integrable (fun y_1 => psi G q θ S ((TS em S) (y, y_1)) ^ 2 * coulomb (posn R (mx em S ((TS em S) (y, y_1))))) ℙ
    --> ⊢ (fun a => …) y ≤ (fun a => …) y
    simp only [m] at hy ⊢
    --> hy : Integrable (fun y_1 => psi G q θ S ((TS em S) (y, y_1)) ^ 2 * coulomb (posn R y_1)) ℙ
    --> ⊢ E * ∫ (z : Fin N → R2), psi G q θ S ((TS em S) (y, z)) ^ 2 ≤ (1 / 2 * ∫ (y_1 : Fin N → R2), F S ((TS em S) (y, y_1))) + ∫ (y_1 : Fin N → R2), psi G q θ S ((TS em S) (y, y_1)) ^ 2 * coulomb (posn R y_1)
    have s : ContDiff ℝ (⊤:ℕ∞) fun z => psi G q θ S (TS em S (y,z)) := (sp S).comp ((TS em S).toContinuousLinearMap.contDiff.comp (contDiff_prodMk_right y))
    have d z v : fderiv ℝ (fun z => psi G q θ S (TS em S (y,z))) z v = fderiv ℝ (psi G q θ S) (TS em S (y,z)) (TS em S (0,v)) := fd_eq s <| by
      --> z v : Fin N → R2
      --> ⊢ HasDerivAt (fun t => psi G q θ S ((TS em S) (y, z + t • v))) ((fderiv ℝ (psi G q θ S) ((TS em S) (y, z))) ((TS em S) (0, v))) 0
      have := fd_d (sp S) (TS em S (y,z)) (TS em S (0,v))
      --> this : HasDerivAt (fun t => psi G q θ S ((TS em S) (y, z) + t • (TS em S) (0, v))) ((fderiv ℝ (psi G q θ S) ((TS em S) (y, z))) ((TS em S) (0, v))) 0
      simpa only [← map_smul, ← map_add, Prod.smul_mk, Prod.mk_add_mk, smul_zero, add_zero] using this
    simpa only [d, F] using sl _ s (fun z h => by simpa only [m] using hD _ _ h) hy
  have := sum_le_sum fun S (_ : S ∈ univ) => one S
  --> this : ∑ i, E * ∫ (p : (ι → ℝ) × (Fin N → R2)), psi G q θ i p ^ 2 ≤ ∑ i, ((1 / 2 * ∫ (p : (ι → ℝ) × (Fin N → R2)), F i p) + ∫ (z : Fin N → R2), coulomb (posn R z) ∂Measure.map (mx em i) (wd fun x => psi G q θ i x ^ 2))
  rw [sum_add_distrib, ← mul_sum, ← mul_sum, ← integral_finset_sum _ fun S _ => I1 S, ← integral_finset_sum _ fun S _ => I2 S, ← integral_finset_sum_measure fun S _ => I3 S, n1, ← nu] at this
  --> this : E * 1 ≤ (1 / 2 * ∫ (a : (ι → ℝ) × (Fin N → R2)), ∑ i, F i a) + ∫ (a : Fin N → R2), coulomb (posn R a) ∂nu em G q θ
  linarith only [this, kin.2, hV.2]

def lerp (g a b : ℝ) := (1-g)*a + g*b
def Ker (μ : Measure R2) (h : R2 → ℝ) (g g' : ℝ) (y y' : R2) :=
  lerp g (lerp g' (∫ z', ∫ z, h (z-z') ∂μ ∂μ) (∫ z, h (z-y') ∂μ)) (lerp g' (∫ z, h (y-z) ∂μ) (h (y-y')))
lemma nu_int (hq : ∀ k, Park (a k) (w k) (q k)) (sG : Continuous G) (sθ : Continuous θ) [IsProbabilityMeasure (wd (G ·^2))] {h : R2 → ℝ} (c : Continuous h) (b : ∀ x, |h x| ≤ 1) {i j} (n : i ≠ j) :
    Integrable (fun y => Ker (qm q) h (gg (θ y) i) (gg (θ y) j) (res em y i) (res em y j)) (wd (G ·^2)) ∧
    ∫ z, h (z i - z j) ∂nu em G q θ = ∫ y, Ker (qm q) h (gg (θ y) i) (gg (θ y) j) (res em y i) (res em y j) ∂wd (G ·^2) := by
  have := qm_prob hq; have sQ := (QQ_s (N := N) hq).continuous
  --> this : IsProbabilityMeasure (qm q);  sQ : Continuous (QQ q)
  have bi {X : Type} [MeasurableSpace X] {μ : Measure X} [IsFiniteMeasure μ] {f : X → R2} (m : Measurable f) : Integrable (fun x => h (f x)) μ :=
    .of_bound (c.measurable.comp m).aestronglyMeasurable 1 (.of_forall fun _ => b _)
  set μ := Measure.pi fun _ : Fin N => qm q with hμ
  have e : (wd (G ·^2)).prod μ = wd fun p : _ × _ => (G p.1 * QQ q p.2)^2 := by
    rw [hμ, (QQ_pi hq N).2, wd, wd, prod_withDensity (by fun_prop) (by fun_prop)]; simp only [wd, mul_pow, ENNReal.ofReal_mul (sq_nonneg _)]; /-> ⊢ ((ℙ.prod ℙ).withDensity fun z => ENNReal.ofReal (G z.1 ^ 2) * ENNReal.ofReal (QQ q z.2 ^ 2)) = ℙ.withDensity fun x => ENNReal.ofReal (G x.1 ^ 2) * ENNReal.ofReal (QQ q x.2 ^ 2) -/ rfl
  --> e : (wd fun x => G x ^ 2).prod μ = wd fun p => (G p.1 * QQ q p.2) ^ 2
  have fin S : IsFiniteMeasure (wd (psi G q θ S ·^2)) := isFiniteMeasure_of_le ((wd (G ·^2)).prod μ) <| e ▸ withDensity_mono (.of_forall fun p =>
    ENNReal.ofReal_le_ofReal (by simp only [psi, mul_pow]; /-> S : Fin N × Fin 5 → Bool;  p : (ι → ℝ) × (Fin N → R2)  ⊢ JS S (θ p.1) ^ 2 * G p.1 ^ 2 * QQ q p.2 ^ 2 ≤ G p.1 ^ 2 * QQ q p.2 ^ 2 -/ grw [JS_le, one_mul]))
  have I S : Integrable (fun p => JS S (θ p.1)^2 * h (mx em S p i - mx em S p j)) ((wd (G ·^2)).prod μ) :=
    (bi (by fun_prop)).bdd_mul (c := 1) (by fun_prop) (.of_forall fun _ => (abs_sq _).trans_le (JS_le ..))
  have k y : Ker (qm q) h (gg (θ y) i) (gg (θ y) j) (res em y i) (res em y j) = ∑ S, ∫ z, JS S (θ y)^2 * h (mx em S (y,z) i - mx em S (y,z) j) ∂μ := by
    have k S : ∫ z, h (mx em S (y,z) i - mx em S (y,z) j) ∂μ = Ker (qm q) h (if good S i then 1 else 0) (if good S j then 1 else 0) (res em y i) (res em y j) := by
      have m i : μ.map (· i) = qm q := (measurePreserving_eval _ i).2
      unfold mx; split_ifs <;> simp [Ker, lerp]
      --> h✝¹ : good S i;  h✝ : ¬good S j
      --> ⊢ ∫ (z : Fin N → R2), h (res em y i - z j) ∂μ = ∫ (z : R2), h (res em y i - z) ∂qm q
      · rw [← m j, integral_map (measurable_pi_apply j).aemeasurable (by fun_prop)]
      --> h✝¹ : ¬good S i;  h✝ : good S j
      --> ⊢ ∫ (z : Fin N → R2), h (z i - res em y j) ∂μ = ∫ (z : R2), h (z - res em y j) ∂qm q
      · rw [← m i, integral_map (measurable_pi_apply i).aemeasurable (by fun_prop)]
      --> h✝¹ : ¬good S i;  h✝ : ¬good S j
      --> ⊢ ∫ (z : Fin N → R2), h (z i - z j) ∂μ = ∫ (z' : R2), ∫ (z : R2), h (z - z') ∂qm q ∂qm q
      · have : μ.map (fun z => (z i, z j)) = (μ.map (· i)).prod (μ.map (· j)) :=
          (indepFun_iff_map_prod_eq_prod_map_map (measurable_pi_apply i).aemeasurable (measurable_pi_apply j).aemeasurable).1 ((iIndepFun_pi (X := fun _ (x : R2) => x) (by fun_prop)).indepFun n)
        rw [m, m] at this
        --> this : Measure.map (fun z => (z i, z j)) μ = (qm q).prod (qm q)
        rw [← integral_prod_symm (fun p : R2 × R2 => h (p.1-p.2)) (bi (by fun_prop)), ← this, integral_map (by fun_prop) (by fun_prop)]
    simp only [integral_const_mul, k, Ker]
    generalize ∫ z', ∫ z, h (z-z') ∂qm q ∂qm q = A; generalize ∫ z, h (z-res em y j) ∂qm q = B; generalize ∫ z, h (res em y i-z) ∂qm q = C; generalize h _ = D
    --> A B C D : ℝ
    --> ⊢ lerp (gg (θ y) i) (lerp (gg (θ y) j) A B) (lerp (gg (θ y) j) C D) = ∑ x, JS x (θ y) ^ 2 * lerp (if good x i then 1 else 0) (lerp (if good x j then 1 else 0) A B) (lerp (if good x j then 1 else 0) C D)
    trans 1 * A + (∏ i ∈ {i}, gg (θ y) i) * (C-A) + (∏ i ∈ {j}, gg (θ y) i) * (B-A) + (∏ i ∈ {i,j}, gg (θ y) i) * (A-B-C+D)
    --> ⊢ … = 1 * A + (∏ i ∈ {i}, gg (θ y) i) * (C - A) + (∏ i ∈ {j}, gg (θ y) i) * (B - A) + (∏ i ∈ {i, j}, gg (θ y) i) * (A - B - C + D)
    · simp [lerp, n]; /-> ⊢ (1 - gg (θ y) i) * ((1 - gg (θ y) j) * A + gg (θ y) j * B) + gg (θ y) i * ((1 - gg (θ y) j) * C + gg (θ y) j * D) = A + gg (θ y) i * (C - A) + gg (θ y) j * (B - A) + gg (θ y) i * gg (θ y) j * (A - B - C + D) -/ ring
    --> ⊢ 1 * A + (∏ i ∈ {i}, gg (θ y) i) * (C - A) + (∏ i ∈ {j}, gg (θ y) i) * (B - A) + (∏ i ∈ {i, j}, gg (θ y) i) * (A - B - C + D) = …
    rw [← congr($(JS1 (θ y)) * A), ← JS2, ← JS2, ← JS2]; simp only [sum_mul, ← sum_add_distrib, prod_pair n, prod_singleton, lerp]; congr! 1; /-> x✝ : Fin N × Fin 5 → Bool;  a✝ : x✝ ∈ univ  ⊢ (long) -/ ring
  simp only [k]
  --> ⊢ Integrable (fun y => ∑ S, ∫ (z : Fin N → R2), JS S (θ y) ^ 2 * h (mx em S (y, z) i - mx em S (y, z) j) ∂μ) (wd fun x => G x ^ 2) ∧ … = ∫ (y : ι → ℝ), ∑ S, ∫ (z : Fin N → R2), JS S (θ y) ^ 2 * h (mx em S (y, z) i - mx em S (y, z) j) ∂μ ∂wd fun x => G x ^ 2
  refine ⟨integrable_finset_sum _ fun S _ => (I S).integral_prod_left, ?_⟩
  --> ⊢ ∫ (z : Fin N → R2), h (z i - z j) ∂nu em G q θ = ∫ (y : ι → ℝ), ∑ S, ∫ (z : Fin N → R2), JS S (θ y) ^ 2 * h (mx em S (y, z) i - mx em S (y, z) j) ∂μ ∂wd fun x => G x ^ 2
  rw [nu, integral_finset_sum_measure fun S _ => bi (by fun_prop), integral_finset_sum _ fun S _ => (I S).integral_prod_left]
  --> ⊢ ∑ i_1, ∫ (a : Fin N → R2), h (a i - a j) ∂Measure.map (mx em i_1) (wd fun x => psi G q θ i_1 x ^ 2) = ∑ i_1, ∫ (a : ι → ℝ), ∫ (y : Fin N → R2), JS i_1 (θ (a, y).1) ^ 2 * h (mx em i_1 (a, y) i - mx em i_1 (a, y) j) ∂μ ∂wd fun x => G x ^ 2
  refine sum_congr rfl fun S _ => Eq.trans ?_ (integral_prod _ (I S))
  --> S : Fin N × Fin 5 → Bool;  x✝ : S ∈ univ
  --> ⊢ ∫ (a : Fin N → R2), h (a i - a j) ∂Measure.map (mx em S) (wd fun x => psi G q θ S x ^ 2) = ∫ (z : (ι → ℝ) × (Fin N → R2)), JS S (θ z.1) ^ 2 * h (mx em S z i - mx em S z j) ∂(wd fun x => G x ^ 2).prod μ
  rw [integral_map (by fun_prop) (by fun_prop), e, wd_int (by unfold psi; fun_prop) fun _ => sq_nonneg _, wd_int (by fun_prop) fun _ => sq_nonneg _]
  --> ⊢ ∫ (x : (ι → ℝ) × (Fin N → R2)), psi G q θ S x ^ 2 • h (mx em S x i - mx em S x j) = ∫ (x : (ι → ℝ) × (Fin N → R2)), (G x.1 * QQ q x.2) ^ 2 • (JS S (θ x.1) ^ 2 * h (mx em S x i - mx em S x j))
  congr! 2; simp [psi]; /-> x✝ : (ι → ℝ) × (Fin N → R2)  ⊢ (JS S (θ x✝.1) * G x✝.1 * QQ q x✝.2) ^ 2 * h (mx em S x✝ i - mx em S x✝ j) = (G x✝.1 * QQ q x✝.2) ^ 2 * (JS S (θ x✝.1) ^ 2 * h (mx em S x✝ i - mx em S x✝ j)) -/ ring
lemma Ker_lo {μ h} {g g' : ℝ} (b : ∀ x, 0 ≤ h x) (a : 0 ≤ g ∧ 0 ≤ 1-g) (a' : 0 ≤ g' ∧ 0 ≤ 1-g') (y y') : g*g' * h (y-y') ≤ Ker μ h g g' y y' := by
  have k (f : R2 → R2) : 0 ≤ ∫ z, h (f z) ∂μ := integral_nonneg fun _ => b _
  obtain ⟨_, _⟩ := a; obtain ⟨_, _⟩ := a'
  --> left✝¹ : 0 ≤ g;  right✝¹ : 0 ≤ 1 - g;  left✝ : 0 ≤ g';  right✝ : 0 ≤ 1 - g'
  unfold Ker lerp; /-> ⊢ g * g' * h (y - y') ≤ (1 - g) * ((1 - g') * ∫ (z' : R2), ∫ (z : R2), h (z - z') ∂μ ∂μ + g' * ∫ (z : R2), h (z - y') ∂μ) + g * ((1 - g') * ∫ (z : R2), h (y - z) ∂μ + g' * h (y - y')) -/ linear_combination (1-g)*g' * k (· - y') + g*(1-g') * k (y - ·) + (1-g)*(1-g') * integral_nonneg (μ := μ) (f := fun z' => ∫ z, h (z-z') ∂μ) (fun z => k (· - z))
lemma Ker_hi {μ h} [IsProbabilityMeasure μ] {g g' B B' : ℝ} {Al : R2 → Prop} (b : ∀ x, 0 ≤ h x) (a : 0 ≤ g ∧ 0 ≤ 1-g) (a' : 0 ≤ g' ∧ 0 ≤ 1-g') {y y'} (hy : g ≠ 0 → Al y) (hy' : g' ≠ 0 → Al y')
    (ae : ∀ᵐ z ∂μ, Al z) (hB : ∀ y, Al y → ∫ z, h (z-y) ∂μ ≤ B) (hB' : ∀ y, Al y → ∫ z, h (y-z) ∂μ ≤ B') (B0 : 0 ≤ B) (B1 : 0 ≤ B') : Ker μ h g g' y y' ≤ h (y-y') + B*(1-g) + B'*(1-g') := by
  obtain ⟨_, a⟩ := a; obtain ⟨_, a'⟩ := a'
  --> left✝¹ : 0 ≤ g;  a : 0 ≤ 1 - g;  left✝ : 0 ≤ g';  a' : 0 ≤ 1 - g'
  have k {g a b : ℝ} (p : 0 ≤ g) (h : g ≠ 0 → a ≤ b) : g*a ≤ g*b := by by_cases e : g = 0; simp [e]; /-> e : ¬g = 0 -/ grw [h e]
  have := integral_mono_of_nonneg (.of_forall fun z => integral_nonneg fun _ => b _) (integrable_const B) (ae.mono hB)
  --> this : ∫ (a : R2), ∫ (x : R2), h (x - a) ∂μ ∂μ ≤ ∫ (a : R2), B ∂μ
  simp at this
  --> this : ∫ (a : R2), ∫ (x : R2), h (x - a) ∂μ ∂μ ≤ B
  unfold Ker lerp; /-> ⊢ (1 - g) * ((1 - g') * ∫ (z' : R2), ∫ (z : R2), h (z - z') ∂μ ∂μ + g' * ∫ (z : R2), h (z - y') ∂μ) + g * ((1 - g') * ∫ (z : R2), h (y - z) ∂μ + g' * h (y - y')) ≤ … -/ linear_combination (1-g) * k ‹_› (hB _ ∘ hy') + (1-g') * k ‹_› (hB' _ ∘ hy) + (1-g)*(1-g') * (this + B1) + ((1-g)+g*(1-g')) * b (y-y')

/-! Quadrature for `1/√s = 2/√π ∫ exp (-t² s)`. -/
section
variable {X : Type} [MeasurableSpace X] {μ : Measure X} [IsFiniteMeasure μ] {s : X → ℝ}
def Lt (μ : Measure X) (s : X → ℝ) (α : ℝ) := ∫ x, exp (-α * s x) ∂μ
lemma Lt_I (m : Measurable s) (p : ∀ x, 0 ≤ s x) (t : ℝ) : Integrable (fun x => exp (-t^2 * s x)) μ :=
  .of_bound (Measurable.aestronglyMeasurable (by fun_prop)) 1 (.of_forall fun x => by simpa using mul_nonneg (sq_nonneg t) (p x))
lemma Lt_c (m : Measurable s) (p : ∀ x, 0 ≤ s x) : Continuous fun t : ℝ => Lt μ s (t^2) :=
  continuous_of_dominated (bound := fun _ => 1) (fun t => (Lt_I m p t).1) (fun t => .of_forall fun x => by simpa using mul_nonneg (sq_nonneg t) (p x)) (by simp) (.of_forall (by fun_prop))
lemma Lt0 (α) : 0 ≤ Lt μ s α := by unfold Lt; /-> ⊢ 0 ≤ ∫ (x : X), rexp (-α * s x) ∂μ -/ positivity
lemma Lt_fub (m : Measurable s) (p : ∀ x, 0 ≤ s x) (I : IntegrableOn (fun t : ℝ => Lt μ s (t^2)) (Set.Ioi 0)) :
    Integrable (fun x => 1/√(s x)) μ ∧ ∫ x, 1/√(s x) ∂μ = 2/√π * ∫ t in Set.Ioi 0, Lt μ s (t^2) := by
  have J : Integrable (fun p : ℝ × X => exp (-p.1^2 * s p.2)) ((volume.restrict (Set.Ioi 0)).prod μ) :=
    (integrable_prod_iff (Measurable.aestronglyMeasurable (by fun_prop))).2 ⟨.of_forall (Lt_I m p), by simp only [norm_eq_abs, abs_exp]; /-> ⊢ Integrable (fun x => ∫ (y : X), rexp (-x ^ 2 * s y) ∂μ) (ℙ.restrict (Set.Ioi 0)) -/ exact I⟩
  have e x : 1/√(s x) = 2/√π * ∫ t in Set.Ioi 0, exp (-t^2 * s x) := by
    simp only [show ∀ t : ℝ, -t^2 * s x = -s x * t^2 by intro; ring, integral_gaussian_Ioi, sqrt_div pi_pos.le]; /-> ⊢ 1 / √(s x) = 2 / √π * (√π / √(s x) / 2) -/ field_simp
  simp only [e, integral_const_mul]; /-> ⊢ Integrable (fun x => 2 / √π * ∫ (t : ℝ) in Set.Ioi 0, rexp (-t ^ 2 * s x)) μ ∧ 2 / √π * ∫ (a : X), ∫ (t : ℝ) in Set.Ioi 0, rexp (-t ^ 2 * s a) ∂μ = … -/ exact ⟨J.integral_prod_right.const_mul _, by rw [← integral_integral_swap J]; /-> ⊢ 2 / √π * ∫ (x : ℝ) in Set.Ioi 0, ∫ (y : X), rexp (-x ^ 2 * s y) ∂μ = … -/ rfl⟩
lemma Lt_tan (m : Measurable s) (p : ∀ x, 0 ≤ s x) {a b t u v : ℝ} (hu : 0 ≤ u) (hv : 0 ≤ v) (e : u*a^2+v*b^2 = (u+v)*t^2) : (u+v) * Lt μ s (t^2) ≤ u * Lt μ s (a^2) + v * Lt μ s (b^2) := by
  have I t c := (Lt_I (μ := μ) m p t).const_mul c
  --> I : ∀ (t c : ℝ), Integrable (fun x => c * rexp (-t ^ 2 * s x)) μ
  simp only [Lt, ← integral_const_mul]; rw [← integral_add (I ..) (I ..)]
  --> ⊢ ∫ (a : X), (u + v) * rexp (-t ^ 2 * s a) ∂μ ≤ ∫ (a_1 : X), u * rexp (-a ^ 2 * s a_1) + v * rexp (-b ^ 2 * s a_1) ∂μ
  refine integral_mono (I ..) ((I ..).add (I ..)) fun x => ?_
  --> x : X  ⊢ (u + v) * rexp (-t ^ 2 * s x) ≤ u * rexp (-a ^ 2 * s x) + v * rexp (-b ^ 2 * s x)
  have k (a : ℝ) := add_one_le_exp (-a^2 * s x - -t^2 * s x)
  --> k : ∀ (a : ℝ), -a ^ 2 * s x - -t ^ 2 * s x + 1 ≤ rexp (-a ^ 2 * s x - -t ^ 2 * s x)
  simp only [exp_sub, le_div_iff₀ (exp_pos _)] at k ⊢
  --> k : ∀ (a : ℝ), (-a ^ 2 * s x - -t ^ 2 * s x + 1) * rexp (-t ^ 2 * s x) ≤ rexp (-a ^ 2 * s x)
  linear_combination u * k a + v * k b + s x * exp (-t^2 * s x) * e
lemma Lt_hi (m : Measurable s) (p : ∀ x, 0 ≤ s x) {a b : ℝ} (a0 : 0 ≤ a) (h : a < b) : ∫ t in a..b, Lt μ s (t^2) ≤ (b-a) * (((a+2*b) * Lt μ s (a^2) + (2*a+b) * Lt μ s (b^2)) / (3*(a+b))) := by
  have d : 0 < b^2-a^2 := by nlinarith
  have b0 := a0.trans_lt h
  --> b0 : 0 < b
  have k := @Lt_tan _ _ μ _ _ m p a b
  --> k : ∀ {t u v : ℝ}, 0 ≤ u → 0 ≤ v → u * a ^ 2 + v * b ^ 2 = (u + v) * t ^ 2 → (u + v) * Lt μ s (t ^ 2) ≤ u * Lt μ s (a ^ 2) + v * Lt μ s (b ^ 2)
  generalize Lt μ s (a^2) = A at *; generalize Lt μ s (b^2) = B at *
  --> A B : ℝ;  k : ∀ {t u v : ℝ}, 0 ≤ u → 0 ≤ v → … → (u + v) * Lt μ s (t ^ 2) ≤ u * A + v * B
  --> ⊢ ∫ (t : ℝ) in a..b, Lt μ s (t ^ 2) ≤ (b - a) * (((a + 2 * b) * A + (2 * a + b) * B) / (3 * (a + b)))
  refine (intervalIntegral.integral_mono_on (g := fun t => (b^2*A-a^2*B)/(b^2-a^2) + (B-A)/(b^2-a^2) * t^2) h.le ((Lt_c m p).intervalIntegrable ..) (Continuous.intervalIntegrable (by fun_prop) ..) fun t ⟨h1, h2⟩ => ?_).trans_eq ?_
  --> t : ℝ;  x✝ : t ∈ Set.Icc a b;  h1 : a ≤ t;  h2 : t ≤ b
  --> ⊢ Lt μ s (t ^ 2) ≤ (b ^ 2 * A - a ^ 2 * B) / (b ^ 2 - a ^ 2) + (B - A) / (b ^ 2 - a ^ 2) * t ^ 2
  · field_simp; /-> ⊢ Lt μ s (t ^ 2) * (b ^ 2 - a ^ 2) ≤ b ^ 2 * A - a ^ 2 * B + t ^ 2 * (B - A) -/ linarith only [@k t (b^2-t^2) (t^2-a^2) (by nlinarith) (by nlinarith) (by ring)]
  --> ⊢ ∫ (u : ℝ) in a..b, (b ^ 2 * A - a ^ 2 * B) / (b ^ 2 - a ^ 2) + (B - A) / (b ^ 2 - a ^ 2) * u ^ 2 = …
  · rw [intervalIntegral.integral_add (by simp) (Continuous.intervalIntegrable (by fun_prop) ..)]; simp; field_simp; /-> ⊢ ((b - a) * (b ^ 2 * A - a ^ 2 * B) * (2 + 1) + (B - A) * (b ^ 3 - a ^ 3)) * 3 * (a + b) = (b - a) * (b ^ 2 - a ^ 2) * (2 + 1) * (A * (a + b * 2) + B * (a * 2 + b)) -/ ring
lemma Lt_lo (m : Measurable s) (p : ∀ x, 0 ≤ s x) {a b : ℝ} (h : a ≤ b) : (b-a) * Lt μ s ((a^2+a*b+b^2)/3) ≤ ∫ t in a..b, Lt μ s (t^2) := by
  have J : Integrable (fun p : ℝ × X => exp (-p.1^2 * s p.2)) ((volume.restrict (Set.Ioc a b)).prod μ) :=
    .of_bound (Measurable.aestronglyMeasurable (by fun_prop)) 1 (.of_forall fun x => by simpa using mul_nonneg (sq_nonneg x.1) (p x.2))
  unfold Lt; rw [intervalIntegral.integral_of_le h, integral_integral_swap J, ← integral_const_mul]
  --> ⊢ ∫ (a_1 : X), (b - a) * rexp (-((a ^ 2 + a * b + b ^ 2) / 3) * s a_1) ∂μ ≤ ∫ (y : X), ∫ (x : ℝ) in Set.Ioc a b, rexp (-x ^ 2 * s y) ∂ℙ ∂μ
  refine integral_mono_of_nonneg (.of_forall fun x => mul_nonneg (sub_nonneg.2 h) (exp_nonneg _)) J.integral_prod_right (.of_forall fun x => ?_)
  --> x : X  ⊢ (fun a_1 => …) x ≤ (fun y => …) x
  dsimp only; rw [← intervalIntegral.integral_of_le h]
  --> ⊢ (b - a) * rexp (-((a ^ 2 + a * b + b ^ 2) / 3) * s x) ≤ ∫ (x_1 : ℝ) in a..b, rexp (-x_1 ^ 2 * s x)
  generalize hc : -((a^2+a*b+b^2)/3) * s x = c
  --> c : ℝ;  hc : -((a ^ 2 + a * b + b ^ 2) / 3) * s x = c
  --> ⊢ (b - a) * rexp c ≤ ∫ (x_1 : ℝ) in a..b, rexp (-x_1 ^ 2 * s x)
  refine le_of_eq_of_le ?_ (intervalIntegral.integral_mono (f := fun t => (1-c) * exp c - s x * exp c * t^2) h (Continuous.intervalIntegrable (by fun_prop) ..) (Continuous.intervalIntegrable (by fun_prop) ..) fun t => ?_)
  --> ⊢ (b - a) * rexp c = ∫ (u : ℝ) in a..b, (1 - c) * rexp c - s x * rexp c * u ^ 2
  · rw [intervalIntegral.integral_sub (by simp) (Continuous.intervalIntegrable (by fun_prop) ..)]; simp; /-> ⊢ (b - a) * rexp c = (1 - c) * ((b - a) * rexp c) - s x * rexp c * ((b ^ 3 - a ^ 3) / (2 + 1)) -/ linear_combination (b-a) * exp c * hc.symm
  --> t : ℝ  ⊢ (fun t => (1 - c) * rexp c - s x * rexp c * t ^ 2) t ≤ rexp (-t ^ 2 * s x)
  · have := add_one_le_exp (-t^2 * s x - c); simp only [exp_sub, le_div_iff₀ (exp_pos _)] at this ⊢; /-> this : (-t ^ 2 * s x - c + 1) * rexp c ≤ rexp (-t ^ 2 * s x)  ⊢ (1 - c) * rexp c - s x * rexp c * t ^ 2 ≤ rexp (-t ^ 2 * s x) -/ linarith only [this]
lemma Lt_add (d α) : Lt μ (s · + d) α = exp (-α*d) * Lt μ s α := by simp only [Lt, mul_add, exp_add, integral_mul_const]; /-> ⊢ (∫ (a : X), rexp (-α * s a) ∂μ) * rexp (-α * d) = rexp (-α * d) * ∫ (a : X), rexp (-α * s a) ∂μ -/ ring
lemma Lt_d (m : Measurable s) (p : ∀ x, 0 ≤ s x) : IntegrableOn (fun t : ℝ => Lt μ (s · + 1600) (t^2)) (Set.Ioi 0) := by
  simp only [Lt_add]
  --> ⊢ IntegrableOn (fun t => rexp (-t ^ 2 * 1600) * Lt μ s (t ^ 2)) (Set.Ioi 0) ℙ
  refine Integrable.mul_bdd (c := 1 * μ.real .univ) (by simpa [mul_comm] using (integrable_exp_neg_mul_sq (b := 1600) (by simp)).restrict) (Lt_c m p).aestronglyMeasurable
    (.of_forall fun t => norm_integral_le_of_norm_le_const (.of_forall fun x => by simpa using mul_nonneg (sq_nonneg t) (p x)))
lemma split_int {f : ℝ → ℝ} (c : Continuous f) (I : IntegrableOn f (Set.Ioi 0)) {t : ℕ → ℝ} (t0 : t 0 = 0) {M} (h : 0 ≤ t M) :
    ∫ x in Set.Ioi 0, f x = (∑ k ∈ range M, ∫ x in t k..t (k+1), f x) + ∫ x in Set.Ioi (t M), f x := by
  rw [intervalIntegral.sum_integral_adjacent_intervals fun _ _ => c.intervalIntegrable .., t0, intervalIntegral.integral_interval_add_Ioi I (I.mono_set (Set.Ioi_subset_Ioi h))]
def Nodes (t : ℕ → ℝ) (M : ℕ) := t 0 = 0 ∧ 0 < t M ∧ ∀ k < M, 0 ≤ t k ∧ t k < t (k+1)
lemma quad_lo (m : Measurable s) (p : ∀ x, 0 ≤ s x) {t M} (n : Nodes t M) {F : ℝ → ℝ} (h : ∀ α ≥ 0, F α ≤ Lt μ s α) : IB μ (fun x => -(1/√(s x+1600)))
    (-(2/√π * ∑ k ∈ range M, (t (k+1) - t k) * (exp (-((t k^2+t k*t (k+1)+t (k+1)^2)/3)*1600) * F ((t k^2+t k*t (k+1)+t (k+1)^2)/3)))) := by
  have p' x : 0 ≤ s x+1600 := by linarith [p x]
  have m' := m.add_const 1600
  --> m' : Measurable fun x => s x + 1600
  obtain ⟨I, e⟩ := Lt_fub (μ := μ) m' p' (Lt_d m p)
  --> I : Integrable (fun x => 1 / √(s x + 1600)) μ
  --> e : ∫ (x : X), 1 / √(s x + 1600) ∂μ = 2 / √π * ∫ (t : ℝ) in Set.Ioi 0, Lt μ (fun x => s x + 1600) (t ^ 2)
  refine ⟨I.neg, ?_⟩
  --> ⊢ ∫ (x : X), (fun x => -(1 / √(s x + 1600))) x ∂μ ≤ -…
  rw [integral_neg, e, split_int (Lt_c m' p') (Lt_d m p) n.1 n.2.1.le]; gcongr
  --> ⊢ … ≤ (∑ k ∈ range M, ∫ (x : ℝ) in t k..t (k + 1), Lt μ (fun x => s x + 1600) (x ^ 2)) + ∫ (x : ℝ) in Set.Ioi (t M), Lt μ (fun x => s x + 1600) (x ^ 2)
  refine le_add_of_le_of_nonneg (sum_le_sum fun k hk => ?_) (integral_nonneg fun _ => Lt0 _)
  --> k : ℕ;  hk : k ∈ range M
  --> ⊢ (t (k + 1) - t k) * (rexp (-((t k ^ 2 + t k * t (k + 1) + t (k + 1) ^ 2) / 3) * 1600) * F ((t k ^ 2 + t k * t (k + 1) + t (k + 1) ^ 2) / 3)) ≤ ∫ (x : ℝ) in t k..t (k + 1), Lt μ (fun x => s x + 1600) (x ^ 2)
  obtain ⟨a, b⟩ := n.2.2 k (mem_range.1 hk); have := a.trans b.le; have := sub_pos.2 b
  --> a : 0 ≤ t k;  b : t k < t (k + 1);  this✝ : 0 ≤ t (k + 1);  this : 0 < t (k + 1) - t k
  grw [h _ (by positivity), ← Lt_add, Lt_lo m' p' b.le]
lemma quad_hi (m : Measurable s) (p : ∀ x, 0 ≤ s x) {t M} (n : Nodes t M) {F : ℝ → ℝ} (h : ∀ t ≥ 0, Lt μ s (t^2) ≤ F t) (h' : ∀ t > 0, F t ≤ 1/t^2) {c : ℝ} (c0 : 0 ≤ c) (c1 : c ≤ 1) :
    IB μ (fun x => 1/√(s x) - c * (1/√(s x+1600))) (2/√π * (∑ k ∈ range M, (1 - c * exp (-t (k+1)^2*1600)) *
      ((t (k+1) - t k) * (((t k+2*t (k+1)) * F (t k) + (2*t k+t (k+1)) * F (t (k+1))) / (3*(t k+t (k+1))))) + 1/t M)) := by
  have T := n.2.1; have C := Lt_c (μ := μ) m p
  --> T : 0 < t M;  C : Continuous fun t => Lt μ s (t ^ 2)
  have tl : IB (volume.restrict (Set.Ioi (t M))) (fun t => Lt μ s (t^2)) (1/t M) :=
    IB.mono ⟨integrableOn_Ioi_rpow_of_lt (a := -2) (by simp) T, by rw [integral_Ioi_rpow_of_lt (by simp) T]; norm_num [rpow_neg_one]⟩ C.measurable <|
      (ae_restrict_mem measurableSet_Ioi).mono fun x hx => ⟨Lt0 _, by simpa using (h x (T.trans hx).le).trans (h' x (T.trans hx))⟩
  have J : IntegrableOn (fun t : ℝ => Lt μ s (t^2)) (Set.Ioi 0) := Set.Ioc_union_Ioi_eq_Ioi T.le ▸ C.integrableOn_Ioc.union tl.1
  obtain ⟨I, e⟩ := Lt_fub m p J
  --> I : Integrable (fun x => 1 / √(s x)) μ
  --> e : ∫ (x : X), 1 / √(s x) ∂μ = 2 / √π * ∫ (t : ℝ) in Set.Ioi 0, Lt μ s (t ^ 2)
  obtain ⟨I', e'⟩ := Lt_fub (μ := μ) (m.add_const 1600) (fun x => by linarith [p x]) (Lt_d m p)
  --> I' : Integrable (fun x => 1 / √(s x + 1600)) μ
  --> e' : ∫ (x : X), 1 / √(s x + 1600) ∂μ = 2 / √π * ∫ (t : ℝ) in Set.Ioi 0, Lt μ (fun x => s x + 1600) (t ^ 2)
  refine ⟨I.sub (I'.const_mul c), ?_⟩
  --> ⊢ ∫ (x : X), … x ∂μ ≤ 2 / √π * …
  have J' := (Lt_d (μ := μ) m p).const_mul c
  --> J' : Integrable (fun x => c * Lt μ (fun x => s x + 1600) (x ^ 2)) (ℙ.restrict (Set.Ioi 0))
  rw [integral_sub I (I'.const_mul c), integral_const_mul, e, e', mul_left_comm c, ← mul_sub, ← integral_const_mul c, ← integral_sub J J']
  --> ⊢ 2 / √π * ∫ (a : ℝ) in Set.Ioi 0, Lt μ s (a ^ 2) - c * Lt μ (fun x => s x + 1600) (a ^ 2) ≤ …
  have K := Integrable.sub J J'
  --> K : Integrable ((fun t => Lt μ s (t ^ 2)) - fun x => c * Lt μ (fun x => s x + 1600) (x ^ 2)) (ℙ.restrict (Set.Ioi 0))
  simp only [Pi.sub_def, Lt_add, ← mul_assoc c, ← one_sub_mul] at K ⊢
  --> K : Integrable (fun i => (1 - c * rexp (-i ^ 2 * 1600)) * Lt μ s (i ^ 2)) (ℙ.restrict (Set.Ioi 0))
  --> ⊢ 2 / √π * ∫ (a : ℝ) in Set.Ioi 0, (1 - c * rexp (-a ^ 2 * 1600)) * Lt μ s (a ^ 2) ≤ …
  have C' : Continuous fun t : ℝ => (1 - c * exp (-t^2*1600)) * Lt μ s (t^2) := .fun_mul (by fun_prop) C
  rw [split_int C' K n.1 T.le]; gcongr _ * (∑ k ∈ _, ?_ + ?_) with k hk
  --> k : ℕ;  hk : k ∈ range M
  --> ⊢ ∫ (x : ℝ) in t k..t (k + 1), (1 - c * rexp (-x ^ 2 * 1600)) * Lt μ s (x ^ 2) ≤ …
  · obtain ⟨a, b⟩ := n.2.2 k (mem_range.1 hk); have b0 := a.trans b.le; have := sub_pos.2 b
    --> a : 0 ≤ t k;  b : t k < t (k + 1);  b0 : 0 ≤ t (k + 1);  this : 0 < t (k + 1) - t k
    have : 0 ≤ 1 - c * exp (-t (k+1)^2*1600) := by grw [c1]; /-> ⊢ 0 ≤ 1 - 1 * rexp (-t (k + 1) ^ 2 * 1600) -/ simp [sq_nonneg]
    grw [← h _ a, ← h _ b0, ← Lt_hi m p a b, ← intervalIntegral.integral_const_mul]
    --> ⊢ … ≤ ∫ (x : ℝ) in t k..t (k + 1), … * Lt μ s (x ^ 2)
    refine intervalIntegral.integral_mono_on b.le (C'.intervalIntegrable ..) ((C.intervalIntegrable ..).const_mul _) fun x ⟨u, v⟩ => ?_
    --> x : ℝ;  x✝ : x ∈ Set.Icc (t k) (t (k + 1));  u : t k ≤ x;  v : x ≤ t (k + 1)
    --> ⊢ (1 - c * rexp (-x ^ 2 * 1600)) * Lt μ s (x ^ 2) ≤ (1 - c * rexp (-t (k + 1) ^ 2 * 1600)) * Lt μ s (x ^ 2)
    have := a.trans u; gcongr; /-> this : 0 ≤ x  ⊢ 0 ≤ Lt μ s (x ^ 2) -/ exact Lt0 _
  --> ⊢ ∫ (x : ℝ) in Set.Ioi (t M), (1 - c * rexp (-x ^ 2 * 1600)) * Lt μ s (x ^ 2) ≤ 1 / t M
  · exact le_trans (integral_mono (IntegrableOn.mono_set K (Set.Ioi_subset_Ioi T.le)) tl.1 fun x => mul_le_of_le_one_left (Lt0 _) (sub_le_self _ (by positivity))) tl.2
end
end BL
end

/-! # The lattice of the trial state, and the upper bound -/
noncomputable section
namespace BL
open MeasureTheory Real Filter Topology Finset Matrix
open Numerics hiding dist
abbrev Gp := (ℤ × ℤ) × ZMod 2
def nt (x : ℤ) := (x+4000).toNat
def ds (x : ℤ × ℤ) := max x.1.natAbs x.2.natAbs
def Sq (r : ℕ) : Finset (ℤ × ℤ) := Icc (-r : ℤ) r ×ˢ Icc (-r : ℤ) r
@[simp] lemma mem_Sq (r x) : x ∈ Sq r ↔ ds x ≤ r := by simp only [Sq, ds, mem_product, mem_Icc]; /-> ⊢ (-↑r ≤ x.1 ∧ x.1 ≤ ↑r) ∧ -↑r ≤ x.2 ∧ x.2 ≤ ↑r ↔ max x.1.natAbs x.2.natAbs ≤ r -/ omega
lemma sum_Sq (r) (f : _ → ℝ) : ∑ x ∈ Sq r, f x = ∑ i ∈ range (2*r+1), ∑ j ∈ range (2*r+1), f (i-r, j-r) := by
  have (f : ℤ → ℝ) : ∑ x ∈ Icc (-r : ℤ) r, f x = ∑ i ∈ range (2*r+1), f (i-r) := by
    rw [Int.Icc_eq_finset_map, sum_map]; congr! 2; omega; simp; /-> a✝ : x✝ ∈ range (2 * r + 1)  ⊢ -↑r + ↑x✝ = ↑x✝ - ↑r -/ ring
  simp only [Sq, sum_product, this]
attribute [irreducible] Sq
def Bx (r : ℕ) : Finset (Gp × Fin 2) := (Sq r ×ˢ univ) ×ˢ univ
@[simp] lemma mem_Bx (r x) : x ∈ Bx r ↔ ds x.1.1 ≤ r := by simp only [Bx, mem_product, mem_Sq, mem_univ, and_true]
lemma sum_Bx (r : ℕ) (f : Gp × Fin 2 → ℝ) (g : ℕ → ℕ → ℕ → ℕ → ℝ) (h : ∀ i ≤ 2*r, ∀ j ≤ 2*r, ∀ (l : ZMod 2) (k : Fin 2), f ((((i:ℕ)-(r:ℤ), (j:ℕ)-(r:ℤ)), l), k) = g i j l.val k) :
    ∑ x ∈ Bx r, f x = ∑ i ∈ range (2*r+1), ∑ j ∈ range (2*r+1), ∑ l ∈ range 2, ∑ k ∈ range 2, g i j l k := by
  rw [Bx, sum_product, sum_product, sum_Sq]
  --> ⊢ ∑ i ∈ range (2 * r + 1), ∑ j ∈ range (2 * r + 1), ∑ y, ∑ y_1, f (((↑i - ↑r, ↑j - ↑r), y), y_1) = …
  refine sum_congr rfl fun i hi => sum_congr rfl fun j hj => ?_
  --> i : ℕ;  hi : i ∈ range (2 * r + 1);  j : ℕ;  hj : j ∈ range (2 * r + 1)
  --> ⊢ ∑ y, ∑ y_1, f (((↑i - ↑r, ↑j - ↑r), y), y_1) = ∑ l ∈ range 2, ∑ k ∈ range 2, g i j l k
  simp only [h i (mem_range_succ_iff.1 hi) j (mem_range_succ_iff.1 hj), sum_range]; /-> ⊢ ∑ x, ∑ x_1, g i j x.val ↑x_1 = ∑ i_1, ∑ i_2, g i j ↑i_1 ↑i_2 -/ rfl
macro "geo" : tactic => `(tactic| (simp only [ds, nt, Numerics.dist, mem_Bx, mem_Sq, Prod.fst_add, Prod.snd_add, Prod.fst_sub, Prod.snd_sub, Prod.fst_zero, Prod.snd_zero, Prod.ext_iff] at *; omega))
def Zg (w : ℕ) (a : Fin 2) (x : Gp × Fin 2) := Zn w (nt x.1.1.1) (nt x.1.1.2) x.1.2.val a x.2
lemma Zg0 {w a x} (h : Zg w a x ≠ 0) : ds x.1.1 ≤ if w = 0 then 3 else 30 := by
  rw [Zg, Zn, ite_ne_right_iff] at h
  --> h : (Numerics.dist (nt x.1.1.1) (nt x.1.1.2) ≤ if w = 0 then 3 else 30) ∧ Zd w (nt x.1.1.1 - 3970) (nt x.1.1.2 - 3970) x.1.2.val ↑a ↑x.2 ≠ 0
  replace h := h.1
  --> h : Numerics.dist (nt x.1.1.1) (nt x.1.1.2) ≤ if w = 0 then 3 else 30
  have : (if w = 0 then 3 else 30) ≤ 30 := by split_ifs <;> omega
  generalize (if w = 0 then 3 else 30) = r at h this ⊢
  --> r : ℕ;  h : Numerics.dist (nt x.1.1.1) (nt x.1.1.2) ≤ r;  this : r ≤ 30  ⊢ ds x.1.1 ≤ r
  simp only [Numerics.dist, max_le_iff] at h
  --> h : (nt x.1.1.1 - 4000 ≤ r ∧ 4000 - nt x.1.1.1 ≤ r) ∧ nt x.1.1.2 - 4000 ≤ r ∧ 4000 - nt x.1.1.2 ≤ r
  have k (x : ℤ) (h : nt x - 4000 ≤ r ∧ 4000 - nt x ≤ r) : x.natAbs ≤ r := by unfold nt at h; /-> h : (x + 4000).toNat - 4000 ≤ r ∧ 4000 - (x + 4000).toNat ≤ r -/ omega
  exact max_le (k _ h.1) (k _ h.2)
def Cr (w) (x : Gp) (a b) := ∑ d ∈ Bx 3, Zg 0 a d * Zg w b (x+d.1, d.2)
lemma Cr_eq (w x a b) (h : ds x.1 ≤ 3000) : Cr w x a b = corr w (nt x.1.1) (nt x.1.2) x.2.val a b :=
  sum_Bx 3 _ _ fun i hi j hj l k => by simp only [Zg, Prod.snd_add, ZMod.val_add]; /-> ⊢ Zn 0 (nt (↑i - ↑3)) (nt (↑j - ↑3)) l.val ↑a ↑k * Zn w (nt (x + ((↑i - ↑3, ↑j - ↑3), l)).1.1) (nt (x + ((↑i - ↑3, ↑j - ↑3), l)).1.2) ((x.2.val + l.val) % 2) ↑b ↑k = Zn 0 (i + 3997) (j + 3997) l.val ↑a ↑k * Zn w (nt x.1.1 + i - 3) (nt x.1.2 + j - 3) ((x.2.val + l.val) % 2) ↑b ↑k -/ congr 2 <;> geo
lemma Cr0 {w x a b} (h : Cr w x a b ≠ 0) : ds x.1 ≤ 3 + if w = 0 then 3 else 30 := by
  obtain ⟨d, hd, h⟩ := exists_ne_zero_of_sum_ne_zero h
  --> d : Gp × Fin 2;  hd : d ∈ Bx 3;  h : Zg 0 a d * Zg w b (x + d.1, d.2) ≠ 0
  have := Zg0 (right_ne_zero_of_mul h); /-> this : ds (x + d.1, d.2).1.1 ≤ if w = 0 then 3 else 30 -/ geo
lemma sum_inj {α β : Type} (s : Finset α) (t : Finset β) (g : α → β) (i : g.Injective) (f : β → ℝ) (p : ∀ x, 0 ≤ f x) (h : ∀ x ∈ s, f (g x) ≠ 0 → g x ∈ t) : ∑ x ∈ s, f (g x) ≤ ∑ x ∈ t, f x := by
  classical
  rw [← sum_filter_ne_zero, ← sum_image i.injOn]
  --> ⊢ ∑ x ∈ image g ({x ∈ s | f (g x) ≠ 0}), f x ≤ ∑ x ∈ t, f x
  exact sum_le_sum_of_subset_of_nonneg (by simpa [image_subset_iff] using h) fun _ _ _ => p _
variable {ι : Type} [Fintype ι] [DecidableEq ι] {N : ℕ}
def CM (ix : ι → Gp × Fin 2) : Matrix ι ι ℝ := .of fun e f => Cr 0 ((ix e).1 - (ix f).1) (ix e).2 (ix f).2
lemma cov (h : ∀ b < 2, resid b ≤ 0.00001) (ix : ι → Gp × Fin 2) (inj : ix.Injective) : (CM ix).IsHermitian ∧ 0 ≤ KK ∧ ∀ x e, x e^2 ≤ KK * (x ⬝ᵥ CM ix *ᵥ x) := by
  let T := univ.biUnion fun e => (Bx 3).image (· + ((ix e).1, 0))
  let A w e (p : Gp × Fin 2) := Zg w (ix e).2 (p.1 - (ix e).1, p.2)
  have k w e f : Cr w ((ix e).1 - (ix f).1) (ix e).2 (ix f).2 = ∑ p ∈ T, A 0 e p * A w f p := by
    refine sum_bij_ne_zero (fun p _ _ => (p.1 + (ix e).1, p.2)) (fun p hp _ => mem_biUnion.2 ⟨e, mem_univ _, mem_image.2 ⟨p, hp, Prod.ext rfl (add_zero _)⟩⟩)
      (fun _ _ _ _ _ _ h => Prod.ext (add_right_cancel (Prod.mk.inj h).1) (Prod.mk.inj h).2) (fun p _ h => ⟨(p.1 - (ix e).1, p.2), (mem_Bx ..).2 (Zg0 (left_ne_zero_of_mul h)), by simpa [A] using h, by simp⟩) fun p _ _ => ?_
    --> p : Gp × Fin 2;  x✝¹ : p ∈ Bx 3
    --> x✝ : Zg 0 (ix e).2 p * Zg w (ix f).2 ((ix e).1 - (ix f).1 + p.1, p.2) ≠ 0
    --> ⊢ Zg 0 (ix e).2 p * Zg w (ix f).2 ((ix e).1 - (ix f).1 + p.1, p.2) = A 0 e (p.1 + (ix e).1, p.2) * A w f (p.1 + (ix e).1, p.2)
    simp only [A, add_sub_cancel_right]; congr 3; /-> ⊢ (ix e).1 - (ix f).1 + p.1 = p.1 + (ix e).1 - (ix f).1 -/ abel
  have n0 : 0 ≤ max (normB 0) (normB 1) := le_max_of_le_left (by unfold normB; /-> ⊢ 0 ≤ ∑ x ∈ range 61, ∑ y ∈ range 61, ∑ l ∈ range 2, ∑ k ∈ range 2, Zn 1 (x + 3970) (y + 3970) l 0 k ^ 2 -/ positivity)
  refine ⟨by ext; simp [CM, k, mul_comm], by unfold KK; positivity, fun x e0 => ?_⟩
  --> x : ι → ℝ;  e0 : ι  ⊢ x e0 ^ 2 ≤ KK * x ⬝ᵥ CM ix *ᵥ x
  have : Nonempty ι := ⟨e0⟩
  obtain ⟨f, hf⟩ := Finite.exists_max fun e => |x e|
  --> f : ι;  hf : ∀ (x_1 : ι), |x x_1| ≤ |x f|
  have q : x ⬝ᵥ CM ix *ᵥ x = ∑ p ∈ T, (∑ e, x e * A 0 e p)^2 := by
    simp only [sq, sum_mul_sum]; simp only [dotProduct, mulVec, CM, of_apply, k, sum_mul, mul_sum, sum_comm (s := T)]; congr! 3; /-> a✝² : x✝² ∈ univ;  a✝¹ : x✝¹ ∈ univ;  x✝ : Gp × Fin 2;  a✝ : x✝ ∈ T  ⊢ x x✝² * (A 0 x✝² x✝ * A 0 x✝¹ x✝ * x x✝¹) = x x✝² * A 0 x✝² x✝ * (x x✝¹ * A 0 x✝¹ x✝) -/ ring
  have b : ∑ p ∈ T, A 1 f p^2 ≤ max (normB 0) (normB 1) := by
    refine (sum_inj T (Bx 30) (Prod.map (· - (ix f).1) id) (sub_left_injective.prodMap Function.injective_id) (Zg 1 (ix f).2 ·^2) (fun _ => sq_nonneg _) fun _ _ h => (mem_Bx ..).2 (Zg0 (ne_zero_pow two_ne_zero h))).trans ?_
    --> ⊢ ∑ x ∈ Bx 30, Zg 1 (ix f).2 x ^ 2 ≤ max (normB 0) (normB 1)
    refine le_of_eq_of_le (b := normB (ix f).2) (sum_Bx 30 _ _ fun i _ j _ l k => by unfold Zg; congr 2 <;> (simp only [nt]; omega)) ?_
    --> ⊢ normB ↑(ix f).2 ≤ max (normB 0) (normB 1)
    generalize (ix f).2 = a; /-> a : Fin 2  ⊢ normB ↑a ≤ max (normB 0) (normB 1) -/ fin_cases a <;> simp
  let R (p : Gp × Fin 2) := (if p = (0, (ix f).2) then 1 else 0) - Cr 1 p.1 p.2 (ix f).2
  have r : ∑ e, |R ((ix e).1 - (ix f).1, (ix e).2)| ≤ 0.00001 := by
    refine (sum_inj univ (Bx 33) (Prod.map (· - (ix f).1) id ∘ ix) ((sub_left_injective.prodMap Function.injective_id).comp inj) (|R ·|) (fun _ => abs_nonneg _) fun e _ => ?_).trans
      ((sum_Bx 33 _ _ fun i hi j hj l k => ?_).trans_le (h _ (ix f).2.2))
    --> e : ι;  x✝ : e ∈ univ
    --> ⊢ |R ((Prod.map (fun x => x - (ix f).1) id ∘ ix) e)| ≠ 0 → (Prod.map (fun x => x - (ix f).1) id ∘ ix) e ∈ Bx 33
    · generalize (_ ∘ ix) e = p; intro h; by_cases e : p = (0, (ix f).2)
      --> x✝ : e✝ ∈ univ;  p : Gp × Fin 2;  h : |R p| ≠ 0;  e : p = (0, (ix f).2)  ⊢ p ∈ Bx 33
      · simp [e, ds]
      --> x✝ : e✝ ∈ univ;  p : Gp × Fin 2;  h : |R p| ≠ 0;  e : ¬p = (0, (ix f).2)  ⊢ p ∈ Bx 33
      · exact (mem_Bx ..).2 (Cr0 (w := 1) (by simpa [R, e] using h))
    --> i : ℕ;  hi : i ≤ 2 * 33;  j : ℕ;  hj : j ≤ 2 * 33;  l : ZMod 2;  k : Fin 2
    --> ⊢ |R (((↑i - ↑33, ↑j - ↑33), l), k)| = |(if i = 33 ∧ j = 33 ∧ l.val = 0 ∧ ↑k = ↑(ix f).2 then 1 else 0) - corr 1 (i + 3967) (j + 3967) l.val ↑k ↑(ix f).2|
    · simp only [R]; rw [Cr_eq _ _ _ _ (by simp only [ds]; omega)]; congr 3
      --> ⊢ ((((↑i - ↑33, ↑j - ↑33), l), k) = (0, (ix f).2)) = (i = 33 ∧ j = 33 ∧ l.val = 0 ∧ ↑k = ↑(ix f).2)
      · simp [Prod.ext_iff, Fin.ext_iff, and_assoc, show ∀ i : ℕ, (i:ℤ)-33 = 0 ↔ i = 33 by omega]
      --> ⊢ nt ((↑i - ↑33, ↑j - ↑33), l).1.1 = i + 3967
      all_goals simp only [nt]; omega
  have e : x f - ∑ p ∈ T, A 1 f p * ∑ e, x e * A 0 e p = ∑ e, x e * R ((ix e).1 - (ix f).1, (ix e).2) := by
    simp only [R, Prod.mk.injEq, sub_eq_zero]; simp only [← Prod.ext_iff, inj.eq_iff, k, mul_sub, sum_sub_distrib, mul_sum, sum_comm (s := T)]; simp; /-> ⊢ ∑ y, ∑ x_1 ∈ T, A 1 f x_1 * (x y * A 0 y x_1) = ∑ x_1, ∑ i ∈ T, x x_1 * (A 0 x_1 i * A 1 f i) -/ exact sum_congr rfl fun _ _ => sum_congr rfl fun _ _ => by ring
  have l : |x f - ∑ p ∈ T, A 1 f p * ∑ e, x e * A 0 e p| ≤ |x f| * 0.00001 := by
    grw [e, abs_sum_le_sum_abs, ← r, mul_sum]; /-> ⊢ ∑ i, |x i * R ((ix i).1 - (ix f).1, (ix i).2)| ≤ ∑ i, |x f| * |R ((ix i).1 - (ix f).1, (ix i).2)| -/ exact sum_le_sum fun e _ => by grw [abs_mul, hf e]
  have c := sum_mul_sq_le_sq_mul_sq T (A 1 f) fun p => ∑ e, x e * A 0 e p
  --> c : (∑ i ∈ T, A 1 f i * ∑ e, x e * A 0 e i) ^ 2 ≤ (∑ i ∈ T, A 1 f i ^ 2) * ∑ i ∈ T, (∑ e, x e * A 0 e i) ^ 2
  grw [b, ← q, ← sq_abs] at c; grw [← abs_sub_abs_le_abs_sub] at l
  --> l : |x f| - |∑ p ∈ T, A 1 f p * ∑ e, x e * A 0 e p| ≤ |x f| * 1e-5
  --> c : |∑ i ∈ T, A 1 f i * ∑ e, x e * A 0 e i| ^ 2 ≤ max (normB 0) (normB 1) * x ⬝ᵥ CM ix *ᵥ x
  rw [KK, div_mul_eq_mul_div]; grw [← c, ← div_pow, ← sq_abs]; gcongr 1; rw [le_div_iff₀ (by norm_num)]; /-> ⊢ |x e0| * 0.99999 ≤ |∑ i ∈ T, A 1 f i * ∑ e, x e * A 0 e i| -/ linarith only [l, hf e0]

def Rv (x : ℤ × ℤ) : R2 := ![79.9999 * (x.1 + x.2/2), 69.282 * x.2]
def Al (z : R2) := (-79 ≤ z 0 ∧ z 0 ≤ 79) ∧ -66 ≤ z 1 ∧ z 1 ≤ 72.52
def pa : R2 := ![-39, 66.01]
def pw : R2 := ![26, 2.17]
def Pk (z : R2) := (-39 ≤ z 0 ∧ z 0 ≤ -39+3*26) ∧ 66.01 ≤ z 1 ∧ z 1 ≤ 66.01+3*2.17
lemma Pk.al {z} : Pk z → Al z := fun ⟨⟨_, _⟩, _, _⟩ => by refine ⟨⟨?_, ?_⟩, ?_, ?_⟩ <;> linarith
def e1 : Gp := ((1,0),0)
def Dom (lab : Fin N → Gp) (z : Fin N → R2) := ∀ i, Al (z i) ∧ (z i 1 ≤ 66 ∨ Pk (z i)) ∧ ∀ j, lab j = lab i + e1 → z i 1 ≤ 66 → z j 1 ≤ 66 → z i 0 - z j 0 ≤ 79.99
lemma gap_le {a b x} (h : a ≤ x) (k : x ≤ b) : gap a b^2 ≤ x^2 := by
  rw [← sq_abs x]; /-> ⊢ gap a b ^ 2 ≤ |x| ^ 2 -/ exact pow_le_pow_left₀ (le_max_right _ _) (max_le (max_le (h.trans (le_abs_self _)) ((neg_le_neg k).trans (neg_le_abs _))) (abs_nonneg _)) 2
lemma B1_nn (g w t) : 0 ≤ B1 g w t := by unfold B1; /-> ⊢ 0 ≤ have e := rexp (-t ^ 2 * g ^ 2); e / max 1 (e * t * w * 3 / (2 * sp)) -/ positivity
lemma B1_le (g) {w t} (hw : 0 < w) (ht : 0 < t) : B1 g w t ≤ 2*√π/(3*w*t) := by
  simp only [B1, sp]; rw [div_le_iff₀ (by positivity)]; grw [← le_max_right]; field_simp; rfl
lemma B1_ge {a w q g t} (h : Park a w q) (hw : 0 < w) (ht : 0 ≤ t) (c) (k : ∀ z, a ≤ z → z ≤ a+3*w → g^2 ≤ (z+c)^2) : ∫ z, exp (-t^2 * (z+c)^2) ∂wd (q ·^2) ≤ B1 g w t := by
  rw [wd_int (h.s.continuous.measurable.pow_const 2) fun _ => sq_nonneg _]; simp only [B1, sp, max_def, smul_eq_mul]; split_ifs with e
  --> e : 1 ≤ rexp (-t ^ 2 * g ^ 2) * t * w * 3 / (2 * √π)
  --> ⊢ ∫ (x : ℝ), q x ^ 2 * rexp (-t ^ 2 * (x + c) ^ 2) ≤ rexp (-t ^ 2 * g ^ 2) / (rexp (-t ^ 2 * g ^ 2) * t * w * 3 / (2 * √π))
  · have ht : 0 < t := ht.lt_of_ne' (by rintro rfl; /-> ht : 0 ≤ 0;  e : 1 ≤ rexp (-0 ^ 2 * g ^ 2) * 0 * w * 3 / (2 * √π)  ⊢ False -/ norm_num at e)
    refine (integral_mono_of_nonneg (.of_forall fun _ => by dsimp; positivity) (((integrable_exp_neg_mul_sq (pow_pos ht 2)).comp_add_right c).const_mul _) (.of_forall fun z => mul_le_mul_of_nonneg_right (h.le z) (exp_nonneg _))).trans_eq ?_
    --> ⊢ ∫ (a : ℝ), 2 / (3 * w) * rexp (-t ^ 2 * (a + c) ^ 2) = …
    rw [integral_const_mul, integral_add_right_eq_self fun z => exp (-t^2*z^2), integral_gaussian, sqrt_div pi_pos.le, sqrt_sq ht.le]; /-> ⊢ 2 / (3 * w) * (√π / t) = rexp (-t ^ 2 * g ^ 2) / (rexp (-t ^ 2 * g ^ 2) * t * w * 3 / (2 * √π)) -/ field_simp
  --> e : ¬1 ≤ rexp (-t ^ 2 * g ^ 2) * t * w * 3 / (2 * √π)
  --> ⊢ ∫ (x : ℝ), q x ^ 2 * rexp (-t ^ 2 * (x + c) ^ 2) ≤ rexp (-t ^ 2 * g ^ 2) / 1
  · refine (integral_mono_of_nonneg (.of_forall fun _ => by dsimp; positivity) ((IB.one h.one).1.mul_const (exp (-t^2*g^2))) (.of_forall fun z => ?_)).trans (by simp [integral_mul_const, h.one])
    --> z : ℝ  ⊢ q z ^ 2 * rexp (-t ^ 2 * (z + c) ^ 2) ≤ (fun x => q x ^ 2 * rexp (-t ^ 2 * g ^ 2)) z
    by_cases e : q z = 0
    --> e : q z = 0
    · simp [e]
    --> e : ¬q z = 0
    · dsimp only; gcongr _ * exp ?_; /-> ⊢ -t ^ 2 * (z + c) ^ 2 ≤ -t ^ 2 * g ^ 2 -/ linear_combination t^2 * k z (h.sup z e).1 (h.sup z e).2
lemma B2_ge {q : _ → _} {t y} (h : ∀ k, Park (pa k) (pw k) (q k)) (ht : 0 ≤ t) (R : R2) (hy : Al y) : ∫ z, exp (-t^2 * ss (R + (z-y))) ∂qm q ≤ B2 (R 0) (R 1) t := by
  have := fun k => wd_prob (h k).one
  --> this : ∀ (k : Fin 2), IsProbabilityMeasure (wd fun x => q k x ^ 2)
  have e z : exp (-t^2 * ss (R + (z-y))) = ∏ k, exp (-t^2 * (z k + (R k - y k))^2) := by simp [← exp_add, ss]; /-> ⊢ -(t ^ 2 * ((R 0 + (z 0 - y 0)) ^ 2 + (R 1 + (z 1 - y 1)) ^ 2)) = -(t ^ 2 * (z 0 + (R 0 - y 0)) ^ 2) + -(t ^ 2 * (z 1 + (R 1 - y 1)) ^ 2) -/ ring
  simp only [e, qm]; rw [integral_fintype_prod_eq_prod fun k z => exp (-t^2 * (z + (R k - y k))^2), Fin.prod_univ_two]
  --> ⊢ ((∫ (x : ℝ), rexp (-t ^ 2 * (x + (R 0 - y 0)) ^ 2) ∂wd fun x => q 0 x ^ 2) * ∫ (x : ℝ), rexp (-t ^ 2 * (x + (R 1 - y 1)) ^ 2) ∂wd fun x => q 1 x ^ 2) ≤ B2 (R 0) (R 1) t
  obtain ⟨⟨_, _⟩, _, _⟩ := hy
  --> left✝¹ : -79 ≤ y 0;  right✝¹ : y 0 ≤ 79;  left✝ : -66 ≤ y 1;  right✝ : y 1 ≤ 72.52
  refine mul_le_mul (B1_ge (a := -39) (w := 26) (h 0) (by simp) ht _ ?_) (B1_ge (a := 66.01) (w := 2.17) (h 1) (by norm_num) ht _ ?_) (by positivity) (B1_nn ..) <;> intro z _ _ <;> apply gap_le <;> linarith
lemma Rv_eq {x} (h : ds x ≤ 4000) : Rv x 0 = Rx (nt x.1) (nt x.2) ∧ Rv x 1 = Ry (nt x.2) ∧ Numerics.dist (nt x.1) (nt x.2) = ds x := by
  have a : (nt x.1 : ℝ) = x.1+4000 := mod_cast (by geo : (nt x.1 : ℤ) = x.1+4000)
  have b : (nt x.2 : ℝ) = x.2+4000 := mod_cast (by geo : (nt x.2 : ℤ) = x.2+4000)
  exact ⟨by simp [Rv, Rx, a, b], by simp [Rv, Ry, b], by geo⟩
lemma gap_big (x) : 4780 * (ds x : ℝ)^2 - 3e7 ≤ gap (Rv x 0-158) (Rv x 0+158)^2 + gap (Rv x 1-138.52) (Rv x 1+138.52)^2 := by
  have k (r c : ℝ) : r^2 ≤ 1.002 * gap (r-c) (r+c)^2 + 501*c^2 := by
    have : r^2 ≤ (gap (r-c) (r+c) + c)^2 := by apply sq_le_sq' <;> unfold gap <;> grind
    linarith [sq_nonneg (gap (r-c) (r+c) - 500*c)]
  have : 4799 * (ds x : ℝ)^2 ≤ Rv x 0^2 + Rv x 1^2 := by
    rw [ds, max_def]; /-> ⊢ 4799 * ↑(if x.1.natAbs ≤ x.2.natAbs then x.2.natAbs else x.1.natAbs) ^ 2 ≤ Rv x 0 ^ 2 + Rv x 1 ^ 2 -/ split_ifs <;> simp [Rv] <;> linarith [sq_nonneg (x.1+2*x.2 : ℝ), sq_nonneg (2*x.1+x.2 : ℝ), sq_nonneg (x.1 : ℝ), sq_nonneg (x.2 : ℝ)]
  linarith [k (Rv x 0) 158, k (Rv x 1) 138.52, sq_nonneg (ds x : ℝ)]
def Uz (x : ℤ × ℤ) := if ds x ≤ 150 then near (nt x.1 - 3850) (nt x.2 - 3850) else crude (Rv x 0) (Rv x 1)
lemma Uz_nn (x) : 0 ≤ Uz x := by unfold Uz crude; split_ifs; /-> h✝ : ds x ≤ 150  ⊢ 0 ≤ near (nt x.1 - 3850) (nt x.2 - 3850) -/ exacts [le_max_left _ _, by positivity]
lemma Uz_sum (r) (h : 3900 ≤ r) : ∑ x ∈ Sq r, Uz x + 0.02/r ≤ Utot := by
  induction r, h using Nat.le_induction with
  | base =>
    --> ⊢ ∑ x ∈ Sq 3900, Uz x + 2e-2 / ↑3900 ≤ Utot
    rw [sum_Sq, Utot]; refine add_le_add (sum_congr (congrArg range (by norm_num)) fun i hi => sum_congr (congrArg range (by norm_num)) fun j hj => ?_).le (by simp)
    --> i : ℕ;  hi : i ∈ range 7801;  j : ℕ;  hj : j ∈ range 7801
    --> ⊢ Uz (↑i - ↑3900, ↑j - ↑3900) = Un (i + 100) (j + 100)
    rw [mem_range] at hi hj
    --> hi : i < 7801;  hj : j < 7801
    --> ⊢ (fun j => Uz (↑i - ↑3900, ↑j - ↑3900)) j = (fun y => Un (i + 100) (y + 100)) j
    obtain ⟨a, b, c⟩ := @Rv_eq (i-(3900:ℕ), j-(3900:ℕ)) (by geo)
    --> a : Rv (↑i - ↑3900, ↑j - ↑3900) 0 = Rx (nt (↑i - ↑3900, ↑j - ↑3900).1) (nt (↑i - ↑3900, ↑j - ↑3900).2)
    --> b : Rv (↑i - ↑3900, ↑j - ↑3900) 1 = Ry (nt (↑i - ↑3900, ↑j - ↑3900).2)
    --> c : Numerics.dist (nt (↑i - ↑3900, ↑j - ↑3900).1) (nt (↑i - ↑3900, ↑j - ↑3900).2) = ds (↑i - ↑3900, ↑j - ↑3900)
    have e (i : ℕ) : nt (i-(3900:ℕ)) = i+100 := by unfold nt; /-> ⊢ (↑i - ↑3900 + 4000).toNat = i + 100 -/ omega
    simp only [Uz, Un, a, b, ← c, e]
  | succ r h ih =>
    --> ih : ∑ x ∈ Sq r, Uz x + 2e-2 / ↑r ≤ Utot  ⊢ ∑ x ∈ Sq (r + 1), Uz x + 2e-2 / ↑(r + 1) ≤ Utot
    have s : Sq r ⊆ Sq (r+1) := fun x => by simp; /-> x : ℤ × ℤ  ⊢ ds x ≤ r → ds x ≤ r + 1 -/ omega
    have h' : (3900:ℝ) ≤ r := mod_cast h
    have : ∑ x ∈ Sq (r+1) \ Sq r, Uz x ≤ ∑ x ∈ Sq (r+1) \ Sq r, 800/(69*(r+1:ℝ))^3 := sum_le_sum fun x hx => by
      --> x : ℤ × ℤ;  hx : x ∈ Sq (r + 1) \ Sq r  ⊢ Uz x ≤ 800 / (69 * (↑r + 1)) ^ 3
      have e : ds x = r+1 := by simp at hx; /-> hx : ds x ≤ r + 1 ∧ r < ds x -/ omega
      have := gap_big x; rw [e] at this; push_cast at this
      --> this : 4780 * (↑r + 1) ^ 2 - 3e7 ≤ gap (Rv x 0 - 158) (Rv x 0 + 158) ^ 2 + gap (Rv x 1 - 138.52) (Rv x 1 + 138.52) ^ 2
      rw [Uz, if_neg (by omega), crude]; gcongr; /-> ⊢ 69 * (↑r + 1) ≤ √(gap (Rv x 0 - 158) (Rv x 0 + 158) ^ 2 + gap (Rv x 1 - 138.52) (Rv x 1 + 138.52) ^ 2) -/ exact le_sqrt_of_sq_le (by nlinarith only [this, h'])
    simp only [sum_sdiff_eq_sub s, sum_Sq _ fun _ => _ / _] at this; simp at this
    --> this : ∑ x ∈ Sq (r + 1), Uz x ≤ (2 * (↑r + 1) + 1) * ((2 * (↑r + 1) + 1) * (800 / (69 * (↑r + 1)) ^ 3)) - (2 * ↑r + 1) * ((2 * ↑r + 1) * (800 / (69 * (↑r + 1)) ^ 3)) + ∑ x ∈ Sq r, Uz x
    refine le_trans ?_ ih; grw [this]; push_cast; field_simp; norm_num; /-> ⊢ ↑r * (800 * ((2 * (↑r + 1) + 1) ^ 2 - (2 * ↑r + 1) ^ 2) + (↑r + 1) ^ 3 * 328509 * ∑ x ∈ Sq r, Uz x + (↑r + 1) ^ 2 * 328509 * (1 / 50)) ≤ (↑r + 1) ^ 3 * 328509 * (↑r * ∑ x ∈ Sq r, Uz x + 1 / 50) -/ nlinarith only [h']

/-- The ingredients of the trial state. -/
structure Tr (ι : Type) [Fintype ι] [DecidableEq ι] (N : ℕ) where
  F : Facts2
  lab : Fin N → Gp
  inj : lab.Injective
  ix : ι → Gp × Fin 2
  em : Fin N × Fin 2 ↪ ι
  nx : Fin N → ι
  ie (p) : ix (em p) = (lab p.1, p.2)
  ine (i) : ix (nx i) = (lab i + e1, 0)
  G : (ι → ℝ) → ℝ
  sG : ContDiff ℝ (⊤:ℕ∞) G
  hG : IsG (wd (G ·^2)) (CM ix)
  sy : (CM ix).IsHermitian
  q : Fin 2 → ℝ → ℝ
  hq (k) : Park (pa k) (pw k) (q k)
namespace Tr
variable (T : Tr ι N)
abbrev γ := wd (T.G ·^2)
instance : IsProbabilityMeasure T.γ := T.hG.prob
instance : IsProbabilityMeasure (qm T.q) := qm_prob T.hq
def LV (i : Fin N) : Fin 5 → ι → ℝ := ![bv (T.em (i,0)) - bv (T.nx i), bv (T.em (i,0)), -bv (T.em (i,0)), bv (T.em (i,1)), -bv (T.em (i,1))]
def θ (y : ι → ℝ) (p : Fin N × Fin 5) := π/2 * eta ((T.LV p.1 p.2 ⬝ᵥ y - thr p.2)/2)
lemma sθ : ContDiff ℝ (⊤:ℕ∞) T.θ := by unfold θ dotProduct; /-> ⊢ ContDiff ℝ ↑⊤ fun y p => π / 2 * eta ((∑ i, T.LV p.1 p.2 i * y i - thr ↑p.2) / 2) -/ fun_prop
abbrev ν := nu T.em T.G T.q T.θ
instance : IsFiniteMeasure T.ν := by
  have m := T.sG.continuous; have := T.sθ.continuous; have := (QQ_s (N := N) T.hq).continuous
  --> m : Continuous T.G;  this✝ : Continuous T.θ;  this : Continuous (QQ T.q)
  have fin S : IsFiniteMeasure (wd (psi T.G T.q T.θ S ·^2)) := isFiniteMeasure_withDensity_ofReal
    ((((IB.one (μ := T.γ) (f := fun _ => 1) (by simp)).wd m.measurable).prod (.one (QQ_pi T.hq N).1) zero_le_one).mono (by unfold psi; /-> S : Fin N × Fin 5 → Bool  ⊢ Measurable fun p => (JS S (T.θ p.1) * T.G p.1 * QQ T.q p.2) ^ 2 -/ fun_prop)
      (.of_forall fun p => ⟨sq_nonneg _, by simp only [psi, mul_pow]; grw [JS_le]; simp⟩)).1.2
  unfold ν nu; /-> ⊢ IsFiniteMeasure (∑ S, Measure.map (mx T.em S) (wd fun x => psi T.G T.q T.θ S x ^ 2)) -/ infer_instance
lemma bvC (C : Matrix ι ι ℝ) (e f) : bv e ⬝ᵥ C *ᵥ bv f = C e f := by simp [bv]
lemma sg {e f e' f' x y a b} (h1 : T.ix e = (x,a)) (h2 : T.ix f = (y,a)) (h3 : T.ix e' = (x,b)) (h4 : T.ix f' = (y,b)) {d} (e0 : x-y = d) (h : ds d.1 ≤ 3000) :
    (bv e - bv f) ⬝ᵥ CM T.ix *ᵥ (bv e' - bv f') = Sg (nt d.1.1) (nt d.1.2) d.2.val a b := by
  simp only [mulVec_sub, sub_dotProduct, dotProduct_sub, bvC]; rw [← T.sy.apply f e', ← T.sy.apply f f']
  --> ⊢ CM T.ix e e' - star (CM T.ix e' f) - (CM T.ix e f' - star (CM T.ix f' f)) = …
  have z a b : Cr 0 0 a b = corr 0 4000 4000 0 a b := Cr_eq _ _ _ _ (by decide)
  simp [CM, h1, h2, h3, h4, e0, Cr_eq _ _ _ _ h, z, Sg]; /-> ⊢ corr 0 4000 4000 0 ↑a ↑b - corr 0 (nt d.1.1) (nt d.1.2) d.2.val ↑b ↑a - (corr 0 (nt d.1.1) (nt d.1.2) d.2.val ↑a ↑b - corr 0 4000 4000 0 ↑b ↑a) = corr 0 4000 4000 0 ↑a ↑b + corr 0 4000 4000 0 ↑b ↑a - corr 0 (nt d.1.1) (nt d.1.2) d.2.val ↑a ↑b - corr 0 (nt d.1.1) (nt d.1.2) d.2.val ↑b ↑a -/ ring
lemma pr (i m) : IB T.γ (fun y => if thr (m : Fin 5) < T.LV i m ⬝ᵥ y then 1 else 0) (prob m) := by
  have s : MeasurableSet {y | thr m < T.LV i m ⬝ᵥ y} := measurableSet_lt (by fun_prop) (by fun_prop)
  refine ⟨(integrable_const (1:ℝ)).indicator s, (integral_indicator_one s).trans_le (T.hG.tail _ ?_ (T.F.2.1.2 m m.2) (by unfold thr; /-> ⊢ 0 < if ↑m = 0 then 77.99 else if ↑m < 3 then 77 else 64 -/ positivity))⟩
  --> ⊢ T.LV i m ⬝ᵥ CM T.ix *ᵥ T.LV i m = var ↑m
  have z a : Cr 0 0 a a = corr 0 4000 4000 0 a a := Cr_eq _ _ _ _ (by decide)
  fin_cases m
  --> s : MeasurableSet {y | thr ↑((fun i => i) ⟨0, ⋯⟩) < T.LV i ((fun i => i) ⟨0, ⋯⟩) ⬝ᵥ y}
  --> ⊢ T.LV i ((fun i => i) ⟨0, ⋯⟩) ⬝ᵥ CM T.ix *ᵥ T.LV i ((fun i => i) ⟨0, ⋯⟩) = var ↑((fun i => i) ⟨0, ⋯⟩)
  · exact T.sg (T.ie _) (T.ine i) (T.ie _) (T.ine i) (d := -e1) (by simp) (by decide)
  --> s : MeasurableSet {y | thr ↑((fun i => i) ⟨1, ⋯⟩) < T.LV i ((fun i => i) ⟨1, ⋯⟩) ⬝ᵥ y}
  --> ⊢ T.LV i ((fun i => i) ⟨1, ⋯⟩) ⬝ᵥ CM T.ix *ᵥ T.LV i ((fun i => i) ⟨1, ⋯⟩) = var ↑((fun i => i) ⟨1, ⋯⟩)
  all_goals simp [LV, mulVec_neg, bvC, CM, T.ie, z, var]
lemma g01 (θ) (i : Fin N) : 0 ≤ gg θ i ∧ 0 ≤ 1 - gg θ i := ⟨prod_nonneg fun _ _ => sq_nonneg _, sub_nonneg.2 (prod_le_one (fun _ _ => sq_nonneg _) fun _ _ => cos_sq_le_one _)⟩
lemma hP (i) : IB T.γ (fun y => 1 - gg (T.θ y) i) Pb := by
  rw [Pb, sum_range]; refine (IB.sum univ (T.pr i)).mono (by unfold gg θ; fun_prop) (.of_forall fun y => ⟨(g01 ..).2, ?_⟩)
  --> y : ι → ℝ  ⊢ 1 - gg (T.θ y) i ≤ ∑ i_1, if thr ↑i_1 < T.LV i i_1 ⬝ᵥ y then 1 else 0
  by_cases! h : ∃ m : Fin 5, thr m < T.LV i m ⬝ᵥ y
  --> h : ∃ m, thr ↑m < T.LV i m ⬝ᵥ y
  · obtain ⟨m, h⟩ := h
    --> m : Fin 5;  h : thr ↑m < T.LV i m ⬝ᵥ y
    exact le_trans (by simp [h, (g01 _ i).1]) (single_le_sum (fun _ _ => by positivity) (mem_univ m))
  --> h : ∀ (m : Fin 5), T.LV i m ⬝ᵥ y ≤ thr ↑m
  · have z m : T.θ y (i,m) = 0 := by rw [θ, eta0 (by linarith [h m]), mul_zero]
    simp [gg, z]
include T in
lemma P0 : 0 ≤ Pb := sum_nonneg fun m h => by have := T.F.2.1.2 m (mem_range.1 h); unfold prob thr; /-> this : 0 < var m  ⊢ 0 ≤ (var m / if m = 0 then 77.99 else if m < 3 then 77 else 64) * (rexp (-(if m = 0 then 77.99 else if m < 3 then 77 else 64) ^ 2 / (2 * var m)) / √(2 * π * var m)) -/ positivity
lemma ok {y i} (h : ∀ m, cos (T.θ y (i,m)) ≠ 0) : Al (res T.em y i) ∧ res T.em y i 1 ≤ 66 ∧ res T.em y i 0 - y (T.nx i) ≤ 79.99 := by
  have k m : T.LV i m ⬝ᵥ y < thr m + 2 := lt_of_not_ge fun k => h m (by rw [θ, eta1 (by linarith)]; /-> m : Fin 5;  k : thr ↑m + 2 ≤ T.LV i m ⬝ᵥ y  ⊢ cos (π / 2 * 1) = 0 -/ simp)
  simp [Fin.forall_fin_succ, LV, bv, thr] at k
  --> k : y (T.em (i, 0)) - y (T.nx i) < 77.99 + 2 ∧ y (T.em (i, 0)) < 77 + 2 ∧ -y (T.em (i, 0)) < 77 + 2 ∧ y (T.em (i, 1)) < 64 + 2 ∧ -y (T.em (i, 1)) < 64 + 2
  obtain ⟨_, _, _, _, _⟩ := k
  --> left✝³ : y (T.em (i, 0)) - y (T.nx i) < 77.99 + 2;  left✝² : y (T.em (i, 0)) < 77 + 2
  --> left✝¹ : -y (T.em (i, 0)) < 77 + 2;  left✝ : y (T.em (i, 1)) < 64 + 2
  --> right✝ : -y (T.em (i, 1)) < 64 + 2
  unfold Al res; /-> ⊢ ((-79 ≤ y (T.em (i, 0)) ∧ y (T.em (i, 0)) ≤ 79) ∧ -66 ≤ y (T.em (i, 1)) ∧ y (T.em (i, 1)) ≤ 72.52) ∧ y (T.em (i, 1)) ≤ 66 ∧ y (T.em (i, 0)) - y (T.nx i) ≤ 79.99 -/ refine ⟨⟨⟨?_, ?_⟩, ?_, ?_⟩, ?_, ?_⟩ <;> linarith
lemma dom (inj : T.ix.Injective) (S p) (h : psi T.G T.q T.θ S p ≠ 0) : Dom T.lab (mx T.em S p) := by
  simp only [psi, mul_ne_zero_iff, JS, QQ, prod_ne_zero_iff, mem_univ, true_imp_iff] at h
  --> h : ((∀ (a : Fin N × Fin 5), cos (T.θ p.1 a + ph (S a)) ≠ 0) ∧ T.G p.1 ≠ 0) ∧ ∀ (a : Fin N) (a_1 : Fin 2), T.q a_1 (p.2 a a_1) ≠ 0
  have a i : Pk (p.2 i) := ⟨(T.hq 0).sup _ (h.2 i 0), (T.hq 1).sup _ (h.2 i 1)⟩
  have b i (g : good S i) := T.ok (y := p.1) (i := i) fun m => by simpa [ph, g m] using h.1.1 (i,m)
  --> b : ∀ (i : Fin N), good S i → Al (res T.em p.1 i) ∧ res T.em p.1 i 1 ≤ 66 ∧ res T.em p.1 i 0 - p.1 (T.nx i) ≤ 79.99
  intro i; unfold mx; split_ifs with g
  --> i : Fin N;  g : good S i
  --> ⊢ Al (res T.em p.1 i) ∧ (res T.em p.1 i 1 ≤ 66 ∨ Pk (res T.em p.1 i)) ∧ ∀ (j : Fin N), T.lab j = T.lab i + e1 → res T.em p.1 i 1 ≤ 66 → (if good S j then res T.em p.1 j else p.2 j) 1 ≤ 66 → res T.em p.1 i 0 - (if good S j then res T.em p.1 j else p.2 j) 0 ≤ 79.99
  · refine ⟨(b i g).1, .inl (b i g).2.1, fun j e _ => ?_⟩
    --> j : Fin N;  e : T.lab j = T.lab i + e1;  x✝ : res T.em p.1 i 1 ≤ 66
    split_ifs <;> intro k
    --> h✝ : good S j;  k : res T.em p.1 j 1 ≤ 66  ⊢ res T.em p.1 i 0 - res T.em p.1 j 0 ≤ 79.99
    · simpa only [inj (show T.ix (T.nx i) = T.ix (T.em (j,0)) by rw [T.ie, T.ine, e]), res] using (b i g).2.2
    --> h✝ : ¬good S j;  k : p.2 j 1 ≤ 66  ⊢ res T.em p.1 i 0 - p.2 j 0 ≤ 79.99
    · linarith [(a j).2.1]
  --> i : Fin N;  g : ¬good S i
  --> ⊢ Al (p.2 i) ∧ (p.2 i 1 ≤ 66 ∨ Pk (p.2 i)) ∧ ∀ (j : Fin N), T.lab j = T.lab i + e1 → p.2 i 1 ≤ 66 → (if good S j then res T.em p.1 j else p.2 j) 1 ≤ 66 → p.2 i 0 - (if good S j then res T.em p.1 j else p.2 j) 0 ≤ 79.99
  · exact ⟨(a i).al, .inr (a i), fun _ _ _ _ => by linarith [(a i).2.1]⟩
def s (i j : Fin N) (z : Fin N → R2) := ss (Rv (T.lab i - T.lab j).1 + (z i - z j))
@[fun_prop] lemma ms (i j) : Measurable (T.s i j) := by unfold s ss; /-> ⊢ Measurable fun z => (Rv (T.lab i - T.lab j).1 + (z i - z j)) 0 ^ 2 + (Rv (T.lab i - T.lab j).1 + (z i - z j)) 1 ^ 2 -/ fun_prop
lemma s0 (i j z) : 0 ≤ T.s i j z := ss_nn _
def EE (d : Gp) := eg (Sg (nt d.1.1) (nt d.1.2) d.2.val 0 0) (Sg (nt d.1.1) (nt d.1.2) d.2.val 0 1) (Sg (nt d.1.1) (nt d.1.2) d.2.val 1 1) (Rv d.1 0) (Rv d.1 1)
def hh (α : ℝ) (R z : R2) := exp (-α * ss (R + z))
@[fun_prop] lemma hc (α R) : Continuous (hh α R) := by unfold hh ss; /-> ⊢ Continuous fun z => rexp (-α * ((R + z) 0 ^ 2 + (R + z) 1 ^ 2)) -/ fun_prop
lemma h0 (α R z) : 0 ≤ hh α R z := exp_nonneg _
lemma h1 {α} (h : 0 ≤ α) (R z) : |hh α R z| ≤ 1 := by simpa [hh] using mul_nonneg h (ss_nn _)
lemma wd1 {i j d} (n : i ≠ j) (e : T.lab i - T.lab j = d) (h : ds d.1 ≤ 150) : 1 ≤ wide (nt d.1.1) (nt d.1.2) d.2.val := by
  have := (T.F.2.2.2.1 (nt d.1.1-3850) (by geo) (nt d.1.2-3850) (by geo) _ d.2.val_lt).resolve_left fun k =>
    n (T.inj (sub_eq_zero.1 (e.trans (Prod.ext (by geo) (by simpa using k.2.2)))))
  --> this : 1 ≤ wide (nt d.1.1 - 3850 + 3850) (nt d.1.2 - 3850 + 3850) d.2.val
  rwa [Nat.sub_add_cancel (by geo), Nat.sub_add_cancel (by geo)] at this
lemma ee {i j d α} (n : i ≠ j) (e : T.lab i - T.lab j = d) (h : ds d.1 ≤ 150) (hα : 0 ≤ α) :
    Integrable (fun y => hh α (Rv d.1) (res T.em y i - res T.em y j)) T.γ ∧ ∫ y, hh α (Rv d.1) (res T.em y i - res T.em y j) ∂T.γ = EE d α := by
  refine ⟨.of_bound (by unfold res; fun_prop) 1 (.of_forall fun _ => h1 hα ..), ?_⟩
  --> ⊢ ∫ (y : ι → ℝ), hh α (Rv d.1) (res T.em y i - res T.em y j) ∂T.γ = EE d α
  obtain ⟨w1, w2⟩ := le_min_iff.1 (T.wd1 n e h)
  --> w1 : 1 ≤ Sg (nt d.1.1) (nt d.1.2) d.2.val 0 0
  --> w2 : 1 ≤ Sg (nt d.1.1) (nt d.1.2) d.2.val 0 0 * Sg (nt d.1.1) (nt d.1.2) d.2.val 1 1 - Sg (nt d.1.1) (nt d.1.2) d.2.val 0 1 ^ 2
  have g := T.hG.map fun a => bv (T.em (i,a)) - bv (T.em (j,a))
  --> g : IsG (Measure.map (fun y a => (bv (T.em (i, a)) - bv (T.em (j, a))) ⬝ᵥ y) (wd fun x => T.G x ^ 2)) (of fun a b => (bv (T.em (i, a)) - bv (T.em (j, a))) ⬝ᵥ CM T.ix *ᵥ (bv (T.em (i, b)) - bv (T.em (j, b))))
  simp only [fun a b => T.sg (T.ie (i,a)) (T.ie (j,a)) (T.ie (i,b)) (T.ie (j,b)) e (by omega)] at g
  --> g : IsG … (of fun a b => Sg (nt d.1.1) (nt d.1.2) d.2.val ↑a ↑b)
  refine Eq.trans ?_ (IsG.eg (γ := T.γ.map fun y a => (bv (T.em (i,a)) - bv (T.em (j,a))) ⬝ᵥ y) ?_ (by linarith only [w1]) (by linarith only [w2]) (Rv d.1) hα)
  --> ⊢ … = ∫ (u : R2), rexp (-α * ss (Rv d.1 + u)) ∂Measure.map (fun y a => (bv (T.em (i, a)) - bv (T.em (j, a))) ⬝ᵥ y) T.γ
  · rw [integral_map (by fun_prop) (by unfold ss; fun_prop)]; simp [hh, bv]; /-> ⊢ ∫ (y : ι → ℝ), rexp (-(α * ss (Rv d.1 + (res T.em y i - res T.em y j)))) ∂T.γ = ∫ (x : ι → ℝ), rexp (-(α * ss (Rv d.1 + fun a => x (T.em (i, a)) - x (T.em (j, a))))) ∂T.γ -/ rfl
  --> ⊢ IsG (Measure.map (fun y a => (bv (T.em (i, a)) - bv (T.em (j, a))) ⬝ᵥ y) T.γ) !![Sg (nt d.1.1) (nt d.1.2) d.2.val 0 0, Sg (nt d.1.1) (nt d.1.2) d.2.val 0 1; Sg (nt d.1.1) (nt d.1.2) d.2.val 0 1, Sg (nt d.1.1) (nt d.1.2) d.2.val 1 1]
  · convert g using 1; ext a b; fin_cases a <;> fin_cases b <;> simp [Sg]; /-> ⊢ corr 0 4000 4000 0 0 1 + corr 0 4000 4000 0 1 0 - corr 0 (nt d.1.1) (nt d.1.2) d.2.val 0 1 - corr 0 (nt d.1.1) (nt d.1.2) d.2.val 1 0 = corr 0 4000 4000 0 1 0 + corr 0 4000 4000 0 0 1 - corr 0 (nt d.1.1) (nt d.1.2) d.2.val 1 0 - corr 0 (nt d.1.1) (nt d.1.2) d.2.val 0 1 -/ ring
def ni {i j} {α : ℝ} (n : i ≠ j) (hα : 0 ≤ α) (R) := nu_int T.em T.hq T.sG.continuous T.sθ.continuous (hc α R) (h1 hα R) n
lemma hi {i j x c} (n : i ≠ j) (e : T.lab i - T.lab j = (x,0)) (h : ds x ≤ 150) (c0 : 0 ≤ c) (c1 : c ≤ 1) : IB T.ν (fun z => 1/√(T.s i j z) - c * (1/√(T.s i j z+1600))) (Hi (nt x.1) (nt x.2) c) := by
  obtain ⟨r0, r1, r2⟩ := @Rv_eq x (by omega)
  --> r0 : Rv x 0 = Rx (nt x.1) (nt x.2);  r1 : Rv x 1 = Ry (nt x.2)
  --> r2 : Numerics.dist (nt x.1) (nt x.2) = ds x
  have B x y t : 0 ≤ B2 x y t := mul_nonneg (B1_nn ..) (B1_nn ..)
  refine (quad_hi (T.ms i j) (T.s0 i j) (T.F.2.2.1 (ds x) (by omega)) (F := fun t => EE (x,0) (t^2) + B2 (Rv x 0) (Rv x 1) t * Pb + B2 (-Rv x 0) (-Rv x 1) t * Pb) (fun t ht => ?_) (fun t ht => ?_) c0 c1).le
    (by simp only [Hi, EE, r0, r1, r2, sp, ZMod.val_zero, le_refl])
  --> t : ℝ;  ht : t ≥ 0
  --> ⊢ Lt T.ν (T.s i j) (t ^ 2) ≤ EE (x, 0) (t ^ 2) + B2 (Rv x 0) (Rv x 1) t * Pb + B2 (-Rv x 0) (-Rv x 1) t * Pb
  · obtain ⟨I, k⟩ := T.ni n (sq_nonneg t) (Rv x)
    --> I : Integrable (fun y => Ker (qm T.q) (hh (t ^ 2) (Rv x)) (gg (T.θ y) i) (gg (T.θ y) j) (res T.em y i) (res T.em y j)) (wd fun x => T.G x ^ 2)
    --> k : ∫ (z : Fin N → R2), hh (t ^ 2) (Rv x) (z i - z j) ∂nu T.em T.G T.q T.θ = ∫ (y : ι → ℝ), Ker (qm T.q) (hh (t ^ 2) (Rv x)) (gg (T.θ y) i) (gg (T.θ y) j) (res T.em y i) (res T.em y j) ∂wd fun x => T.G x ^ 2
    have E := T.ee n e h (sq_nonneg t)
    --> E : Integrable (fun y => hh (t ^ 2) (Rv (x, 0).1) (res T.em y i - res T.em y j)) T.γ ∧ ∫ (y : ι → ℝ), hh (t ^ 2) (Rv (x, 0).1) (res T.em y i - res T.em y j) ∂T.γ = EE (x, 0) (t ^ 2)
    have := (IB.add ⟨E.1, E.2.le⟩ ((T.hP i).c (B (Rv x 0) (Rv x 1) t))).add ((T.hP j).c (B (-Rv x 0) (-Rv x 1) t))
    --> this : IB T.γ (fun x_1 => hh (t ^ 2) (Rv (x, 0).1) (res T.em x_1 i - res T.em x_1 j) + B2 (Rv x 0) (Rv x 1) t * (1 - gg (T.θ x_1) i) + B2 (-Rv x 0) (-Rv x 1) t * (1 - gg (T.θ x_1) j)) (EE (x, 0) (t ^ 2) + B2 (Rv x 0) (Rv x 1) t * Pb + B2 (-Rv x 0) (-Rv x 1) t * Pb)
    have al y i (h : gg (T.θ y) i ≠ 0) := (T.ok fun m => ne_zero_pow two_ne_zero (prod_ne_zero_iff.1 h m (mem_univ _))).1
    --> al : ∀ (y : ι → ℝ) (i : Fin N), gg (T.θ y) i ≠ 0 → Al (res T.em y i)
    simp only [Lt, s, e]
    --> ⊢ ∫ (x_1 : Fin N → R2), rexp (-t ^ 2 * ss (Rv x + (x_1 i - x_1 j))) ∂T.ν ≤ …
    refine k.trans_le (le_trans (integral_mono I this.1 fun y => Ker_hi (h0 _ _) (g01 ..) (g01 ..) (al y i) (al y j) ?_ (fun _ => B2_ge T.hq ht _) (fun y hy => ?_) (B ..) (B ..)) this.2)
    --> y : ι → ℝ  ⊢ ∀ᵐ (z : R2) ∂qm T.q, Al z
    · have k k : ∀ᵐ z ∂qm T.q, T.q k (z k) ≠ 0 := by
        have := fun k => wd_prob (T.hq k).one
        --> this : ∀ (k : Fin 2), IsProbabilityMeasure (wd fun x => T.q k x ^ 2)
        exact Measure.tendsto_eval_ae_ae.eventually (p := (T.q k · ≠ 0)) ((ae_withDensity_iff ((T.hq k).s.continuous.measurable.pow_const 2).ennreal_ofReal).2 (by simp))
      filter_upwards [k 0, k 1] with z a b using Pk.al ⟨(T.hq 0).sup _ a, (T.hq 1).sup _ b⟩
    --> y✝ : ι → ℝ;  y : R2;  hy : Al y
    --> ⊢ ∫ (z : R2), hh (t ^ 2) (Rv x) (y - z) ∂qm T.q ≤ B2 (-Rv x 0) (-Rv x 1) t
    · refine le_of_eq_of_le ?_ (B2_ge T.hq ht (-Rv x) hy); /-> ⊢ ∫ (z : R2), hh (t ^ 2) (Rv x) (y - z) ∂qm T.q = ∫ (z : R2), rexp (-t ^ 2 * ss (-Rv x + (z - y))) ∂qm T.q -/ simp only [hh, show ∀ z, Rv x + (y-z) = -(-Rv x + (z-y)) by intro; abel, ss_neg]
  --> t : ℝ;  ht : t > 0
  --> ⊢ EE (x, 0) (t ^ 2) + B2 (Rv x 0) (Rv x 1) t * Pb + B2 (-Rv x 0) (-Rv x 1) t * Pb ≤ 1 / t ^ 2
  · obtain ⟨w1, w2⟩ := le_min_iff.1 (T.wd1 n e h)
    --> w1 : 1 ≤ Sg (nt (x, 0).1.1) (nt (x, 0).1.2) (x, 0).2.val 0 0
    --> w2 : 1 ≤ Sg (nt (x, 0).1.1) (nt (x, 0).1.2) (x, 0).2.val 0 0 * Sg (nt (x, 0).1.1) (nt (x, 0).1.2) (x, 0).2.val 1 1 - Sg (nt (x, 0).1.1) (nt (x, 0).1.2) (x, 0).2.val 0 1 ^ 2
    have b x y : B2 x y t * Pb ≤ 1/(4*t^2) := by
      refine (mul_le_of_le_one_right (B ..) T.F.2.1.1).trans ((mul_le_mul (B1_le _ (by simp) ht) (B1_le _ (by norm_num) ht) (B1_nn ..) (by positivity)).trans ?_)
      --> ⊢ 2 * √π / (3 * 26 * t) * (2 * √π / (3 * 2.17 * t)) ≤ 1 / (4 * t ^ 2)
      field_simp; /-> ⊢ 2 ^ 2 * √π ^ 2 * 4 ≤ 3 ^ 2 * 26 * 2.17 -/ linarith only [sq_sqrt pi_pos.le, pi_le_four]
    have k {a b c : ℝ} x y (w1 : 1 ≤ a) (w2 : 1 ≤ a*c-b^2) : eg a b c x y (t^2) ≤ 1/(2*t^2) := by
      have a0 : 0 < a := by linarith only [w1]
      have c0 : 0 < c := by nlinarith only [a0, w2]
      have q : 0 ≤ c*x^2-2*b*x*y+a*y^2 := nonneg_of_mul_nonneg_right (by linear_combination sq_nonneg (a*y-b*x) + x^2 * w2 + sq_nonneg x) a0
      have d : (2*t^2)^2 ≤ (1+2*t^2*a)*(1+2*t^2*c) - (2*t^2*b)^2 := by linear_combination 4*t^4*w2 + 2*t^2*(a0.le+c0.le)
      exact div_le_div₀ zero_le_one (exp_le_one_iff.2 (div_nonpos_of_nonpos_of_nonneg (by linear_combination 2*t^4*q + sq_nonneg (t*x) + sq_nonneg (t*y)) ((sq_nonneg _).trans d))) (by positivity) (le_sqrt_of_sq_le d)
    grw [b, b, EE, k _ _ w1 w2]; apply le_of_eq; /-> ⊢ 1 / (2 * t ^ 2) + 1 / (4 * t ^ 2) + 1 / (4 * t ^ 2) = 1 / t ^ 2 -/ ring
lemma lo {i j x} (n : i ≠ j) (e : T.lab i - T.lab j = (x,1)) (h : ds x ≤ 150) : IB T.ν (fun z => -(1/√(T.s i j z+1600))) (-Lo (nt x.1) (nt x.2)) := by
  obtain ⟨r0, r1, r2⟩ := @Rv_eq x (by omega)
  --> r0 : Rv x 0 = Rx (nt x.1) (nt x.2);  r1 : Rv x 1 = Ry (nt x.2)
  --> r2 : Numerics.dist (nt x.1) (nt x.2) = ds x
  refine (quad_lo (T.ms i j) (T.s0 i j) (T.F.2.2.1 (ds x) (by omega)) (F := fun α => lowF (EE (x,1) α) (EE (x,1) (32*α))) fun α hα => max_le (Lt0 _) ?_).le
    (by simp only [Lo, EE, r0, r1, r2, sp, show (1 : ZMod 2).val = 1 from rfl, le_refl])
  --> α : ℝ;  hα : α ≥ 0
  --> ⊢ EE (x, 1) α - min (2 * Pb) (2 * Pb * rexp (log (EE (x, 1) (32 * α) * 16 / Pb) / 32) + EE (x, 1) (32 * α) / rexp (log (EE (x, 1) (32 * α) * 16 / Pb) / 32) ^ 31) ≤ Lt T.ν (T.s i j) α
  have k {a b} (a0 : 0 ≤ a) (b0 : 0 ≤ b) (H : ∀ h : ℝ, 0 ≤ h → h ≤ 1 → h ≤ a + b*h^32) : EE (x,1) α - Lt T.ν (T.s i j) α ≤ 2*Pb*a + EE (x,1) (32*α) * b := by
    obtain ⟨I, k⟩ := T.ni n hα (Rv x)
    --> I : Integrable (fun y => Ker (qm T.q) (hh α (Rv x)) (gg (T.θ y) i) (gg (T.θ y) j) (res T.em y i) (res T.em y j)) (wd fun x => T.G x ^ 2)
    --> k : ∫ (z : Fin N → R2), hh α (Rv x) (z i - z j) ∂nu T.em T.G T.q T.θ = ∫ (y : ι → ℝ), Ker (qm T.q) (hh α (Rv x)) (gg (T.θ y) i) (gg (T.θ y) j) (res T.em y i) (res T.em y j) ∂wd fun x => T.G x ^ 2
    have E := T.ee n e h hα; have E' := T.ee n e h (α := 32*α) (by positivity)
    --> E : Integrable (fun y => hh α (Rv (x, 1).1) (res T.em y i - res T.em y j)) T.γ ∧ ∫ (y : ι → ℝ), hh α (Rv (x, 1).1) (res T.em y i - res T.em y j) ∂T.γ = EE (x, 1) α
    --> E' : Integrable (fun y => hh (32 * α) (Rv (x, 1).1) (res T.em y i - res T.em y j)) T.γ ∧ ∫ (y : ι → ℝ), hh (32 * α) (Rv (x, 1).1) (res T.em y i - res T.em y j) ∂T.γ = EE (x, 1) (32 * α)
    have := ((IB.add ⟨I, k.ge⟩ (((T.hP i).add (T.hP j)).c a0))).add (.c ⟨E'.1, E'.2.le⟩ b0)
    --> this : IB (wd fun x => T.G x ^ 2) (fun x_1 => Ker (qm T.q) (hh α (Rv x)) (gg (T.θ x_1) i) (gg (T.θ x_1) j) (res T.em x_1 i) (res T.em x_1 j) + a * (1 - gg (T.θ x_1) i + (1 - gg (T.θ x_1) j)) + b * hh (32 * α) (Rv (x, 1).1) (res T.em x_1 i - res T.em x_1 j)) (∫ (z : Fin N → R2), hh α (Rv x) (z i - z j) ∂nu T.em T.G T.q T.θ + a * (Pb + Pb) + b * EE (x, 1) (32 * α))
    have := E.2.ge.trans <| le_trans (integral_mono E.1 this.1 fun y => by
      --> y : ι → ℝ
      --> ⊢ hh α (Rv (x, 1).1) (res T.em y i - res T.em y j) ≤ Ker (qm T.q) (hh α (Rv x)) (gg (T.θ y) i) (gg (T.θ y) j) (res T.em y i) (res T.em y j) + a * (1 - gg (T.θ y) i + (1 - gg (T.θ y) j)) + b * hh (32 * α) (Rv (x, 1).1) (res T.em y i - res T.em y j)
      have K := Ker_lo (μ := qm T.q) (h0 α (Rv x)) (g01 (T.θ y) i) (g01 (T.θ y) j) (res T.em y i) (res T.em y j)
      --> K : gg (T.θ y) i * gg (T.θ y) j * hh α (Rv x) (res T.em y i - res T.em y j) ≤ Ker (qm T.q) (hh α (Rv x)) (gg (T.θ y) i) (gg (T.θ y) j) (res T.em y i) (res T.em y j)
      obtain ⟨u0, u1⟩ := g01 (T.θ y) i; obtain ⟨v0, v1⟩ := g01 (T.θ y) j
      --> u0 : 0 ≤ gg (T.θ y) i;  u1 : 0 ≤ 1 - gg (T.θ y) i;  v0 : 0 ≤ gg (T.θ y) j;  v1 : 0 ≤ 1 - gg (T.θ y) j
      dsimp only; generalize res T.em y i - _ = z at K ⊢; generalize gg (T.θ y) i = u at *; generalize gg (T.θ y) j = v at *
      --> z : R2;  u : ℝ;  u0 : 0 ≤ u;  u1 : 0 ≤ 1 - u;  v : ℝ;  v0 : 0 ≤ v;  v1 : 0 ≤ 1 - v
      --> K : u * v * hh α (Rv x) z ≤ Ker (qm T.q) (hh α (Rv x)) u v (res T.em y i) (res T.em y j)
      --> ⊢ hh α (Rv x) z ≤ Ker (qm T.q) (hh α (Rv x)) u v (res T.em y i) (res T.em y j) + a * (1 - u + (1 - v)) + b * hh (32 * α) (Rv x) z
      have : 0 ≤ 1-u*v := by nlinarith only [u0, u1, v1]
      rw [show hh (32*α) (Rv x) z = hh α (Rv x) z^32 by simp only [hh, ← exp_nat_mul, exp_eq_exp]; push_cast; /-> ⊢ -(32 * α) * ss (Rv x + z) = 32 * (-α * ss (Rv x + z)) -/ ring]
      --> ⊢ hh α (Rv x) z ≤ … + b * hh α (Rv x) z ^ 32
      linear_combination K + (1-u*v) * H _ (h0 α (Rv x) z) (le_of_abs_le (h1 hα ..)) + a*(1-u) * v1 + u*v*b * pow_nonneg (h0 α (Rv x) z) 32) this.2
    --> this : EE (x, 1) α ≤ … + b * EE (x, 1) (32 * α)
    simp only [Lt, s, e, hh] at this ⊢; /-> this : EE (x, 1) α ≤ ∫ (z : Fin N → R2), rexp (-α * ss (Rv x + (z i - z j))) ∂nu T.em T.G T.q T.θ + a * (Pb + Pb) + b * EE (x, 1) (32 * α)  ⊢ EE (x, 1) α - ∫ (x_1 : Fin N → R2), rexp (-α * ss (Rv x + (x_1 i - x_1 j))) ∂T.ν ≤ 2 * Pb * a + EE (x, 1) (32 * α) * b -/ linarith only [this]
  rw [sub_le_comm]; refine le_min (by simpa using k zero_le_one le_rfl (by simp)) ?_
  --> ⊢ EE (x, 1) α - Lt T.ν (T.s i j) α ≤ … + …
  have p := exp_pos (log (EE (x,1) (32*α) * 16/Pb)/32); generalize exp _ = l at p ⊢
  --> l : ℝ;  p : 0 < l  ⊢ EE (x, 1) α - Lt T.ν (T.s i j) α ≤ 2 * Pb * l + EE (x, 1) (32 * α) / l ^ 31
  refine k p.le (by positivity) fun h h0 _ => ?_
  --> h : ℝ;  h0 : 0 ≤ h;  x✝ : h ≤ 1  ⊢ h ≤ l + (l ^ 31)⁻¹ * h ^ 32
  rcases le_total h l with k | k
  --> k : h ≤ l
  · exact le_add_of_le_of_nonneg k (by positivity)
  --> k : l ≤ h
  · refine le_add_of_nonneg_of_le p.le ?_; rw [le_inv_mul_iff₀ (by positivity), pow_succ h]; /-> ⊢ l ^ 31 * h ≤ h ^ 31 * h -/ gcongr
lemma far {i j j'} (h : 7 < ds (T.lab i - T.lab j).1) (e : (T.lab j').1 = (T.lab j).1) (t : ℝ) : Lt T.ν (T.s i j) (t^2) = Lt T.ν (T.s i j') (t^2) := by
  let B i : Fin 3 → ι := ![T.em (i,0), T.em (i,1), T.nx i]
  have hB i a : T.ix (B i a) = (T.lab i + ![0,0,e1] a, ![0,1,0] a) := by fin_cases a <;> simp [B, T.ie, T.ine]
  let M j (y : ι → ℝ) a := bv (Sum.elim (B i) (B j) a) ⬝ᵥ y
  let g (u : Fin 3 → ℝ) := ∏ m : Fin 5, cos (π/2 * eta ((![u 0-u 2, u 0, -u 0, u 1, -u 1] m - thr m)/2))^2
  let H := hh (t^2) (Rv (T.lab i - T.lab j).1)
  let f (u : Fin 3 ⊕ Fin 3 → ℝ) := Ker (qm T.q) H (g fun a => u (.inl a)) (g fun a => u (.inr a)) (fun a => u (.inl a.castSucc)) fun a => u (.inr a.castSucc)
  have c {X : R2 → R2 → R2} (c : Continuous fun p : _ × _ => X p.1 p.2) : Continuous fun y => ∫ z, H (X y z) ∂qm T.q :=
    continuous_of_dominated (bound := fun _ => 1) (by fun_prop) (fun _ => .of_forall fun _ => h1 (sq_nonneg t) ..) (by simp) (.of_forall (by fun_prop))
  have cf : Continuous f := by
    have : Continuous g := continuous_finset_prod _ fun m _ => by fin_cases m <;> simp <;> fun_prop
    have l {a b c : (Fin 3 ⊕ Fin 3 → ℝ) → ℝ} (_ : Continuous a) (_ : Continuous b) (_ : Continuous c) : Continuous fun u => lerp (a u) (b u) (c u) := by unfold lerp; /-> ⊢ Continuous fun u => (1 - a u) * b u + a u * c u -/ fun_prop
    refine l ?_ (l ?_ continuous_const ((c (X := fun y z => z-y) ?_).comp ?_)) (l ?_ ((c (X := fun y z => y-z) ?_).comp ?_) ?_) <;> fun_prop
  have k j' (e : (T.lab j').1 = (T.lab j).1) : Lt T.ν (T.s i j') (t^2) = ∫ u, f u ∂T.γ.map (M j') := by
    rw [integral_map (by fun_prop) cf.aestronglyMeasurable]; simp only [Lt, s, Prod.fst_sub, e]
    --> ⊢ ∫ (x : Fin N → R2), rexp (-t ^ 2 * ss (Rv ((T.lab i).1 - (T.lab j).1) + (x i - x j'))) ∂T.ν = ∫ (x : ι → ℝ), f (M j' x) ∂T.γ
    refine (T.ni (i := i) (j := j') (by rintro rfl; simp [e, ds] at h) (sq_nonneg t) _).2.trans ?_
    --> ⊢ (∫ (y : ι → ℝ), Ker (qm T.q) (hh (t ^ 2) (Rv ((T.lab i).1 - (T.lab j).1))) (gg (T.θ y) i) (gg (T.θ y) j') (res T.em y i) (res T.em y j') ∂wd fun x => T.G x ^ 2) = ∫ (x : ι → ℝ), f (M j' x) ∂T.γ
    simp only [f]; congr! 3
    --> x✝ : ι → ℝ  ⊢ gg (T.θ x✝) i = g fun a => M j' x✝ (Sum.inl a)
    iterate 2 refine prod_congr rfl fun m _ => ?_; fin_cases m <;> simp [θ, LV, M, B]
    --> x✝ : ι → ℝ  ⊢ res T.em x✝ i = fun a => M j' x✝ (Sum.inl a.castSucc)
    all_goals ext a; fin_cases a <;> simp [res, M, B, bv]
  have z j' (e : (T.lab j').1 = (T.lab j).1) a b : CM T.ix (B i a) (B j' b) = 0 := by
    by_contra k; have := Cr0 k; simp only [hB, Prod.fst_sub, Prod.fst_add, e] at this
    --> k : ¬CM T.ix (B i a) (B j' b) = 0
    --> this : ds ((T.lab i).1 + (![0, 0, e1] a).1 - ((T.lab j).1 + (![0, 0, e1] b).1)) ≤ 3 + if True then 3 else 30
    --> ⊢ False
    clear * - this h; fin_cases a <;> fin_cases b <;> simp [e1] at this <;> geo
  rw [k j rfl, k j' e]; congr 1; refine (T.hG.map _).eq ?_
  --> ⊢ IsG (Measure.map (M j') T.γ) (of fun a b => bv ((B i ⊕ᵥ B j) a) ⬝ᵥ CM T.ix *ᵥ bv ((B i ⊕ᵥ B j) b))
  convert T.hG.map fun a => bv (Sum.elim (B i) (B j') a) using 2; ext (a|a) (b|b) <;> simp only [bvC, Sum.elim_inl, Sum.elim_inr]
  --> a b : Fin 3  ⊢ CM T.ix (B i a) (B j b) = CM T.ix (B i a) (B j' b)
  · rw [z j rfl, z j' e]
  --> a b : Fin 3  ⊢ CM T.ix (B j a) (B i b) = CM T.ix (B j' a) (B i b)
  · rw [← T.sy.apply, ← T.sy.apply (B j' a), z j rfl, z j' e]
  --> a b : Fin 3  ⊢ CM T.ix (B j a) (B j b) = CM T.ix (B j' a) (B j' b)
  · simp [CM, hB]
def Vp (i j : Fin N) (z) := if i = j then 0 else if (T.lab i).2 = (T.lab j).2 then 1/√(T.s i j z) else -(1/√(T.s i j z+1600))
lemma two (inj : T.ix.Injective) {i j j'} (l : (T.lab i).2 = (T.lab j).2) (b : T.lab j' = ((T.lab j).1, (T.lab j).2+1)) :
    IB T.ν (fun z => T.Vp i j z + T.Vp i j' z) (Uz (T.lab i - T.lab j).1 + if i = j then -Lo 4000 4000 else 0) := by
  have e : T.lab i - T.lab j = ((T.lab i - T.lab j).1, 0) := Prod.ext rfl (by simp [l])
  have e' : T.lab i - T.lab j' = ((T.lab i - T.lab j).1, 1) := Prod.ext (by simp [b]) (by simp [l, b])
  have l' : (T.lab i).2 ≠ (T.lab j').2 := by simp [l, b]
  have n' : i ≠ j' := fun h => l' (by rw [h])
  simp only [Vp, if_neg n', if_neg l', if_pos l]; split_ifs with n
  --> n : i = j
  --> ⊢ IB T.ν (fun z => 0 + -(1 / √(T.s i j' z + 1600))) (Uz (T.lab i - T.lab j).1 + -Lo 4000 4000)
  · subst n; simp only [sub_self] at e' ⊢
    --> l : (T.lab i).2 = (T.lab i).2;  b : T.lab j' = ((T.lab i).1, (T.lab i).2 + 1)
    --> e : T.lab i - T.lab i = ((T.lab i - T.lab i).1, 0);  e' : T.lab i - T.lab j' = (0.1, 1)
    --> ⊢ IB T.ν (fun z => 0 + -(1 / √(T.s i j' z + 1600))) (Uz 0.1 + -Lo 4000 4000)
    exact ((T.lo n' e' (by decide)).le (le_add_of_nonneg_left (Uz_nn _))).eq (by simp)
  --> n : ¬i = j
  --> ⊢ IB T.ν (fun z => 1 / √(T.s i j z) + -(1 / √(T.s i j' z + 1600))) (Uz (T.lab i - T.lab j).1 + 0)
  have F {c} (h : 7 < ds (T.lab i - T.lab j).1) (k : IB T.ν (fun z => 1/√(T.s i j z) - 1 * (1/√(T.s i j z+1600))) c) : IB T.ν (fun z => 1/√(T.s i j z) + -(1/√(T.s i j' z+1600))) c := by
    have a j := Lt_fub (μ := T.ν) ((T.ms i j).add_const 1600) (fun z => add_nonneg (T.s0 ..) (by simp)) (Lt_d (T.ms i j) (T.s0 i j))
    --> a : ∀ (j : Fin N), Integrable (fun x => 1 / √(T.s i j x + 1600)) T.ν ∧ ∫ (x : Fin N → R2), 1 / √(T.s i j x + 1600) ∂T.ν = 2 / √π * ∫ (t : ℝ) in Set.Ioi 0, Lt T.ν (fun x => T.s i j x + 1600) (t ^ 2)
    refine ((k.add ⟨(a j).1.sub (a j').1, (integral_sub' (a j).1 (a j').1).le⟩).le ?_).eq fun z => by simp; /-> z : Fin N → R2  ⊢ (√(T.s i j z))⁻¹ + -(√(T.s i j' z + 1600))⁻¹ = (√(T.s i j z))⁻¹ - (√(T.s i j' z + 1600))⁻¹ -/ ring
    --> ⊢ c + (∫ (a : Fin N → R2), 1 / √(T.s i j a + 1600) ∂T.ν - ∫ (a : Fin N → R2), 1 / √(T.s i j' a + 1600) ∂T.ν) ≤ c
    rw [(a j).2, (a j').2]; simp only [Lt_add, T.far h (j' := j') (by rw [b])]; /-> ⊢ c + ((2 / √π * ∫ (t : ℝ) in Set.Ioi 0, rexp (-t ^ 2 * 1600) * Lt T.ν (T.s i j') (t ^ 2)) - 2 / √π * ∫ (t : ℝ) in Set.Ioi 0, rexp (-t ^ 2 * 1600) * Lt T.ν (T.s i j') (t ^ 2)) ≤ c -/ simp
  generalize hx : (T.lab i - T.lab j).1 = x at *
  --> x : ℤ × ℤ;  hx : (T.lab i - T.lab j).1 = x;  e : T.lab i - T.lab j = (x, 0)
  --> e' : T.lab i - T.lab j' = (x, 1);  F : ∀ {c : ℝ}, 7 < ds x → …
  --> ⊢ IB T.ν (fun z => 1 / √(T.s i j z) + -(1 / √(T.s i j' z + 1600))) (Uz x + 0)
  rw [add_zero, Uz]; split_ifs with h
  --> h : ds x ≤ 150
  --> ⊢ IB T.ν (fun z => 1 / √(T.s i j z) + -(1 / √(T.s i j' z + 1600))) (near (nt x.1 - 3850) (nt x.2 - 3850))
  · have x0 : ds x ≠ 0 := fun h => n (T.inj (sub_eq_zero.1 (e.trans (Prod.ext (by clear * - h; geo) rfl))))
    obtain ⟨a1, a2⟩ : 3850 ≤ nt x.1 ∧ 3850 ≤ nt x.2 := by clear * - h; geo
    simp only [near, Nat.sub_add_cancel a1, Nat.sub_add_cancel a2, (@Rv_eq x (by omega)).2.2, if_neg x0]
    --> ⊢ IB T.ν … (max 0 (if ds x ≤ 7 then Hi (nt x.1) (nt x.2) 0 + -Lo (nt x.1) (nt x.2) else Hi (nt x.1) (nt x.2) 1))
    refine .le ?_ (le_max_right _ _); split_ifs with k
    --> k : ds x ≤ 7  ⊢ IB T.ν … (Hi (nt x.1) (nt x.2) 0 + -Lo (nt x.1) (nt x.2))
    · exact ((T.hi n e h le_rfl zero_le_one).add (T.lo n' e' h)).eq (by simp)
    --> k : ¬ds x ≤ 7
    --> ⊢ IB T.ν (fun z => 1 / √(T.s i j z) + -(1 / √(T.s i j' z + 1600))) (Hi (nt x.1) (nt x.2) 1)
    · exact F (by omega) (T.hi n e h zero_le_one le_rfl)
  --> h : ¬ds x ≤ 150
  --> ⊢ IB T.ν (fun z => 1 / √(T.s i j z) + -(1 / √(T.s i j' z + 1600))) (crude (Rv x 0) (Rv x 1))
  have ae : ∀ᵐ z ∂T.ν, Al (z i) ∧ Al (z j) := by
    have m := T.sG.continuous; have := T.sθ.continuous; have := (QQ_s (N := N) T.hq).continuous
    --> m : Continuous T.G;  this✝ : Continuous T.θ;  this : Continuous (QQ T.q)
    rw [ν, nu, ← Measure.sum_fintype, Measure.ae_sum_iff]; intro S
    --> S : Fin N × Fin 5 → Bool
    --> ⊢ ∀ᵐ (x : Fin N → R2) ∂Measure.map (mx T.em S) (wd fun x => psi T.G T.q T.θ S x ^ 2), Al (x i) ∧ Al (x j)
    rw [ae_map_iff (by fun_prop) (by unfold Al; rw [measurableSet_setOf]; fun_prop), wd, ae_withDensity_iff (by unfold psi; /-> ⊢ Measurable fun x => ENNReal.ofReal ((JS S (T.θ x.1) * T.G x.1 * QQ T.q x.2) ^ 2) -/ fun_prop)]
    --> ⊢ ∀ᵐ (x : (ι → ℝ) × (Fin N → R2)), ENNReal.ofReal (psi T.G T.q T.θ S x ^ 2) ≠ 0 → Al (mx T.em S x i) ∧ Al (mx T.em S x j)
    exact .of_forall fun p h => have d := T.dom inj S p (by simpa using h); ⟨(d i).1, (d j).1⟩
  refine F (by omega) (.mono (f := fun _ => crude (Rv x 0) (Rv x 1)) ⟨by simp, ?_⟩ (by fun_prop) (ae.mono fun z ⟨⟨⟨_, _⟩, _, _⟩, ⟨_, _⟩, _, _⟩ => ?_))
  --> ⊢ ∫ (x_1 : Fin N → R2), (fun x_2 => crude (Rv x 0) (Rv x 1)) x_1 ∂T.ν ≤ crude (Rv x 0) (Rv x 1)
  · have := (T.ni n le_rfl 0).2; simp [hh, Ker, lerp] at this; /-> this : (nu T.em T.G T.q T.θ).real Set.univ = 1 -/ simp [this]
  --> z : Fin N → R2;  x✝ : Al (z i) ∧ Al (z j);  left✝³ : -79 ≤ z i 0;  right✝³ : z i 0 ≤ 79
  --> left✝² : -66 ≤ z i 1;  right✝² : z i 1 ≤ 72.52;  left✝¹ : -79 ≤ z j 0;  right✝¹ : z j 0 ≤ 79
  --> left✝ : -66 ≤ z j 1;  right✝ : z j 1 ≤ 72.52
  --> ⊢ 0 ≤ 1 / √(T.s i j z) - 1 * (1 / √(T.s i j z + 1600)) ∧ 1 / √(T.s i j z) - 1 * (1 / √(T.s i j z + 1600)) ≤ crude (Rv x 0) (Rv x 1)
  have g := gap_big x
  --> g : 4780 * ↑(ds x) ^ 2 - 3e7 ≤ gap (Rv x 0 - 158) (Rv x 0 + 158) ^ 2 + gap (Rv x 1 - 138.52) (Rv x 1 + 138.52) ^ 2
  have k : gap (Rv x 0-158) (Rv x 0+158)^2 + gap (Rv x 1-138.52) (Rv x 1+138.52)^2 ≤ T.s i j z := by
    rw [s, hx]; /-> ⊢ gap (Rv x 0 - 158) (Rv x 0 + 158) ^ 2 + gap (Rv x 1 - 138.52) (Rv x 1 + 138.52) ^ 2 ≤ ss (Rv x + (z i - z j)) -/ refine add_le_add (gap_le ?_ ?_) (gap_le ?_ ?_) <;> simp only [Pi.add_apply, Pi.sub_apply] <;> linarith
  unfold crude; generalize gap _ _^2 + _ = m at g k ⊢; generalize T.s i j z = r at k ⊢
  --> m : ℝ;  g : 4780 * ↑(ds x) ^ 2 - 3e7 ≤ m;  r : ℝ;  k : m ≤ r
  --> ⊢ 0 ≤ 1 / √r - 1 * (1 / √(r + 1600)) ∧ 1 / √r - 1 * (1 / √(r + 1600)) ≤ 800 / √m ^ 3
  have h : (150:ℝ) < ds x := mod_cast not_le.1 h
  have m0 : 0 < m := by nlinarith only [g, h]
  have r0 := m0.trans_le k
  --> r0 : 0 < r
  have c : √r ≤ √(r+1600) := sqrt_le_sqrt (by simp)
  refine ⟨by grw [← c]; simp, ?_⟩
  --> ⊢ 1 / √r - 1 * (1 / √(r + 1600)) ≤ 800 / √m ^ 3
  grw [k]; have u := sqrt_pos.2 r0; have v := u.trans_le c
  --> u : 0 < √r;  v : 0 < √(r + 1600)  ⊢ 1 / √r - 1 * (1 / √(r + 1600)) ≤ 800 / √r ^ 3
  have w : √(r+1600)^2 = √r^2+1600 := by rw [sq_sqrt r0.le, sq_sqrt (by positivity)]
  generalize √r = a at *; generalize √(r+1600) = b at *
  --> a : ℝ;  u : 0 < a;  b : ℝ;  v : 0 < b;  c : a ≤ b;  w : b ^ 2 = a ^ 2 + 1600
  --> ⊢ 1 / a - 1 * (1 / b) ≤ 800 / a ^ 3
  field_simp; /-> ⊢ a ^ 2 * (b - a) ≤ b * 800 -/ linear_combination b/2 * w + (b/2+a) * sq_nonneg (b-a)
lemma pot (inj : T.ix.Injective) (bar : ∀ j, ∃ j', T.lab j' = ((T.lab j).1, (T.lab j).2+1)) (hl : ∀ i, (T.lab i).2 = (i.1 : ZMod 2)) (c : R2) :
    IB T.ν (fun z => coulomb (posn (fun i => Rv (T.lab i).1 + c) z)) (1/2 * ∑ i : Fin N, (Utot - Lo 4000 4000)) := by
  choose b hb using bar
  --> b : Fin N → Fin N;  hb : ∀ (j : Fin N), T.lab (b j) = ((T.lab j).1, (T.lab j).2 + 1)
  have bi : b.Involutive := fun j => T.inj (by simp [hb, add_assoc, show (1+1 : ZMod 2) = 0 from rfl])
  refine ((IB.sum univ (f := fun i z => ∑ j, T.Vp i j z) fun i => ?_).c (by simp)).eq fun z => ?_
  --> i : Fin N  ⊢ IB T.ν (fun z => ∑ j, T.Vp i j z) (Utot - Lo 4000 4000)
  · refine ((IB.sum univ fun j : {j // (T.lab i).2 = (T.lab j).2} => T.two inj j.2 (hb j)).le ?_).eq fun z => ?_
    --> ⊢ ∑ i_1, (Uz (T.lab i - T.lab ↑i_1).1 + if i = ↑i_1 then -Lo 4000 4000 else 0) ≤ Utot - Lo 4000 4000
    · obtain ⟨r, hr⟩ := Finite.exists_le fun j => ds (T.lab i - T.lab j).1
      --> r : ℕ;  hr : ∀ (i_1 : Fin N), ds (T.lab i - T.lab i_1).1 ≤ r
      rw [sum_add_distrib, sub_eq_add_neg]; refine add_le_add ?_ ((Fintype.sum_eq_single (⟨i, rfl⟩ : {j // (T.lab i).2 = (T.lab j).2}) fun j h => if_neg fun (e : i = j.1) => h (Subtype.ext e.symm)).trans (if_pos rfl)).le
      --> ⊢ ∑ x, Uz (T.lab i - T.lab ↑x).1 ≤ Utot
      refine le_trans (le_add_of_le_of_nonneg (sum_inj _ _ _ (fun j k e => Subtype.ext (T.inj (Prod.ext (by simpa using e) (j.2.symm.trans k.2)))) _ Uz_nn fun j _ _ => ?_) (by positivity)) (Uz_sum (r+3900) (by simp))
      --> j : { x // (T.lab i).2 = (T.lab x).2 };  x✝¹ : j ∈ univ;  x✝ : Uz (T.lab i - T.lab ↑j).1 ≠ 0
      --> ⊢ (T.lab i - T.lab ↑j).1 ∈ Sq (r + 3900)
      exact (mem_Sq ..).2 ((hr j).trans (by simp))
    --> z : Fin N → R2  ⊢ ∑ j, T.Vp i j z = ∑ i_1, (T.Vp i (↑i_1) z + T.Vp i (b ↑i_1) z)
    · rw [sum_add_distrib, ← Fintype.sum_subtype_add_sum_subtype fun j => (T.lab i).2 = (T.lab j).2]; congr 1
      --> ⊢ ∑ i_1, T.Vp i (↑i_1) z = ∑ x, T.Vp i (b ↑x) z
      refine (Fintype.sum_equiv (.subtypeEquiv bi.toPerm fun j => ?_) _ _ fun _ => rfl).symm
      --> j : Fin N
      --> ⊢ (T.lab i).2 = (T.lab j).2 ↔ ¬(T.lab i).2 = (T.lab ((Function.Involutive.toPerm b bi) j)).2
      simp only [Function.Involutive.coe_toPerm, hb]; /-> ⊢ (T.lab i).2 = (T.lab j).2 ↔ ¬(T.lab i).2 = (T.lab j).2 + 1 -/ exact (by decide : ∀ a b : ZMod 2, a = b ↔ ¬a = b+1) _ _
  --> z : Fin N → R2  ⊢ coulomb (posn (fun i => Rv (T.lab i).1 + c) z) = 1 / 2 * ∑ i, ∑ j, T.Vp i j z
  · have e i j : T.s i j z = ‖posn (fun i => Rv (T.lab i).1 + c) z i - posn (fun i => Rv (T.lab i).1 + c) z j‖^2 := by
      simp only [EuclideanSpace.norm_sq_eq, s, ss, posn, Fin.sum_univ_two, PiLp.sub_apply, Pi.add_apply]; simp [Rv]; /-> ⊢ (79.9999 * (↑(T.lab i).1.1 - ↑(T.lab j).1.1 + (↑(T.lab i).1.2 - ↑(T.lab j).1.2) / 2) + (z i 0 - z j 0)) ^ 2 + (69.282 * (↑(T.lab i).1.2 - ↑(T.lab j).1.2) + (z i 1 - z j 1)) ^ 2 = (79.9999 * (↑(T.lab i).1.1 + ↑(T.lab i).1.2 / 2) + c 0 + z i 0 - (79.9999 * (↑(T.lab j).1.1 + ↑(T.lab j).1.2 / 2) + c 0 + z j 0)) ^ 2 + (69.282 * ↑(T.lab i).1.2 + c 1 + z i 1 - (69.282 * ↑(T.lab j).1.2 + c 1 + z j 1)) ^ 2 -/ ring
    simp only [coul_eq, Vp, e, hl, ZMod.natCast_eq_natCast_iff']; norm_num [neg_div]
lemma total (inj : T.ix.Injective) (hK : ∀ e, IB volume (fun y => fderiv ℝ T.G y (Pi.single e 1)^2) (KK/4)) {E R V} (sl : Slice E R (Dom T.lab)) (hV : IB T.ν (fun z => coulomb (posn R z)) V) :
    E ≤ N/2 * (KK/2 + ims + Pb * (8/(3*26^2) + 8/(3*2.17^2))) + V := by
  refine (mixed T.em sl T.hq T.sG T.sθ (T.dom inj) T.P0 (.sum univ fun e => hK _) (fun y e p => π/2 * (deriv eta ((T.LV p.1 p.2 ⬝ᵥ y - thr p.2)/2) * (T.LV p.1 p.2 (T.em e)/2))) (fun y e p => ?_)
    (.sum univ fun p => ((T.pr p.1 p.2).c (b := (if p.2.1 = 0 then 2 else 1) * (π/2)^2) (by positivity)).mono (by fun_prop) (.of_forall fun y => ⟨by positivity, ?_⟩)) T.hP hV).trans_eq ?_
  --> y : ι → ℝ;  e : Fin N × Fin 2;  p : Fin N × Fin 5
  --> ⊢ HasDerivAt (fun t => T.θ (y + t • Pi.single (T.em e) 1) p) (π / 2 * (deriv eta ((T.LV p.1 p.2 ⬝ᵥ y - thr ↑p.2) / 2) * (T.LV p.1 p.2 (T.em e) / 2))) 0
  · simp only [θ, dotProduct_add, dotProduct_smul, dotProduct_single, mul_one, smul_eq_mul]
    --> ⊢ HasDerivAt (fun t => π / 2 * eta ((T.LV p.1 p.2 ⬝ᵥ y + t * T.LV p.1 p.2 (T.em e) - thr ↑p.2) / 2)) … 0
    exact ((eta_d _).comp_of_eq 0 ((((hasDerivAt_mul_const _).const_add _).sub_const _).div_const 2) (by simp)).const_mul _
  --> p : Fin N × Fin 5;  y : ι → ℝ
  --> ⊢ ∑ e, (π / 2 * (deriv eta ((T.LV p.1 p.2 ⬝ᵥ y - thr ↑p.2) / 2) * (T.LV p.1 p.2 (T.em e) / 2))) ^ 2 ≤ (if ↑p.2 = 0 then 2 else 1) * (π / 2) ^ 2 * if thr ↑p.2 < T.LV p.1 p.2 ⬝ᵥ y then 1 else 0
  · obtain ⟨i, m⟩ := p
    --> i : Fin N;  m : Fin 5
    --> ⊢ ∑ e, (π / 2 * (deriv eta ((T.LV (i, m).1 (i, m).2 ⬝ᵥ y - thr ↑(i, m).2) / 2) * (T.LV (i, m).1 (i, m).2 (T.em e) / 2))) ^ 2 ≤ (if ↑(i, m).2 = 0 then 2 else 1) * (π / 2) ^ 2 * if thr ↑(i, m).2 < T.LV (i, m).1 (i, m).2 ⬝ᵥ y then 1 else 0
    have b a : ∑ e, bv a (T.em e)^2 ≤ 1 := (sum_inj univ univ _ T.em.injective (bv a ·^2) (fun _ => sq_nonneg _) (by simp)).trans (by simp [bv, Pi.single_apply])
    have k : ∑ e, T.LV i m (T.em e)^2 ≤ if m.1 = 0 then 2 else 1 := by
      fin_cases m <;> simp [LV, b]
      --> ⊢ ∑ x, (bv (T.em (i, 0)) (T.em x) - bv (T.nx i) (T.em x)) ^ 2 ≤ 2
      have : 0 ≤ ∑ e, 2 * bv (T.em (i,0)) (T.em e) * bv (T.nx i) (T.em e) := by simp only [bv, Pi.single_apply]; /-> ⊢ 0 ≤ ∑ x, (2 * if T.em x = T.em (i, 0) then 1 else 0) * if T.em x = T.nx i then 1 else 0 -/ positivity
      simp only [sub_sq, sum_add_distrib, sum_sub_distrib]; /-> ⊢ ∑ x, bv (T.em (i, 0)) (T.em x) ^ 2 - ∑ x, 2 * bv (T.em (i, 0)) (T.em x) * bv (T.nx i) (T.em x) + ∑ x, bv (T.nx i) (T.em x) ^ 2 ≤ 2 -/ linarith only [this, b (T.em (i,0)), b (T.nx i)]
    dsimp only; by_cases h : thr m < T.LV i m ⬝ᵥ y
    --> h : thr ↑m < T.LV i m ⬝ᵥ y
    --> ⊢ ∑ e, (π / 2 * (deriv eta ((T.LV i m ⬝ᵥ y - thr ↑m) / 2) * (T.LV i m (T.em e) / 2))) ^ 2 ≤ (if ↑m = 0 then 2 else 1) * (π / 2) ^ 2 * if thr ↑m < T.LV i m ⬝ᵥ y then 1 else 0
    · rw [if_pos h, mul_one]; grw [← k, sum_mul]; refine sum_le_sum fun e _ => ?_
      --> e : Fin N × Fin 2;  x✝ : e ∈ univ  ⊢ … ≤ T.LV i m (T.em e) ^ 2 * (π / 2) ^ 2
      obtain ⟨u, v⟩ := eta2 ((T.LV i m ⬝ᵥ y - thr m)/2)
      --> u : 0 ≤ deriv eta ((T.LV i m ⬝ᵥ y - thr ↑m) / 2);  v : deriv eta ((T.LV i m ⬝ᵥ y - thr ↑m) / 2) ≤ 2
      rw [mul_pow, mul_pow]; grw [v]; /-> ⊢ (π / 2) ^ 2 * (2 ^ 2 * (T.LV i m (T.em e) / 2) ^ 2) ≤ T.LV i m (T.em e) ^ 2 * (π / 2) ^ 2 -/ linarith only
    --> h : ¬thr ↑m < T.LV i m ⬝ᵥ y
    --> ⊢ ∑ e, (π / 2 * (deriv eta ((T.LV i m ⬝ᵥ y - thr ↑m) / 2) * (T.LV i m (T.em e) / 2))) ^ 2 ≤ (if ↑m = 0 then 2 else 1) * (π / 2) ^ 2 * if thr ↑m < T.LV i m ⬝ᵥ y then 1 else 0
    · rw [if_neg h, eta0' (by linarith only [not_lt.1 h])]; /-> ⊢ ∑ e, (π / 2 * (0 * (T.LV i m (T.em e) / 2))) ^ 2 ≤ (if ↑m = 0 then 2 else 1) * (π / 2) ^ 2 * 0 -/ simp
  --> ⊢ 1 / 2 * ((∑ i, KK / 4 + ∑ i, (if ↑i.2 = 0 then 2 else 1) * (π / 2) ^ 2 * prob ↑i.2) * 1 + ∑ e, Pb * (8 / (3 * pw e.2 ^ 2))) + V = …
  · simp only [Fintype.sum_prod_type, ims, sum_range]; simp [pw]; /-> ⊢ 2⁻¹ * ((↑N * (2 * (KK / 4)) + ↑N * ∑ x, if x = 0 then 2 * (π / 2) ^ 2 * prob ↑x else (π / 2) ^ 2 * prob ↑x) + (↑N * (Pb * (8 / (3 * 26 ^ 2))) + ↑N * (Pb * (8 / (3 * 2.17 ^ 2))))) = ↑N / 2 * ((KK / 2 + ∑ x, if x = 0 then 2 * (π / 2) ^ 2 * prob ↑x else (π / 2) ^ 2 * prob ↑x) + …) -/ ring
end Tr

def lab (n : ℕ) {N} (i : Fin N) : Gp := (((i.1/4%n : ℕ) - (i.1/4/n : ℕ), 2*(i.1/4/n : ℕ) + (i.1/2%2 : ℕ)), (i.1 : ZMod 2))
lemma lab_inj (n) : (@lab n N).Injective := fun i j h => by
  --> ⊢ i = j
  simp only [lab, Prod.mk.injEq, ZMod.natCast_eq_natCast_iff'] at h
  --> h : (↑(↑i / 4 % n) - ↑(↑i / 4 / n) = ↑(↑j / 4 % n) - ↑(↑j / 4 / n) ∧ 2 * ↑(↑i / 4 / n) + ↑(↑i / 2 % 2) = 2 * ↑(↑j / 4 / n) + ↑(↑j / 2 % 2)) ∧ ↑i % 2 = ↑j % 2
  have := @Nat.ext_div_mod n (i.1/4) (j.1/4) (by omega) (by omega); /-> this : ↑i / 4 = ↑j / 4 -/ omega
lemma row {n z} (d : Dom (lab n) z) {i j : Fin N} (h : i < j) (c : i.1%4 = j.1%4) (e : (lab n j).1.2 = (lab n i).1.2) :
    z i 1 ≤ 66 → z j 1 ≤ 66 → Rv (lab n i).1 0 + z i 0 < Rv (lab n j).1 0 + z j 0 := fun a b => by
  --> ⊢ Rv (lab n i).1 0 + z i 0 < Rv (lab n j).1 0 + z j 0
  have k : (lab n j).1.1 = (lab n i).1.1+1 ∨ (lab n i).1.1+2 ≤ (lab n j).1.1 := by
    simp only [lab] at e ⊢
    --> e : 2 * ↑(↑j / 4 / n) + ↑(↑j / 2 % 2) = 2 * ↑(↑i / 4 / n) + ↑(↑i / 2 % 2)
    --> ⊢ ↑(↑j / 4 % n) - ↑(↑j / 4 / n) = ↑(↑i / 4 % n) - ↑(↑i / 4 / n) + 1 ∨ ↑(↑i / 4 % n) - ↑(↑i / 4 / n) + 2 ≤ ↑(↑j / 4 % n) - ↑(↑j / 4 / n)
    have a := Nat.div_add_mod (i.1/4) n; have b := Nat.div_add_mod (j.1/4) n
    --> a : n * (↑i / 4 / n) + ↑i / 4 % n = ↑i / 4;  b : n * (↑j / 4 / n) + ↑j / 4 % n = ↑j / 4
    rw [show j.1/4/n = i.1/4/n by omega] at b; /-> b : n * (↑i / 4 / n) + ↑j / 4 % n = ↑j / 4 -/ omega
  simp only [Rv, cons_val_zero, e]; rcases k with k | k
  --> k : (lab n j).1.1 = (lab n i).1.1 + 1
  --> ⊢ 79.9999 * (↑(lab n i).1.1 + ↑(lab n i).1.2 / 2) + z i 0 < 79.9999 * (↑(lab n j).1.1 + ↑(lab n i).1.2 / 2) + z j 0
  · have := (d i).2.2 j (Prod.ext (Prod.ext k (by simp [e, e1])) (by simp [lab, e1, ZMod.natCast_eq_natCast_iff']; omega)) a b
    --> this : z i 0 - z j 0 ≤ 79.99
    rify at k; /-> k : ↑(lab n j).1.1 = ↑(lab n i).1.1 + 1 -/ linarith only [k, this]
  --> k : (lab n i).1.1 + 2 ≤ (lab n j).1.1
  --> ⊢ 79.9999 * (↑(lab n i).1.1 + ↑(lab n i).1.2 / 2) + z i 0 < 79.9999 * (↑(lab n j).1.1 + ↑(lab n i).1.2 / 2) + z j 0
  · rify at k; /-> k : ↑(lab n i).1.1 + 2 ≤ ↑(lab n j).1.1 -/ linarith only [k, (d i).1.1.2, (d j).1.1.1]
lemma same {n z z'} (d : Dom (lab n) z) (d' : Dom (lab n) z') {i j : Fin N} (c : i.1%4 = j.1%4) (e : ∀ k, Rv (lab n i).1 k + z i k = Rv (lab n j).1 k + z' j k) :
    (lab n i).1.2 = (lab n j).1.2 ∧ z i 1 = z' j 1 ∧ (z i 1 ≤ 66 ∨ i = j) := by
  have a := e 0; have b := e 1; simp only [Rv, cons_val_zero, cons_val_one] at a b
  --> a : 79.9999 * (↑(lab n i).1.1 + ↑(lab n i).1.2 / 2) + z i 0 = 79.9999 * (↑(lab n j).1.1 + ↑(lab n j).1.2 / 2) + z' j 0
  --> b : 69.282 * ↑(lab n i).1.2 + z i 1 = 69.282 * ↑(lab n j).1.2 + z' j 1
  have k : (lab n i).1.2 < (lab n j).1.2+2 ∧ (lab n j).1.2 < (lab n i).1.2+2 := by
    rify; /-> ⊢ ↑(lab n i).1.2 < ↑(lab n j).1.2 + 2 ∧ ↑(lab n j).1.2 < ↑(lab n i).1.2 + 2 -/ constructor <;> linarith only [b, (d i).1.2.1, (d i).1.2.2, (d' j).1.2.1, (d' j).1.2.2]
  have k : (lab n i).1.2 = (lab n j).1.2 := by simp only [lab] at k ⊢; /-> k : 2 * ↑(↑i / 4 / n) + ↑(↑i / 2 % 2) < 2 * ↑(↑j / 4 / n) + ↑(↑j / 2 % 2) + 2 ∧ 2 * ↑(↑j / 4 / n) + ↑(↑j / 2 % 2) < 2 * ↑(↑i / 4 / n) + ↑(↑i / 2 % 2) + 2  ⊢ 2 * ↑(↑i / 4 / n) + ↑(↑i / 2 % 2) = 2 * ↑(↑j / 4 / n) + ↑(↑j / 2 % 2) -/ omega
  rw [k] at a b; replace b := add_left_cancel b
  --> a : 79.9999 * (↑(lab n i).1.1 + ↑(lab n j).1.2 / 2) + z i 0 = …;  b : z i 1 = z' j 1
  refine ⟨k, b, (d i).2.1.elim .inl fun u => (d' j).2.1.imp b.trans_le fun v => lab_inj n (Prod.ext (Prod.ext ?_ k) (by simp [lab, ZMod.natCast_eq_natCast_iff']; /-> u : Pk (z i);  v : Pk (z' j)  ⊢ ↑i % 2 = ↑j % 2 -/ omega))⟩
  --> u : Pk (z i);  v : Pk (z' j)  ⊢ (lab n i).1.1 = (lab n j).1.1
  apply le_antisymm <;> rw [← Int.lt_add_one_iff] <;> rify <;> linarith only [a, u.1.1, u.1.2, v.1.1, v.1.2]
theorem up (F : Facts2) : ¬Claim (-0.001858303) := fun h => by
  --> ⊢ False
  obtain ⟨n, cl, n1⟩ := (Eventually.and h (evn 1e8)).exists
  --> n : ℕ
  --> cl : ∀ (ψ : (Fin (4 * n ^ 2) → Space) → ℝ), IsState (4 * n ^ 2) ψ → Function.support ψ ⊆ _root_.box (4 * n ^ 2) !₂[80 * ↑n, 80 * √3 * ↑n] → 2 * ↑n ^ 2 * -1858303e-9 ≤ energy coulomb ψ
  --> n1 : 1e8 ≤ ↑n
  have n0 : (0:ℝ) < n := by linarith only [n1]
  have sl := slice (R := fun i => Rv (lab n i).1 + fun _ => 100) (Dom := Dom (lab n)) cl (fun z d i k => by
    --> z : Fin (4 * n ^ 2) → R2;  d : Dom (lab n) z;  i : Fin (4 * n ^ 2);  k : Fin 2
    --> ⊢ (posn (fun i => Rv (lab n i).1 + fun x => 100) z i).ofLp k ∈ Set.Icc 0 (!₂[80 * ↑n, 80 * √3 * ↑n].ofLp k)
    have a := Nat.mod_lt (i.1/4) (Nat.cast_pos.1 n0)
    --> a : ↑i / 4 % n < n
    have b : i.1/4/n < n := Nat.div_lt_of_lt_mul (by have := i.2; rw [← sq]; /-> this : ↑i < 4 * n ^ 2  ⊢ ↑i / 4 < n ^ 2 -/ omega)
    have c : 0 ≤ 2*(lab n i).1.1+(lab n i).1.2 ∧ 2*(lab n i).1.1+(lab n i).1.2 ≤ 2*n ∧ 0 ≤ (lab n i).1.2 ∧ (lab n i).1.2 ≤ 2*n := by simp only [lab]; generalize i.1/4/n = u at *; generalize i.1/4%n = v at *; /-> u : ℕ;  b : u < n;  v : ℕ;  a : v < n  ⊢ 0 ≤ 2 * (↑v - ↑u) + (2 * ↑u + ↑(↑i / 2 % 2)) ∧ 2 * (↑v - ↑u) + (2 * ↑u + ↑(↑i / 2 % 2)) ≤ 2 * ↑n ∧ 0 ≤ 2 * ↑u + ↑(↑i / 2 % 2) ∧ 2 * ↑u + ↑(↑i / 2 % 2) ≤ 2 * ↑n -/ omega
    rify at c; obtain ⟨_, _, _, _⟩ := c; obtain ⟨⟨_, _⟩, _, _⟩ := (d i).1
    --> left✝⁴ : 0 ≤ 2 * ↑(lab n i).1.1 + ↑(lab n i).1.2
    --> left✝³ : 2 * ↑(lab n i).1.1 + ↑(lab n i).1.2 ≤ 2 * ↑n;  left✝² : 0 ≤ ↑(lab n i).1.2
    --> right✝² : ↑(lab n i).1.2 ≤ 2 * ↑n;  left✝¹ : -79 ≤ z i 0;  right✝¹ : z i 0 ≤ 79;  left✝ : -66 ≤ z i 1
    --> right✝ : z i 1 ≤ 72.52
    have := mul_le_mul_of_nonneg_right (le_sqrt_of_sq_le (x := 1.7320508) (y := 3) (by norm_num)) n0.le
    --> this : 1.7320508 * ↑n ≤ √3 * ↑n
    fin_cases k <;> simp only [posn, Pi.add_apply] <;> simp [Rv] <;> constructor <;> linarith) fun z z' p hp d d' e => by
    --> z z' : Fin (4 * n ^ 2) → R2;  p : Equiv.Perm (Fin (4 * n ^ 2))
    --> hp : ∀ (i : Fin (4 * n ^ 2)), ↑(p i) % 4 = ↑i % 4;  d : Dom (lab n) z;  d' : Dom (lab n) z'
    --> e : ∀ (i : Fin (4 * n ^ 2)), (Rv (lab n (p i)).1 + fun x => 100) + z (p i) = (Rv (lab n i).1 + fun x => 100) + z' i
    --> ⊢ p = 1
    replace e i k : Rv (lab n (p i)).1 k + z (p i) k = Rv (lab n i).1 k + z' i k := by have := congrFun (e i) k; simp at this; /-> this : Rv (lab n (p i)).1 k + 100 + z (p i) k = Rv (lab n i).1 k + 100 + z' i k -/ linarith only [this]
    have s i := same d d' (hp i) (e i)
    --> s : ∀ (i : Fin (4 * n ^ 2)), (lab n (p i)).1.2 = (lab n i).1.2 ∧ z (p i) 1 = z' i 1 ∧ (z (p i) 1 ≤ 66 ∨ p i = i)
    refine Equiv.ext fun i => show p i = i from ?_
    --> i : Fin (4 * n ^ 2)  ⊢ p i = i
    induction i using WellFoundedLT.induction with | _ i ih
    --> ih : ∀ y < i, p y = y
    by_contra ne
    --> ne : ¬p i = i  ⊢ False
    obtain ⟨j, hj⟩ := p.surjective i
    --> j : Fin (4 * n ^ 2);  hj : p j = i
    have a : i < j := by grind
    have b : p j < p i := by have := p.injective (a₁ := p i) (a₂ := i); /-> this : p (p i) = p i → p i = i -/ grind
    have u := (s i).2.2.resolve_right ne; have v := (s j).2.2.resolve_right (hj ▸ a.ne)
    --> u : z (p i) 1 ≤ 66;  v : z (p j) 1 ≤ 66
    have c := hp j; have r := (s j).1; rw [hj] at c r
    --> c : ↑i % 4 = ↑j % 4;  r : (lab n i).1.2 = (lab n j).1.2
    linarith only [e i 0, e j 0, row d' a c r.symm ((s i).2.1 ▸ u) ((s j).2.1 ▸ v), row d b (by rw [hj, hp]) (by rw [hj, (s i).1]) v u]
  --> sl : Slice (2 * ↑n ^ 2 * -1858303e-9) (fun i => Rv (lab n i).1 + fun x => 100) (Dom (lab n))
  let Λ : Finset (Gp × Fin 2) := univ.biUnion fun p : Fin (4*n^2) × Fin 2 => {(lab n p.1, p.2), (lab n p.1 + e1, p.2)}
  obtain ⟨sy, k0, k⟩ := cov F.1 (ι := Λ) Subtype.val Subtype.val_injective
  --> sy : (CM Subtype.val).IsHermitian;  k0 : 0 ≤ KK
  --> k : ∀ (x : ↥Λ → ℝ) (e : ↥Λ), x e ^ 2 ≤ KK * x ⬝ᵥ CM Subtype.val *ᵥ x
  obtain ⟨G, sG, hG, hK⟩ := exG sy _ (fun _ => k0) k
  --> G : (↥Λ → ℝ) → ℝ;  sG : ContDiff ℝ (↑⊤) G;  hG : IsG (wd fun y => G y ^ 2) (CM Subtype.val)
  --> hK : ∀ (e : ↥Λ), IB volume (fun y => (fderiv ℝ G y) (Pi.single e 1) ^ 2) (KK / 4)
  choose q hq using fun k => exPark (pa k) (w := pw k) (by fin_cases k <;> norm_num [pw])
  --> q : Fin 2 → ℝ → ℝ;  hq : ∀ (k : Fin 2), Park (pa k) (pw k) (q k)
  let T : Tr Λ (4*n^2) := ⟨F, lab n, lab_inj n, Subtype.val, ⟨fun p => ⟨(lab n p.1, p.2), mem_biUnion.2 ⟨p, by simp⟩⟩, fun _ _ h => (lab_inj n).prodMap Function.injective_id congr($h.1)⟩,
    fun i => ⟨(lab n i + e1, 0), mem_biUnion.2 ⟨(i,0), by simp⟩⟩, fun _ => rfl, fun _ => rfl, G, sG, hG, sy, q, hq⟩
  have := T.total Subtype.val_injective hK sl <| T.pot Subtype.val_injective (fun j => ⟨⟨j.1+1-2*(j.1%2), by omega⟩, by
    --> j : Fin (4 * n ^ 2)  ⊢ T.lab ⟨↑j + 1 - 2 * (↑j % 2), ⋯⟩ = ((T.lab j).1, (T.lab j).2 + 1)
    simp only [T, lab, show (j.1+1-2*(j.1%2))/4 = j.1/4 by omega, show (j.1+1-2*(j.1%2))/2 = j.1/2 by omega, Prod.mk.injEq, true_and, ← Nat.cast_succ, ZMod.natCast_eq_natCast_iff']; omega⟩) (fun _ => rfl) _
  --> this : 2 * ↑n ^ 2 * -1858303e-9 ≤ ↑(4 * n ^ 2) / 2 * (KK / 2 + ims + Pb * (8 / (3 * 26 ^ 2) + 8 / (3 * 2.17 ^ 2))) + 1 / 2 * ∑ i, (Utot - Lo 4000 4000)
  simp only [sum_const, card_univ, Fintype.card_fin, nsmul_eq_mul] at this; push_cast at this
  --> this : 2 * ↑n ^ 2 * -1858303e-9 ≤ 4 * ↑n ^ 2 / 2 * … + 1 / 2 * (4 * ↑n ^ 2 * (Utot - Lo 4000 4000))
  linarith only [this, mul_lt_mul_of_pos_left F.2.2.2.2.1 (pow_pos n0 2)]
end BL
end

theorem main : Facts → Claim (-0.003810349) ∧ ¬Claim (-0.001858303) :=
  fun ⟨a, b, c, d, e, f, g, h, r⟩ => ⟨BL.low ⟨a, b, c, d, e, f, g, h, trivial⟩, BL.up r⟩
```
